# The charge gap of moiré electrons at a filling of 1: bounds proved in Lean

## Problem

I want rigorous lower and upper bounds on the charge gap of electrons in a semiconductor moiré bilayer at a filling of 1, in effective hartree. That is the length of the range of chemical potentials over which the filling stays at 1, so states at the edges don't count. The electrons are nonrelativistic, have spin 1/2 and move in a plane. In effective atomic units, the moiré lattice is triangular with lattice constant 10.85, and each electron feels the potential −2 × 0.0394 × Σ cos(b·r + π/4), summed over three shortest reciprocal vectors b that are 120° apart. A metal gate at a distance of 5 screens their repulsion to 1/r − 1/√(r² + 10²). At a chemical potential μ, the number N of electrons is whichever minimises the energy less μN. The filling is N per moiré cell, in a rectangle with hard walls and the area of n² cells, in the limit of large n.

## Result

The exact value is between -0.000000000000000000000000000001 and 0.3082289777.

## The claim in Lean 4

```lean
import Mathlib

open MeasureTheory

abbrev Space := EuclideanSpace ℝ (Fin 2)

/-- A rectangle with the area of `n ^ 2` moiré cells. -/
def box (n : ℕ) : Set Space :=
  {r | r 0 ∈ Set.Icc (0 : ℝ) (10.85 * n) ∧ r 1 ∈ Set.Icc (0 : ℝ) (5.425 * √3 * n)}

/-- `ψ` is a normalised state of `N` electrons in the rectangle, of which the first `up` have spin up. -/
def IsState (n N up : ℕ) (ψ : (Fin N → Space) → ℝ) : Prop :=
  ContDiff ℝ (⊤ : ℕ∞) ψ ∧ HasCompactSupport ψ ∧ (∀ x, ψ x ≠ 0 → ∀ i, x i ∈ box n) ∧
    (∀ i j : Fin N, i ≠ j → (i.val < up ↔ j.val < up) → ∀ x, ψ (x ∘ Equiv.swap i j) = -ψ x) ∧
    ∫ x, ψ x ^ 2 = 1

noncomputable def kinetic {N : ℕ} (ψ : (Fin N → Space) → ℝ) : ℝ :=
  1 / 2 * ∫ x, ∑ i, ∑ k, fderiv ℝ ψ x (Pi.single i (EuclideanSpace.single k 1)) ^ 2

/-- The mean energy of `ψ`, if particles at `x` have the potential energy `V x`. -/
noncomputable def energy {N : ℕ} (V ψ : (Fin N → Space) → ℝ) : ℝ :=
  kinetic ψ + ∫ x, V x * ψ x ^ 2

noncomputable def wave (s : ℝ) : ℝ := Real.cos (4 * Real.pi / (10.85 * √3) * s + Real.pi / 4)

/-- The moiré potential. -/
noncomputable def moire (r : Space) : ℝ :=
  -2 * 0.0394 * (wave (r 1) + wave ((√3 * r 0 - r 1) / 2) + wave ((-√3 * r 0 - r 1) / 2))

/-- The repulsion of two electrons that are `r` apart, screened by the gate. -/
noncomputable def pair (r : ℝ) : ℝ := 1 / r - 1 / √(r ^ 2 + 10 ^ 2)

/-- The potential energy of electrons at `x`. -/
noncomputable def potential {N : ℕ} (x : Fin N → Space) : ℝ :=
  (∑ i, moire (x i)) + ∑ i, ∑ j ∈ Finset.Iio i, pair ‖x i - x j‖

/-- At the chemical potential `μ` and every large enough size, there are at least `ν` electrons per cell
in every state whose `energy - μ N` per cell is close enough to the lowest. -/
def Fills (μ ν : ℝ) : Prop :=
  ∃ ε : ℝ, 0 < ε ∧ ∀ᶠ n : ℕ in Filter.atTop, ∀ (N up : ℕ) ψ, IsState n N up ψ →
    (∀ (M up' : ℕ) φ, IsState n M up' φ →
      energy potential ψ - μ * N ≤ energy potential φ - μ * M + ε * n ^ 2) →
    ν * n ^ 2 ≤ N

/-- The filling stays at 1 over a range of chemical potentials at least `bound` long. -/
def Claim (bound : ℝ) : Prop :=
  ∃ μ : ℝ, (∀ ν : ℝ, ν < 1 → Fills μ ν) ∧ ∀ ν : ℝ, 1 < ν → ¬Fills (μ + bound) ν
```

## Numerical facts

These assertions were checked in ball arithmetic. The proof assumes them, as the proposition `Facts` about exact real numbers, with their definitions in the namespace `Numerics`. A body of `...` stands for an array in the certificate.

```python
bits = 64

# ---------- Part 1: a local certificate for the lower bound on T + V + lam W ----------
# Polynomials have degree < 7 in each rhombus coordinate: (i, j) for the particle, (i2, j2) for its partner.
def top() -> Nat: ...
def lam() -> Real: ...
def mu() -> Real: ...
def dx(d: Nat) -> Nat: ...
def dy(d: Nat) -> Nat: ...
def ng(d: Nat) -> Nat: ...
def nx(k: Nat, d: Nat) -> Nat: ...
def bb(d: Nat, k: Nat, t: Nat, m: Nat, k2: Nat, a: Nat, i2: Nat, j2: Nat, i: Nat, j: Nat) -> Real: ...
def zz(d: Nat, k: Nat, t: Nat, c: Nat, i: Nat, j: Nat) -> Real: ...
def aa(t: Nat) -> Real: ...
def om(t: Nat) -> Real: ...
def nn(w: Nat) -> Nat: ...
def od(w: Nat, a: Nat) -> Nat: ...
def df(w: Nat, a: Nat, b: Nat) -> Nat: ...
def gm(w: Nat, a: Nat, b: Nat) -> Real: ...
def gl(a: Nat) -> Real: ...
def g0() -> Real: ...
def ft(w: Nat, a: Nat, k: Nat, t: Nat, i: Nat, j: Nat) -> Real: ...
def sM(k: Nat, t: Nat, a: Nat, b: Nat, i: Nat, j: Nat) -> Real: ...
def sm(t: Nat) -> Nat: ...
def pm(d: Nat, c: Nat, c2: Nat) -> Nat: ...
def nv() -> Nat: ...
def vt(g: Nat, i2: Nat, j2: Nat, i: Nat, j: Nat) -> Real: ...
def vl(g: Nat, c: Nat, r: Nat) -> Real: ...
def vm(g: Nat) -> Nat: ...
def vn(g: Nat, a2: Nat, b2: Nat, a: Nat, b: Nat, r: Nat) -> Nat: ...
def vg(d: Nat, k: Nat, k2: Nat, c: Nat, c2: Nat, r: Nat) -> Nat: ...
def kap(d: Nat, k: Nat, k2: Nat, c: Nat, c2: Nat, r: Nat) -> Real: ...
def qn(x: Nat) -> Real: ...

# Bernstein control values of s^i on m pieces.
def ct(m: Nat, p: Nat, i: Nat) -> Real:
    return sum(choose(p % 7, r) * choose(6 - p % 7, i - r) * ((real(p // 7) + 1) / m) ** r * (real(p // 7) / m) ** (i - r) for r in range(i + 1)) / choose(6, i)

# The repulsion is above a sum of Gaussians. The narrow ones are above Hermite cubics in r^2.
@table(801264)
def tk(x: Nat) -> Real:
    return 0.000001 * exp(0.00002 * x)
@table(801263)
def ck(x: Nat) -> Real:
    return 2 / sqrt(pi) * ((tk(x + 1) - tk(x)) * (1 - exp(-100 * tk(x) ** 2)))
@table(801263)
def ak(x: Nat) -> Real:
    return tk(x + 1) ** 2
@table(529, 2)
def fq(x: Nat, r: Nat) -> Real:
    return sum(ck(561262 + y) * (-ak(561262 + y)) ** r * exp(-ak(561262 + y) * qn(x)) for y in range(240000))
def herm(x: Real, y: Real, f: Real, g: Real, b: Real, c: Real, r: Nat) -> Real:
    return f - g * x + b * x * x - c * x * x * y if r == 0 else g - 2 * b * x + c * (x * x + 2 * x * y) if r == 1 else b - c * (2 * x + y) if r == 2 else c
def hermite(x: Real, y: Real, f: Real, g: Real, f2: Real, g2: Real, r: Nat) -> Real:
    return herm(x, y, f, g, ((f2 - f) / (y - x) - g) / (y - x), (g + g2 - 2 * (f2 - f) / (y - x)) / (y - x) ** 2, r)
@table(529, 529, 4)
def hc(x: Nat, y: Nat, r: Nat) -> Real:
    return hermite(qn(x), qn(y), fq(x, 0), fq(x, 1), fq(y, 0), fq(y, 1), r)
def qf(u: Real, v: Real, u2: Real, v2: Real) -> Real:
    return 2 * u * u2 + 2 * v * v2 - u * v2 - v * u2
@table(25, 5)
def ex(w: Nat, a: Nat) -> Nat:
    return (1 if w // 5 == a else 0) + (1 if w % 5 == a else 0)
@table(nv(), 4, 25)
def qc(g: Nat, n: Nat, w: Nat) -> Real:
    return (real(1) if w == 0 else 0) if n == 0 else 10.85 ** 2 / 6 * qf(vl(g, 0, w // 5), vl(g, 1, w // 5), vl(g, 0, w % 5), vl(g, 1, w % 5))
@table(7, 7, 7, 7)
def qz(i2: Nat, j2: Nat, i: Nat, j: Nat) -> Nat:
    return sum((1 if (i2 == ex(u, 3) + ex(v, 3) + ex(w, 3) and j2 == ex(u, 4) + ex(v, 4) + ex(w, 4)) and i == ex(u, 1) + ex(v, 1) + ex(w, 1) and j == ex(u, 2) + ex(v, 2) + ex(w, 2) else 0) for u in range(25) for v in range(25) for w in range(25))
def qs(g: Nat, n: Nat, i2: Nat, j2: Nat, i: Nat, j: Nat) -> Real:
    return sum(((qc(g, n, u) * qc(g, n - 1, v) * qc(g, n - 2, w) if i == ex(u, 1) + ex(v, 1) + ex(w, 1) and j == ex(u, 2) + ex(v, 2) + ex(w, 2) else 0) if i2 == ex(u, 3) + ex(v, 3) + ex(w, 3) and j2 == ex(u, 4) + ex(v, 4) + ex(w, 4) else 0) for u in range(25) for v in range(25) for w in range(25))
@table(nv(), 4, 7, 7, 7, 7)
def qp(g: Nat, n: Nat, i2: Nat, j2: Nat, i: Nat, j: Nat) -> Real:
    return vt(g, i2, j2, i, j) if n == 0 else 0 if qz(i2, j2, i, j) == 0 else qs(g, n, i2, j2, i, j)
def vok(x: Nat, y: Nat, v: Real, q1: Real, q2: Real, q3: Real) -> Nat:
    return 0 if qn(x) < qn(y) and v <= hc(x, y, 0) + hc(x, y, 1) * q1 + hc(x, y, 2) * q2 + hc(x, y, 3) * q3 else 1
def vbad(g: Nat, m: Nat, p2: Nat) -> Nat:
    @table(7 * m, 7)
    def C(p: Nat, i: Nat) -> Real:
        return ct(m, p, i)
    @table(4, 7, 7, 7)
    def T1(n: Nat, j2: Nat, i: Nat, j: Nat) -> Real:
        return sum(C(p2, i2) * qp(g, n, i2, j2, i, j) for i2 in range(7))
    @table(4, 7 * m, 7, 7)
    def T2(n: Nat, q2: Nat, i: Nat, j: Nat) -> Real:
        return sum(C(q2, j2) * T1(n, j2, i, j) for j2 in range(7))
    @table(4, 7 * m, 7 * m, 7)
    def T3(n: Nat, q2: Nat, p: Nat, j: Nat) -> Real:
        return sum(C(p, i) * T2(n, q2, i, j) for i in range(7))
    def T4(n: Nat, q2: Nat, p: Nat, q: Nat) -> Real:
        return sum(C(q, j) * T3(n, q2, p, j) for j in range(7))
    return sum(vok(vn(g, p2 // 7, q2 // 7, p // 7, q // 7, 0), vn(g, p2 // 7, q2 // 7, p // 7, q // 7, 1), T4(0, q2, p, q), T4(1, q2, p, q), T4(2, q2, p, q), T4(3, q2, p, q)) for q2 in range(7 * m) for p in range(7 * m) for q in range(7 * m))
assert all(0 < vm(g) for g in range(nv())) and all(7 * vm(x // 84) <= x % 84 or vbad(x // 84, vm(x // 84), x % 84) == 0 for x in range(84 * nv())) and all(vm(g) <= 12 for g in range(nv()))  #F v

def vtx(h: Nat, i2: Nat, j2: Nat, i: Nat, j: Nat) -> Real:
    return vt(h // 4, i2, j2, i, j) if h % 4 == 0 else vt(h // 4, j2, i2, j, i) if h % 4 == 1 else vt(h // 4, i, j, i2, j2) if h % 4 == 2 else vt(h // 4, j, i, j2, i2)
def vlx(h: Nat, c: Nat, r: Nat) -> Real:
    return vl(h // 4, c, 0 if r == 0 else r if h % 4 == 0 else (6 - r) % 4 + 1 if h % 4 == 1 else (r + 1) % 4 + 1 if h % 4 == 2 else 5 - r)
def ee(k: Nat, c: Nat) -> Real:
    return -1 if k == 2 else real(1) if k == c else 0
def bl(d: Nat, k: Nat, k2: Nat, c: Nat, r: Nat) -> Real:
    return (2 - real(c)) * (real(dx(d)) - 3) + (1 + real(c)) * (real(dy(d)) - 3) if r == 0 else -ee(k, c) if r == 1 else -ee((k + 1) % 3, c) if r == 2 else ee(k2, c) if r == 3 else ee((k2 + 1) % 3, c)
assert all(sum(kap(d, k, k2, c, c2, r) for r in range(5)) <= 1 and all(0 <= kap(d, k, k2, c, c2, r) and vg(d, k, k2, c, c2, r) // 4 < nv() and all(qf(vlx(vg(d, k, k2, c, c2, r), 0, a), vlx(vg(d, k, k2, c, c2, r), 1, a), vlx(vg(d, k, k2, c, c2, r), 0, b), vlx(vg(d, k, k2, c, c2, r), 1, b)) == qf(bl(d, k, k2, 0, a), bl(d, k, k2, 1, a), bl(d, k, k2, 0, b), bl(d, k, k2, 1, b)) for a in range(5) for b in range(5)) for r in range(5)) for d in range(19) for k in range(3) for k2 in range(3) for c in range(top() + 2) for c2 in range(top() + 2))  #F kap

# The 19 cell offsets, and continuity of the flux.
assert dx(0) == 3 and dy(0) == 3 and all(dx(d) <= 6 and dy(d) <= 6 and ng(d) < 19 and dx(ng(d)) + dx(d) == 6 and dy(ng(d)) + dy(d) == 6 and all(d == e or dx(d) != dx(e) or dy(d) != dy(e) for e in range(19)) for d in range(19))  #F d
assert 0 < top() and 0 <= lam() and om(top()) == 0 and all(0 <= om(t) and om(t) * (real(t) + 1) <= 1 for t in range(top() + 1))  #F om
assert all(nx(k, d) < 19 and all(d == e or nx(k, d) != nx(k, e) for e in range(19)) for k in range(3) for d in range(19))  #F nx
def ed(d: Nat, k: Nat, t: Nat, m: Nat, k2: Nat, i2: Nat, j2: Nat, j: Nat) -> Real:
    return sum(bb(d, k, t, m, k2, 0, i2, j2, i, j) for i in range(7))
assert all(all(bb(d, k, t, m, k2, a, i2, j2, 6, j) == 0 and bb(d, k, t, m, k2, a, i2, j2, j, 6) == 0 for a in range(2)) and bb(d, k, t, m, k2, 0, i2, j2, 0, j) == -bb(d, (k + 1) % 3, t, m, k2, 1, i2, j2, j, 0) and all(ed(d, k, t, m, k2, i2, j2, j) == -sum(bb(nx(k, d), (k + 1) % 3, t2, m, k2, 1, i2, j2, j, i) for i in range(7)) for t2 in range(top() + 1)) and (dx(nx(k, d)) + (k + 2) % 3 == dx(d) + 1 and dy(nx(k, d)) + (k + 1) % 3 == dy(d) + 1 or ed(d, k, t, m, k2, i2, j2, j) == 0) for d in range(19) for k in range(3) for t in range(top() + 1) for m in range(top() + 1) for k2 in range(3) for i2 in range(7) for j2 in range(7) for j in range(7))  #F b

# Sums of squares: on a patch of cells, and on the star around a particle.
def gmat(a: Nat, b: Nat) -> Real:
    return (g0() if b == 0 else gl(b - 1)) if a == 0 else 0 if b == 0 else gm(0, a - 1, b - 1)
assert psd(nn(0) + 1, lambda a, b: gmat(a, b))  #F g
assert all(od(w, a) < 19 and all(df(w, a, b) < 19 and (gm(w, a, b) == 0 or dx(df(w, a, b)) + dx(od(w, a)) == dx(od(w, b)) + 3 and dy(df(w, a, b)) + dy(od(w, a)) == dy(od(w, b)) + 3) for b in range(nn(w))) for w in range(2) for a in range(nn(w)))  #F od
@table(9, 56, 7)
def ctt(m: Nat, p: Nat, i: Nat) -> Real:
    return ct(m, p, i)
assert all(0 < sm(t) and all(psd(3 + nn(1), lambda a, b: sum(ctt(sm(t), q, j) * sum(ctt(sm(t), p, i) * sM(k, t, a, b, i, j) for i in range(7)) for j in range(7))) for p in range(7 * sm(t)) for q in range(7 * sm(t))) for k in range(3) for t in range(top() + 2))  #F s
assert all(od(1, a) != 0 and all(all(sM(k, t, 3 + a, r, i, j) == 0 for r in range(3)) and all(od(1, a) == od(1, b) and gm(1, a, b) == 0 or od(1, a) != od(1, b) and sM(k, t, 3 + a, 3 + b, i, j) == (gm(1, a, b) if i == 0 and j == 0 else 0) for b in range(nn(1))) for k in range(3) for t in range(top() + 2) for i in range(7) for j in range(7)) for a in range(nn(1)))  #F s2
@table(2, max(nn(0), nn(1)), 3, top() + 1, 7, 7)
def fp(w: Nat, a: Nat, k: Nat, t: Nat, i: Nat, j: Nat) -> Real:
    return ft(w, a, k, t, i, j) if i < 4 and j < 4 else 0
def fw(w: Nat, t: Nat) -> Real:
    return 1 if w == 0 else om(t)
@table(2, 19, max(nn(0), nn(1)), 3, top() + 1, 4, 4)
def gf(w: Nat, d: Nat, a: Nat, k: Nat, t: Nat, i: Nat, j: Nat) -> Real:
    return sum((gm(w, a, b) * ft(w, b, k, t, i, j) if df(w, a, b) == d else 0) for b in range(nn(w)))
@table(19, 3, top() + 1, 3, top() + 1, 4, 4, 4, 4)
def kk(d: Nat, k: Nat, t: Nat, k2: Nat, t2: Nat, i2: Nat, j2: Nat, i: Nat, j: Nat) -> Real:
    return sum(fw(w, t) * fw(w, t2) * sum(ft(w, a, k, t, i, j) * gf(w, d, a, k2, t2, i2, j2) for a in range(nn(w))) for w in range(2))
@table(nn(1), nn(1), 3, top() + 1, 7, 7)
def ff(a: Nat, b: Nat, k: Nat, t: Nat, i: Nat, j: Nat) -> Real:
    return sum((ft(1, a, k, t, i1, j1) * ft(1, b, k, t, i2, j2) if i == i1 + i2 and j == j1 + j2 else 0) for j2 in range(4) for i2 in range(4) for j1 in range(4) for i1 in range(4)) if od(1, a) == od(1, b) else 0
@table(3, top() + 2, nn(1), 7, 7)
def snz(k: Nat, t: Nat, a: Nat, i: Nat, j: Nat) -> Nat:
    return sum((0 if od(1, a) != od(1, b) or sM(k, t, 3 + a, 3 + b, i, j) == 0 else 1) for b in range(nn(1)))
def pin(k: Nat, t: Nat, a: Nat, k2: Nat, t2: Nat, i2: Nat, j2: Nat, i: Nat, j: Nat) -> Real:
    return 0 if snz(k, t, a, i, j) == 0 else sum((sM(k, t, 3 + a, 3 + b, i, j) * ff(a, b, k2, t2, i2, j2) if od(1, a) == od(1, b) else 0) for b in range(nn(1)))
def phi(d: Nat, k: Nat, t: Nat, k2: Nat, t2: Nat, r: Nat, i2: Nat, j2: Nat, i: Nat, j: Nat) -> Real:
    return sum((sM(k, t, r, 3 + a, i, j) * fp(1, a, k2, t2, i2, j2) + (pin(k, t, a, k2, t2, i2, j2, i, j) if r == 0 else 0) if od(1, a) == d else 0) for a in range(nn(1)))
@table(19, 3, top() + 1, 7, 7)
def phi0(d: Nat, k2: Nat, t2: Nat, i2: Nat, j2: Nat) -> Real:
    return phi(d, 0, top() + 1, k2, t2, 0, i2, j2, 0, 0)
@table(19, 3, top() + 1, 3, top() + 1, 3, 7, 7, 7, 7)
def kt(d: Nat, k: Nat, t: Nat, k2: Nat, t2: Nat, r: Nat, i2: Nat, j2: Nat, i: Nat, j: Nat) -> Real:
    return (0 if om(t) * om(t2) == 0 else om(t) * om(t2) * phi(d, k, t, k2, t2, r, i2, j2, i, j)) + (((kk(d, k, t, k2, t2, i2, j2, i, j) if i < 4 and j < 4 else 0) if i2 < 4 and j2 < 4 else 0) - (om(t) * om(t2) * phi0(d, k2, t2, i2, j2) if i == 0 and j == 0 else 0) if r == 0 else 0)

# Quadratic forms c0 u^2 + c1 u x + c2 u y + c3 x^2 + c4 x y + c5 y^2.
def side(d: Nat, k: Nat, t: Nat, m: Nat, k2: Nat, r: Nat, i2: Nat, j2: Nat, i: Nat, j: Nat) -> Real:
    def B(a: Nat, x: Nat, y: Nat) -> Real:
        return bb(d, k, t, m, k2, a, i2, j2, x, y)
    return (zz(d, k, t, r, i, j) if i2 == 0 and j2 == 0 else 0) + (((real(i) + 1) * B(0, i + 1, j) if i < 6 else 0) + ((real(j) + 1) * B(1, i, j + 1) if j < 6 else 0) - aa(t) * (2 * (B(0, i - 1, j) if 0 < i else 0) - (B(1, i - 1, j) if 0 < i else 0) + 2 * (B(1, i, j - 1) if 0 < j else 0) - (B(0, i, j - 1) if 0 < j else 0)) if r == 0 else 2 * B(r - 1, i, j))
def qbad(c1: Real, c2: Real, c3: Real, c4: Real, c5: Real) -> Nat:
    return 0 if 0 < c3 and c4 * c4 < 4 * c3 * c5 or c1 == 0 and c2 == 0 and c3 == 0 and c4 == 0 and c5 == 0 else 1
def qmin(c1: Real, c2: Real, c3: Real, c4: Real, c5: Real) -> Real:
    return 0 if c3 == 0 else (c5 * c1 * c1 - c4 * c1 * c2 + c3 * c2 * c2) / (4 * c3 * c5 - c4 * c4)
def bad3(c0: Real, c1: Real, c2: Real, c3: Real, c4: Real, c5: Real) -> Nat:
    return qbad(c1, c2, c3, c4, c5) + (0 if qmin(c1, c2, c3, c4, c5) <= c0 else 1)
def bad5(c0: Real, c1: Real, c2: Real, c3: Real, c4: Real, c5: Real, e1: Real, e2: Real, e3: Real, e4: Real, e5: Real) -> Nat:
    return qbad(e1, e2, e3, e4, e5) + bad3(c0 - qmin(e1, e2, e3, e4, e5), c1, c2, c3, c4, c5)
def uu(d: Nat, c: Nat) -> Real:
    return 0 if top() < c else 1 / real(c + min(d, 1))
def half(d: Nat, k: Nat, t: Nat, k2: Nat, t2: Nat, u: Real, r: Nat, i2: Nat, j2: Nat, i: Nat, j: Nat) -> Real:
    return u * side(d, k, t, min(t2 + min(d, 1), top()), k2, r, i2, j2, i, j) - kt(d, k, t, k2, t2, r, i2, j2, i, j)
def pc(d: Nat, k: Nat, k2: Nat, c: Nat, c2: Nat, r: Nat, i2: Nat, j2: Nat, i: Nat, j: Nat) -> Real:
    return (lam() * sum(kap(d, k, k2, c, c2, x) * vtx(vg(d, k, k2, c, c2, x), i2, j2, i, j) for x in range(5)) if r == 0 else 0) + (half(d, k, min(c, top()), k2, min(c2, top()), uu(d, c2), r, i2, j2, i, j) if r < 3 else 0) + (half(ng(d), k2, min(c2, top()), k, min(c, top()), uu(d, c), r - 2, i, j, i2, j2) if r == 0 or 2 < r else 0)
def pbad(d: Nat, k: Nat, k2: Nat, c: Nat, c2: Nat, m: Nat, m2: Nat) -> Nat:
    @table(5, 7, 7, 7, 7)
    def T0(r: Nat, i2: Nat, j2: Nat, i: Nat, j: Nat) -> Real:
        return pc(d, k, k2, c, c2, r, i2, j2, i, j)
    @table(5, 7 * m2, 7, 7, 7)
    def T1(r: Nat, p2: Nat, j2: Nat, i: Nat, j: Nat) -> Real:
        return sum(ctt(m2, p2, i2) * T0(r, i2, j2, i, j) for i2 in range(7))
    @table(5, 7 * m2, 7 * m2, 7, 7)
    def T2(r: Nat, p2: Nat, q2: Nat, i: Nat, j: Nat) -> Real:
        return sum(ctt(m2, q2, j2) * T1(r, p2, j2, i, j) for j2 in range(7))
    @table(5, 7 * m2, 7 * m2, 7 * m, 7)
    def T3(r: Nat, p2: Nat, q2: Nat, p: Nat, j: Nat) -> Real:
        return sum(ctt(m, p, i) * T2(r, p2, q2, i, j) for i in range(7))
    @table(6, 7 * m, 7 * m)
    def W1(r: Nat, p: Nat, q: Nat) -> Real:
        return uu(d, c2) * sum(ctt(m, q, j) * sum(ctt(m, p, i) * zz(d, k, min(c, top()), r, i, j) for i in range(7)) for j in range(7))
    @table(6, 7 * m2, 7 * m2)
    def W2(r: Nat, p: Nat, q: Nat) -> Real:
        return uu(d, c) * sum(ctt(m2, q, j) * sum(ctt(m2, p, i) * zz(ng(d), k2, min(c2, top()), r, i, j) for i in range(7)) for j in range(7))
    def T5(p2: Nat, q2: Nat, p: Nat, q: Nat) -> Nat:
        def T4(r: Nat) -> Real:
            return sum(ctt(m, q, j) * T3(r, p2, q2, p, j) for j in range(7))
        return bad5(T4(0), T4(1), T4(2), W1(3, p, q), W1(4, p, q), W1(5, p, q), T4(3), T4(4), W2(3, p2, q2), W2(4, p2, q2), W2(5, p2, q2))
    return sum(T5(p2, q2, p, q) for p2 in range(7 * m2) for q2 in range(7 * m2) for p in range(7 * m) for q in range(7 * m))
@table(19, 3, 3, top() + 2, top() + 2)
def pres(d: Nat, k: Nat, k2: Nat, c: Nat, c2: Nat) -> Nat:
    return 0 if ng(d) < d or d == 0 and (c != c2 or c == 0) else pbad(d, k, k2, c, c2, pm(d, c, c2), pm(d, c2, c))
assert all(0 < pm(d, c, c2) and 0 < pm(d, c2, c) and pres(d, k, k2, c, c2) == 0 for d in range(19) for k in range(3) for k2 in range(3) for c in range(top() + 2) for c2 in range(top() + 2))  #F p
@table(19, 3, top() + 1, 6, 7, 7)
def ec(d: Nat, k: Nat, t: Nat, r: Nat, i: Nat, j: Nat) -> Real:
    return side(d, k, t, 0, 0, r, 0, 0, i, j) if r < 3 else zz(d, k, t, r, i, j)
def ebad(d: Nat, k: Nat, t: Nat, p: Nat, q: Nat) -> Nat:
    def T4(r: Nat) -> Real:
        return sum(ctt(8, q, j) * sum(ctt(8, p, i) * ec(d, k, t, r, i, j) for i in range(7)) for j in range(7))
    return bad3(T4(0), T4(1), T4(2), T4(3), T4(4), T4(5))
assert all(d == 0 and t != 0 or ebad(d, k, t, p, q) == 0 for d in range(19) for k in range(3) for t in range(top() + 1) for p in range(56) for q in range(56))  #F e

# The one-body inequality.
@table(3, top() + 1, 7, 7)
def selfc(k: Nat, t: Nat, i: Nat, j: Nat) -> Real:
    return sum(gl(a) * fp(0, a, k, t, i, j) for a in range(nn(0))) + sum((kk(0, k, t, k, t, i2, j2, i1, j1) if i == i1 + i2 and j == j1 + j2 else 0) for j2 in range(4) for i2 in range(4) for j1 in range(4) for i1 in range(4)) + om(t) * sum(phi0(d, k, t, i, j) for d in range(19))
def kin(a: Real, r: Nat, i: Nat, j: Nat) -> Real:
    def X(x: Nat, y: Nat) -> Real:
        return real(1) if i == x and j == y else 0
    return 3 / 4 * a ** 2 * (X(2, 0) - X(1, 1) + X(0, 2)) if r == 0 else -3 / 2 * a * X(1, 0) if r == 1 else -3 / 2 * a * X(0, 1) if r == 2 else X(0, 0)
def sA(k: Nat, t: Nat, r: Nat, i: Nat, j: Nat) -> Real:
    return sum((sM(k, t, a, b, i, j) if r == a + b + min(a * b, 1) else 0) for a in range(3) for b in range(3))
@table(3, top() + 1, 6, 7, 7)
def oc(k: Nat, t: Nat, r: Nat, i: Nat, j: Nat) -> Real:
    return 2 / 10.85 ** 2 * kin(aa(t), r, i, j) - sum(zz(d, k, t, r, i, j) for d in range(19)) - om(t) * sA(k, t, r, i, j) - (selfc(k, t, i, j) + (mu() - om(t) * sM(0, top() + 1, 0, 0, 0, 0) if i == 0 and j == 0 else 0) if r == 0 else 0)
@table(1344, 7)
def cf(p: Nat, i: Nat) -> Real:
    return ct(192, p, i)
@table(3, 2)
def al(r: Nat, a: Nat) -> Real:
    return 4 * pi / 3 if r == a else -2 * pi / 3
def cosq(x: Real, n: Nat) -> Real:
    return cos(x + pi / 4) + sin(x + pi / 4) * x + x ** 2 / 2 if n == 0 else -sin(x + pi / 4) - x
@table(3, 192, 192, 2)
def cq(r: Nat, a: Nat, b: Nat, n: Nat) -> Real:
    return cosq((al(r, 0) * (a + 0.5) + al(r, 1) * (b + 0.5)) / 192, n)
def moq(a: Nat, b: Nat, s: Real, t: Real, s2: Real, st: Real, t2: Real) -> Real:
    return -2 * 0.0394 * sum(cq(r, a, b, 0) + cq(r, a, b, 1) * (al(r, 0) * s + al(r, 1) * t) + 1 / 2 * (al(r, 0) ** 2 * s2 + 2 * al(r, 0) * al(r, 1) * st + al(r, 1) ** 2 * t2) for r in range(3))
@table(1344, 1344)
def mo(p: Nat, q: Nat) -> Real:
    return moq(p // 7, q // 7, cf(p, 1), cf(q, 1), cf(p, 2), cf(p, 1) * cf(q, 1), cf(q, 2))
@table(3, top() + 1, 6, 1344, 7)
def o1(k: Nat, t: Nat, r: Nat, p: Nat, j: Nat) -> Real:
    return sum(cf(p, i) * oc(k, t, r, i, j) for i in range(7))
def obad(k: Nat, t: Nat, p: Nat, q: Nat) -> Nat:
    def T4(r: Nat) -> Real:
        return sum(cf(q, j) * o1(k, t, r, p, j) for j in range(7))
    return bad3(mo(p, q) + T4(0), T4(1), T4(2), T4(3), T4(4), T4(5))
assert all(obad(k, t, p, q) == 0 for k in range(3) for t in range(top() + 1) for p in range(1344) for q in range(1344))  #F o

# ---------- Part 2: the energy of a periodic, correlated trial state ----------
# NS electrons per supercell, each in NM spinor orbitals made of NW x NW Gaussians on a grid.
def NS() -> Nat: ...
def NM() -> Nat: ...
def NW() -> Nat: ...
def NP() -> Nat: ...
def NK() -> Nat: ...
def cn(x: Nat) -> Nat: ...
def gg(x: Nat) -> Nat: ...
def org(p: Nat, x: Nat) -> Nat: ...
def co(p: Nat, a: Nat, c: Nat, mx: Nat, my: Nat) -> Real: ...
def un(p: Nat, a: Nat, s: Nat, r: Nat) -> Real: ...
def am(p: Nat, s: Nat) -> Real: ...
def th(p: Nat, q: Nat, x: Nat, y: Nat, s: Nat, t: Nat) -> Real: ...
def fl(p: Nat, q: Nat, x: Nat, y: Nat) -> Nat: ...
def nr(p: Nat, q: Nat, x: Nat, y: Nat) -> Nat: ...
def ni(p: Nat, q: Nat, x: Nat, y: Nat) -> Nat: ...
def eP(e: Nat) -> Nat: ...
def eQ(e: Nat) -> Nat: ...
def ez(e: Nat, x: Nat) -> Nat: ...
def msk(e: Nat, x: Nat, u: Nat) -> Nat: ...
def o0(x: Nat) -> Nat: ...
def osz(x: Nat) -> Nat: ...
def tn(k: Nat) -> Real: ...
def tm(k: Nat) -> Real: ...
def tN(k: Nat) -> Nat: ...
NQ = 2 * NW() - 1
def LL(x: Nat) -> Nat:
    return cn(x) * gg(x)
@table(2)
def hh(x: Nat) -> Real:
    return (10.85 if x == 0 else 5.425 * sqrt(3)) / gg(x)
def so(p: Nat, q: Nat, x: Nat, d: Nat) -> Nat:
    return org(q, x) + LL(x) * d + 100 - (org(p, x) + 2 * LL(x))
assert 0 < NM() and 0 < NW() and all(0 < cn(x) and 0 < gg(x) and 1 <= hh(x) and all(org(p, x) + 2 * LL(x) + NW() <= 100 for p in range(NS())) for x in range(2))  #F g

# Gaussians above the repulsion, their integrals, and their lattice sums.
def pz(A: Real, B: Real, y: Real, x: Real) -> Real:
    return A * y ** 2 * x + (B * y ** 2 - A) / 3 * x ** 3 - B / 5 * x ** 5
def cw(m: Real, s: Real, t: Real) -> Real:
    return 2 / sqrt(pi) * ((pz(1 - exp(-100 * m) * (1 + 100 * m), 100 * exp(-100 * m), t, t) - pz(1 - exp(-100 * m) * (1 + 100 * m), 100 * exp(-100 * m), t, s)) / abs(t ** 2 - s ** 2))
@table(NK() + 1)
def wk(k: Nat) -> Real:
    return (cw(tm(k), tn(k), tn(k + 1)) if k < NK() else 0) + (cw(tm(k - 1), tn(k), tn(k - 1)) if 0 < k else 0)
assert tn(0) <= 1 / 10.0 ** 22 and 10.0 ** 22 <= tn(NK()) and all(0 < tn(k) and 0 <= wk(k) for k in range(NK() + 1)) and all(tn(k) < tn(k + 1) for k in range(NK()))  #F t
def tau(a: Real, x: Nat) -> Real:
    return a * hh(x) ** 2 / 4 / (1 + a * hh(x) ** 2)
def k1(a: Real, x: Nat, z: Real) -> Real:
    return exp(-tau(a, x) * z ** 2) / sqrt(1 + a * hh(x) ** 2)
def thB(t: Real, P: Real, z: Real, N: Nat) -> Real:
    return sum(exp(-t * (z + P * (real(n) - N)) ** 2) for n in range(2 * N + 1)) + exp(-t * (P * N - abs(z)) ** 2) * (sqrt(pi / t) / P)
assert all(200 <= LL(x) * tN(k) and LL(x) <= 200 for x in range(2) for k in range(NK() + 1))  #F tN
@table(2, 401, NK() + 1)
def k1t(x: Nat, z: Nat, k: Nat) -> Real:
    return k1(tn(k) ** 2, x, real(z) - 200)
@table(2, 2 * max(LL(0), LL(1)), NK() + 1)
def k1s(x: Nat, z: Nat, k: Nat) -> Real:
    return thB(tau(tn(k) ** 2, x), 2 * real(LL(x)), real(z) - 200, tN(k)) / sqrt(1 + tn(k) ** 2 * hh(x) ** 2)
@table(401, 401)
def wt(x: Nat, y: Nat) -> Real:
    return sum(wk(k) * (k1t(0, x, k) * k1t(1, y, k)) for k in range(NK() + 1))
@table(2 * LL(0), 2 * LL(1))
def ws(x: Nat, y: Nat) -> Real:
    return sum(wk(k) * (k1s(0, x, k) * k1s(1, y, k)) for k in range(NK() + 1)) + 0.000000000001
assert wt(200, 200) <= 1.9  #F w

# Products of orbitals.
@table(401)
def sgs(z: Nat) -> Real:
    return exp(-(1 / 2) * (real(z) - 100) ** 2)
def dc(p: Nat, q: Nat, sx: Nat, sy: Nat, a: Nat, d: Nat, ux: Nat, uy: Nat) -> Real:
    return sum((sgs(sx + ux - 2 * mx) * sum((sgs(sy + uy - 2 * my) * (co(p, a, 0, mx, my) * co(q, d, 0, ux - mx, uy - my) + co(p, a, 1, mx, my) * co(q, d, 1, ux - mx, uy - my)) if my <= uy and uy < my + NW() else 0) for my in range(NW())) if mx <= ux and ux < mx + NW() else 0) for mx in range(NW()))
@table(NS(), NM(), NM(), NQ, NQ)
def d1(p: Nat, a: Nat, c: Nat, ux: Nat, uy: Nat) -> Real:
    return dc(p, p, 100, 100, a, c, ux, uy)
@table(NP(), 2)
def eo(e: Nat, x: Nat) -> Nat:
    return so(eP(e), eQ(e), x, ez(e, x))
@table(NP(), NM(), NM(), NQ, NQ)
def d2(e: Nat, a: Nat, d: Nat, ux: Nat, uy: Nat) -> Real:
    return dc(eP(e), eQ(e), eo(e, 0), eo(e, 1), a, d, ux, uy)

# Density matrices of a product state after commuting phase gates. The last index picks the real or imaginary part.
def cm(a: Real, b: Real, c: Real, d: Real, r: Nat) -> Real:
    return a * c - b * d if r == 0 else a * d + b * c
def cc(a: Real, b: Real, c: Real, d: Real, r: Nat) -> Real:
    return a * c + b * d if r == 0 else a * d - b * c
def pol(a: Real, t: Real, r: Nat) -> Real:
    return a * cos(t) if r == 0 else a * sin(t)
@table(NS(), NM())
def amp(p: Nat, s: Nat) -> Real:
    return am(p, s) / sqrt(sum(am(p, t) ** 2 for t in range(NM())))
assert all(0 < sum(am(p, t) ** 2 for t in range(NM())) and fl(p, p, 5, 5) != 0 and nr(p, p, 2, 2) != 0 and all(th(p, p, 5, 5, s, t) == 0 for s in range(NM()) for t in range(NM())) for p in range(NS()))  #F am
assert all((fl(p, q, x, y) == 0 or 4 <= x and x <= 6 and 4 <= y and y <= 6) and all(th(p, q, x, y, s, t) == th(q, p, 10 - x, 10 - y, t, s) and (fl(p, q, x, y) != 0 or th(p, q, x, y, s, t) == 0) for s in range(NM()) for t in range(NM())) for p in range(NS()) for q in range(NS()) for x in range(11) for y in range(11))  #F th
assert all(fl(p, k, x, y) == 0 or fl(q, k, x2, y2) == 0 or nr(p, q, x + 2 - x2, y + 2 - y2) != 0 for p in range(NS()) for q in range(NS()) for k in range(NS()) for x in range(11) for y in range(11) for x2 in range(11) for y2 in range(11))  #F fl
@table(NS(), NS(), 11, 11, NM(), NM(), NM(), 2)
def ph(p: Nat, k: Nat, x: Nat, y: Nat, a: Nat, c: Nat, s: Nat, r: Nat) -> Real:
    return pol(amp(k, s), th(p, k, x, y, c, s) - th(p, k, x, y, a, s), r)
def env(p: Nat, q: Nat, k: Nat, x: Nat, y: Nat, x2: Nat, y2: Nat, a: Nat, c: Nat, b: Nat, d: Nat, r: Nat) -> Real:
    return sum(cm(ph(p, k, x, y, a, c, s, 0), ph(p, k, x, y, a, c, s, 1), ph(q, k, x2, y2, b, d, s, 0), ph(q, k, x2, y2, b, d, s, 1), r) for s in range(NM()))
def envn(p: Nat, q: Nat, x: Nat, y: Nat, a: Nat, c: Nat, b: Nat, d: Nat, n: Nat, r: Nat) -> Real:
    return env(p, q, n // 49, n % 7 + 2, n // 7 % 7 + 2, n % 7 + 4 - x, n // 7 % 7 + 4 - y, a, c, b, d, r)
def sk(p: Nat, q: Nat, x: Nat, y: Nat, n: Nat) -> Nat:
    return 0 if (n % 7 == 3 and n // 7 % 7 == 3 and n // 49 == p or n % 7 == x + 1 and n // 7 % 7 == y + 1 and n // 49 == q) or fl(p, n // 49, n % 7 + 2, n // 7 % 7 + 2) == 0 and fl(q, n // 49, n % 7 + 4 - x, n // 7 % 7 + 4 - y) == 0 else 1
def go(p: Nat, q: Nat, x: Nat, y: Nat, a: Nat, c: Nat, b: Nat, d: Nat, n: Nat, u: Real, v: Real, u2: Real, v2: Real, r: Nat) -> Real:
    return cm(u, v, u2, v2, r) if n == 0 else go(p, q, x, y, a, c, b, d, n - 1, u, v, u2, v2, r) if sk(p, q, x, y, n - 1) == 0 else go(p, q, x, y, a, c, b, d, n - 1, cm(u, v, u2, v2, 0), cm(u, v, u2, v2, 1), envn(p, q, x, y, a, c, b, d, n - 1, 0), envn(p, q, x, y, a, c, b, d, n - 1, 1), r)
@table(NS(), NM(), NM(), NM(), NM(), 2)
def ku(p: Nat, a: Nat, c: Nat, s: Nat, t: Nat, r: Nat) -> Real:
    return cc(un(p, a, s, 0), un(p, a, s, 1), un(p, c, t, 0), un(p, c, t, 1), r)
assert all(sum(sum(abs(sum(ku(p, a, a, s, t, r) for a in range(NM()))) for r in range(2)) for t in range(NM())) <= 1 for p in range(NS()) for s in range(NM()))  #F u
@table(NS(), NM(), NM(), 2)
def r1s(p: Nat, a: Nat, c: Nat, r: Nat) -> Real:
    return go(p, p, 2, 2, a, c, a, a, 49 * NS(), amp(p, a), 0, amp(p, c), 0, r)
@table(NS(), NM(), NM(), 2)
def r1(p: Nat, a: Nat, c: Nat, r: Nat) -> Real:
    return sum(cm(ku(p, a, c, s, t, 0), ku(p, a, c, s, t, 1), r1s(p, s, t, 0), r1s(p, s, t, 1), r) for s in range(NM()) for t in range(NM()))
assert all(abs(r1(p, a, c, 0)) + abs(r1(p, a, c, 1)) <= 1 for p in range(NS()) for a in range(NM()) for c in range(NM()))  #F r
@table(NP(), NM(), NM(), NM(), NM(), 2)
def r2s(e: Nat, a: Nat, c: Nat, b: Nat, d: Nat, r: Nat) -> Real:
    t = th(eP(e), eQ(e), ez(e, 0) + 3, ez(e, 1) + 3, c, d) - th(eP(e), eQ(e), ez(e, 0) + 3, ez(e, 1) + 3, a, b)
    return go(eP(e), eQ(e), ez(e, 0), ez(e, 1), a, c, b, d, 49 * NS(), cos(t), sin(t), amp(eP(e), a) * amp(eP(e), c) * (amp(eQ(e), b) * amp(eQ(e), d)), 0, r)
@table(NP(), NM(), NM(), NM(), NM(), 2)
def r2h(e: Nat, a: Nat, c: Nat, b: Nat, d: Nat, r: Nat) -> Real:
    return sum(cm(ku(eQ(e), b, d, s, t, 0), ku(eQ(e), b, d, s, t, 1), r2s(e, a, c, s, t, 0), r2s(e, a, c, s, t, 1), r) for s in range(NM()) for t in range(NM()))
@table(NP(), NM(), NM(), NM(), NM(), 1)
def r2(e: Nat, a: Nat, c: Nat, b: Nat, d: Nat, r: Nat) -> Real:
    return sum(cm(ku(eP(e), a, c, s, t, 0), ku(eP(e), a, c, s, t, 1), r2h(e, s, t, b, d, 0), r2h(e, s, t, b, d, 1), r) for s in range(NM()) for t in range(NM()))

# Near pairs: direct and exchange energies.
assert all(nr(p, q, x, y) == 0 or p == q and x == 2 and y == 2 or ni(p, q, x, y) < NP() and (eP(ni(p, q, x, y)) == p and eQ(ni(p, q, x, y)) == q and ez(ni(p, q, x, y), 0) == x and ez(ni(p, q, x, y), 1) == y or eP(ni(p, q, x, y)) == q and eQ(ni(p, q, x, y)) == p and ez(ni(p, q, x, y), 0) + x == 4 and ez(ni(p, q, x, y), 1) + y == 4) for p in range(NS()) for q in range(NS()) for x in range(5) for y in range(5))  #F ni
assert all(o0(x) <= 2 * eo(e, x) for e in range(NP()) for x in range(2))  #F eo
@table(NS(), NM(), NM(), osz(0), osz(1))
def pot(p: Nat, a: Nat, c: Nat, x: Nat, y: Nat) -> Real:
    return sum(d1(p, a, c, ux, uy) * wt(x + o0(0) - ux, y + o0(1) - uy) for ux in range(NQ) for uy in range(NQ)) if a <= c else 0
@table(NP(), NM(), NM(), NM(), NM())
def JJ(e: Nat, a: Nat, c: Nat, b: Nat, d: Nat) -> Real:
    return sum(pot(eP(e), a, c, 2 * eo(e, 0) + x - o0(0), 2 * eo(e, 1) + y - o0(1)) * d1(eQ(e), b, d, x, y) for x in range(NQ) for y in range(NQ)) if a <= c else 0
@table(NP(), NM(), NM(), NQ, NQ)
def pox(e: Nat, a: Nat, d: Nat, x: Nat, y: Nat) -> Real:
    return 0 if msk(e, 0, x) == 0 or msk(e, 1, y) == 0 else sum((0 if msk(e, 0, ux) == 0 else sum((0 if msk(e, 1, uy) == 0 else d2(e, a, d, ux, uy) * wt(200 + x - ux, 200 + y - uy)) for uy in range(NQ))) for ux in range(NQ))
def KK(e: Nat, a: Nat, d: Nat, c: Nat, b: Nat) -> Real:
    return sum(pox(e, a, d, x, y) * d2(e, c, b, x, y) for x in range(NQ) for y in range(NQ))
@table(NS(), NM(), NM())
def n1(p: Nat, a: Nat, c: Nat) -> Real:
    return sum(abs(d1(p, a, c, x, y)) for x in range(NQ) for y in range(NQ))
@table(NP(), NM(), NM())
def n2(e: Nat, a: Nat, d: Nat) -> Real:
    return sum(abs(d2(e, a, d, x, y)) for x in range(NQ) for y in range(NQ))
@table(NP(), NM(), NM())
def n2m(e: Nat, a: Nat, d: Nat) -> Real:
    return sum((0 if msk(e, 0, x) == 0 or msk(e, 1, y) == 0 else abs(d2(e, a, d, x, y))) for x in range(NQ) for y in range(NQ))
@table(NP())
def enear(e: Nat) -> Real:
    return sum(r2(e, a, c, b, d, 0) * (JJ(e, min(a, c), max(a, c), b, d) - KK(e, a, d, c, b)) + abs(r2(e, a, c, b, d, 0)) * (0.000000000001 * (n1(eP(e), min(a, c), max(a, c)) * n1(eQ(e), b, d)) + (2.000000000001 * (n2(e, a, d) * n2(e, c, b)) - 2 * (n2m(e, a, d) * n2m(e, c, b)))) for a in range(NM()) for c in range(NM()) for b in range(NM()) for d in range(NM()))
assert cn(1) == 2 and all(0 <= enear(e) for e in range(NP()))  #F en

# The Gram matrix is at most 1.
@table(NS(), NW(), NW())
def ev(p: Nat, x: Nat, y: Nat) -> Real:
    return sum(abs(co(p, a, c, x, y)) for a in range(NM()) for c in range(2))
@table(2, 401)
def sth(x: Nat, z: Nat) -> Real:
    return thB(1 / 2, LL(x), real(z) - 100, 300)
@table(NS(), NS())
def sfar(p: Nat, q: Nat) -> Real:
    return sum(ev(p, mx, my) * ev(q, lx, ly) * (sth(0, so(p, q, 0, 2) + lx - mx) * sth(1, so(p, q, 1, 2) + ly - my) - sum((sgs(so(p, q, 0, x) + lx - mx) * sgs(so(p, q, 1, y) + ly - my) if nr(p, q, x, y) != 0 else 0) for x in range(5) for y in range(5))) for mx in range(NW()) for my in range(NW()) for lx in range(NW()) for ly in range(NW()))
@table(NS(), NM(), NM())
def s1(p: Nat, a: Nat, c: Nat) -> Real:
    return sum(d1(p, a, c, x, y) for x in range(NQ) for y in range(NQ))
@table(NP(), NM(), NM())
def s2(e: Nat, a: Nat, d: Nat) -> Real:
    return sum(d2(e, a, d, x, y) for x in range(NQ) for y in range(NQ))
def snear(p: Nat, a: Nat, q: Nat, x: Nat, y: Nat) -> Real:
    return sum((abs(s1(p, a, d)) if p == q and x == 2 and y == 2 else max(abs(s2(ni(p, q, x, y), a, d)), abs(s2(ni(p, q, x, y), d, a)))) for d in range(NM()))
assert all(sum(sum((snear(p, a, q, x, y) if nr(p, q, x, y) != 0 else 0) for x in range(5) for y in range(5)) + sfar(p, q) for q in range(NS())) <= 1 for p in range(NS()) for a in range(NM()))  #F gram

# Far pairs, and the one-body energy.
@table(NS(), NQ, NQ)
def den(p: Nat, x: Nat, y: Nat) -> Real:
    return max(sum(r1(p, a, c, 0) * d1(p, a, c, x, y) for a in range(NM()) for c in range(NM())), 0)
@table(NS(), NS(), 2 * NQ, 2 * NQ)
def wf(p: Nat, q: Nat, zx: Nat, zy: Nat) -> Real:
    return ws((2 * so(p, q, 0, 2) + zx - NQ) % (2 * LL(0)), (2 * so(p, q, 1, 2) + zy - NQ) % (2 * LL(1))) - sum((wt(2 * so(p, q, 0, x) + zx - NQ, 2 * so(p, q, 1, y) + zy - NQ) if nr(p, q, x, y) != 0 else 0) for x in range(5) for y in range(5))
@table(NS(), NS())
def efar(p: Nat, q: Nat) -> Real:
    return sum(den(p, ux, uy) * den(q, x, y) * wf(p, q, x + NQ - ux, y + NQ - uy) for ux in range(NQ) for uy in range(NQ) for x in range(NQ) for y in range(NQ))
def epair(p: Nat) -> Real:
    return sum(sum(((0 if p == q and x == 2 and y == 2 else enear(ni(p, q, x, y))) if nr(p, q, x, y) != 0 else 0) for x in range(5) for y in range(5)) + (efar(p, q) + 2 * real(NM()) ** 4 * sfar(p, q) * sfar(p, q)) for q in range(NS()))
@table(NW(), NW(), NW(), NW())
def kn(mx: Nat, my: Nat, lx: Nat, ly: Nat) -> Real:
    return ((1 - (real(lx) - mx) ** 2) / hh(0) ** 2 + (1 - (real(ly) - my) ** 2) / hh(1) ** 2) * (exp(-(1 / 2) * (real(lx) - mx) ** 2) * exp(-(1 / 2) * (real(ly) - my) ** 2))
def wav(a: Real, b: Real, x: Real, y: Real) -> Real:
    return exp(-((a * hh(0)) ** 2 + (b * hh(1)) ** 2) / 8) * cos(a * hh(0) * x / 2 + b * hh(1) * y / 2 + pi / 4)
bq = 4 * pi / (10.85 * sqrt(3))
def vsm(x: Real, y: Real) -> Real:
    return -2 * 0.0394 * (wav(0, bq, x, y) + wav(bq * sqrt(3) / 2, -bq / 2, x, y) + wav(-bq * sqrt(3) / 2, -bq / 2, x, y))
@table(NS(), NQ, NQ)
def vtab(p: Nat, x: Nat, y: Nat) -> Real:
    return vsm(real(org(p, 0)) + org(p, 0) + x, real(org(p, 1)) + org(p, 1) + y)
@table(NS(), NM(), NM())
def hone(p: Nat, a: Nat, d: Nat) -> Real:
    return 1 / 2 * sum((co(p, a, 0, mx, my) * co(p, d, 0, lx, ly) + co(p, a, 1, mx, my) * co(p, d, 1, lx, ly)) * kn(mx, my, lx, ly) for mx in range(NW()) for my in range(NW()) for lx in range(NW()) for ly in range(NW())) + sum(d1(p, a, d, x, y) * vtab(p, x, y) for x in range(NQ) for y in range(NQ))
eup = show(sum(sum(r1(p, a, c, 0) * hone(p, a, c) for a in range(NM()) for c in range(NM())) + epair(p) / 2 for p in range(NS())) / (real(cn(0)) * cn(1)))
nup = show(sum(r1(p, a, c, 0) * s1(p, a, c) for p in range(NS()) for a in range(NM()) for c in range(NM())) / (real(cn(0)) * cn(1)))

# ---------- Part 3: the gap ----------
mlo = mu() + lam() / 2 * sum(ck(k) * (2 * (pi / ak(k) / (10.85 * (5.425 * sqrt(3)))) - 1) for k in range(561262))
clo = g0() + sM(0, top() + 1, 0, 0, 0, 0) + lam() / 2 * sum(ck(k) * (pi / ak(k) / (10.85 * (5.425 * sqrt(3)))) for k in range(561262))
scl = show((2 - 1 / nup) / lam())
elo = show(scl * mlo - (1 - scl) * 0.24 - scl * clo)
assert 1 < nup and 0 < lam() and 0 <= scl and scl <= 1 and show((eup - nup * elo) / (nup - 1)) < 0.3082289777
```

The certificate's arrays, by value or by size: top = 6; lam = 1.2; mu = 0.17954639287770618; dx = [3, 2, 2, 3, 3, 4, 4, 1, 2, 2, 4, 4, 5, 1, 1, 3, 3, 5, 5]; dy = [3, 3, 4, 2, 4, 2, 3, 4, 2, 5, 1, 4, 2, 3, 5, 1, 5, 1, 3]; ng = [0, 6, 5, 4, 3, 2, 1, 12, 11, 10, 9, 8, 7, 18, 17, 16, 15, 14, 13]; nx: 3 × 19; bb: 19 × 3 × 7 × 7 × 3 × 2 × 7 × 7 × 7 × 7; zz: 19 × 3 × 7 × 6 × 7 × 7; aa = [4.4, 0.0, 0.0, 0.0, 0.0, 0.0, 0.0]; om: 7; nn = [468, 102]; od: 2 × 468; df: 2 × 468 × 468; gm: 2 × 468 × 468; gl: 468; g0 = 0.12450126160188651; ft: 2 × 468 × 3 × 7 × 4 × 4; sM: 3 × 8 × 105 × 105 × 7 × 7; sm = [3, 2, 1, 1, 1, 1, 1, 1]; pm: 19 × 8 × 8; nv = 47; vt: 47 × 7 × 7 × 7 × 7; vl: 47 × 2 × 5; vm: 47; vn: 47 × 12 × 12 × 12 × 12 × 2; vg: 19 × 3 × 3 × 8 × 8 × 5; kap: 19 × 3 × 3 × 8 × 8 × 5; qn: 600; NS = 5; NM = 8; NW = 22; NP = 212; NK = 3503; cn = [2, 2]; gg = [7, 6]; org = [[3, 1], [11, 1], [7, 8], [14, 8], [8, 7]]; co: 5 × 8 × 2 × 22 × 22; un: 5 × 8 × 8 × 2; am: 5 × 8; th: 5 × 5 × 11 × 11 × 8 × 8; fl: 5 × 5 × 11 × 11; nr: 5 × 5 × 5 × 5; ni: 5 × 5 × 5 × 5; eP: 212; eQ: 212; ez: 212 × 2; msk: 212 × 2 × 43; o0 = [150, 200]; osz = [149, 93]; tn: 3504; tm: 3503; tN: 3504.

The calls to `show` printed:

```text
[0.3082567529751879685160059 +/- 5.73e-12]
[1.249981605085849104908383 +/- 2.79e-16]
[0.9999901892347450119168974 +/- 1.49e-16]
[0.1849668648685217157685932 +/- 7.26e-14]
[0.3082289767388070762799135 +/- 2.33e-11]
```

## Proof

Comments that start with `-->` or `/->` are Lean's own output: what is new in the first goal and its hypotheses before the next tactic, apart from very long entries. In them, … is a subterm that hasn't changed since that goal or hypothesis was last shown.

```lean
structure Fa1 : Prop where
  v : ((∀ «g» : ℕ, «g» < (Numerics.«nv») → ((0 : ℕ) < (Numerics.«vm» «g»))) ∧ ((∀ «x» : ℕ, «x» < ((84 : ℕ) * (Numerics.«nv»)) → ((((7 : ℕ) * (Numerics.«vm» («x» / (84 : ℕ)))) ≤ («x» % (84 : ℕ))) ∨ ((Numerics.«vbad» («x» / (84 : ℕ)) (Numerics.«vm» («x» / (84 : ℕ))) («x» % … (the rest restates the numerics in Lean)
structure Fa2 : Prop where
  g : (((0 : ℕ) < (Numerics.«NM»)) ∧ (((0 : ℕ) < (Numerics.«NW»)) ∧ (∀ «x» : ℕ, «x» < (2 : ℕ) → (((0 : ℕ) < (Numerics.«cn» «x»)) ∧ (((0 : ℕ) < (Numerics.«gg» «x»)) ∧ (((1 : ℝ) ≤ (Numerics.«hh» «x»)) ∧ (∀ «p» : ℕ, «p» < (Numerics.«NS») → ((((Numerics.«org» «p» «x») + ((2 : … (the rest restates the numerics in Lean)

/-! ## Basic analysis, removal of electrons, and the reduction of the gap to two energy bounds -/
section
noncomputable section
open MeasureTheory Finset

structure Test {E : Type} [NormedAddCommGroup E] [NormedSpace ℝ E] (f : E → ℝ) : Prop where
  d : ContDiff ℝ (⊤ : ℕ∞) f
  s : HasCompactSupport f

section
variable {E : Type} [NormedAddCommGroup E] [NormedSpace ℝ E] {f : E → ℝ}
lemma Test.c (h : Test f) : Continuous f := h.d.continuous
lemma Test.df (h : Test f) : Differentiable ℝ f := h.d.differentiable (by simp)
lemma Test.dc (h : Test f) (v : E) : Continuous fun x => fderiv ℝ f x v :=
  (h.d.continuous_fderiv (by simp)).clm_apply continuous_const
lemma hcs_sq (h : HasCompactSupport f) : HasCompactSupport fun x => f x ^ 2 :=
  h.comp_left (g := fun y : ℝ => y ^ 2) (by simp)
lemma Test.aff {G : Type} [NormedAddCommGroup G] [NormedSpace ℝ G] [FiniteDimensional ℝ G] (h : Test f)
    (L : G →ₗ[ℝ] E) (hL : Function.Injective L) (a : E) (g : G → E) (hg : ∀ x, g x = L x + a) :
    Test (fun x => f (g x)) ∧ ∀ x v, fderiv ℝ (fun x => f (g x)) x v = fderiv ℝ f (g x) (L v) := by
  obtain rfl := funext hg
  --> hg : ∀ (x : G), (fun x => L x + a) x = L x + a
  --> ⊢ (Test fun x => f ((fun x => L x + a) x)) ∧ ∀ (x v : G), (fderiv ℝ (fun x => f ((fun x => L x + a) x)) x) v = (fderiv ℝ f ((fun x => L x + a) x)) (L v)
  refine ⟨⟨h.d.comp (L.toContinuousLinearMap.contDiff.add contDiff_const), ?_⟩, fun x v => ?_⟩
  --> ⊢ HasCompactSupport fun x => f ((fun x => L x + a) x)
  · exact (h.s.comp_homeomorph (Homeomorph.addRight a)).comp_isClosedEmbedding
      (LinearMap.isClosedEmbedding_of_injective (LinearMap.ker_eq_bot.2 hL))
  --> x v : G
  · exact congrArg (· v) ((h.df _).hasFDerivAt.comp x (L.toContinuousLinearMap.hasFDerivAt.add_const a)).fderiv
end

@[fun_prop] lemma moire_cont : Continuous moire := by unfold moire wave; fun_prop
lemma moire_abs (x : Space) : |moire x| ≤ 0.24 := by
  have h (s) : -1 ≤ wave s ∧ wave s ≤ 1 := abs_le.1 (Real.abs_cos_le_one _)
  have a := h (x 1); have b := h ((√3 * x 0 - x 1) / 2); have c := h ((-√3 * x 0 - x 1) / 2)
  --> a : -1 ≤ wave (x.ofLp 1) ∧ wave (x.ofLp 1) ≤ 1
  --> b : -1 ≤ wave ((√3 * x.ofLp 0 - x.ofLp 1) / 2) ∧ wave ((√3 * x.ofLp 0 - x.ofLp 1) / 2) ≤ 1
  --> c : -1 ≤ wave ((-√3 * x.ofLp 0 - x.ofLp 1) / 2) ∧ wave ((-√3 * x.ofLp 0 - x.ofLp 1) / 2) ≤ 1
  rw [abs_le, moire]; /-> ⊢ -0.24 ≤ -2 * 394e-4 * (wave (x.ofLp 1) + wave ((√3 * x.ofLp 0 - x.ofLp 1) / 2) + wave ((-√3 * x.ofLp 0 - x.ofLp 1) / 2)) ∧ -2 * 394e-4 * (wave (x.ofLp 1) + wave ((√3 * x.ofLp 0 - x.ofLp 1) / 2) + wave ((-√3 * x.ofLp 0 - x.ofLp 1) / 2)) ≤ 0.24 -/ constructor <;> linarith [a.1, a.2, b.1, b.2, c.1, c.2]
lemma pair_nonneg {r : ℝ} (h : 0 < r) : 0 ≤ pair r :=
  sub_nonneg.2 (one_div_le_one_div_of_le h (Real.le_sqrt_of_sq_le (by linarith)))
@[fun_prop] lemma pair_meas : Measurable pair := by unfold pair; /-> ⊢ Measurable fun r => 1 / r - 1 / √(r ^ 2 + 10 ^ 2) -/ fun_prop
lemma pair_loc : LocallyIntegrable fun x : Space => pair ‖x‖ := by
  refine locallyIntegrable_of_norm_le_rpow (C := 1) (α := 1) (by simp) (by simp) ?_
    (Measurable.aestronglyMeasurable (by fun_prop))
  --> ⊢ ∀ᵐ (x : Space), ‖pair ‖x‖‖ ≤ 1 * ‖x‖ ^ (-1)
  filter_upwards [Measure.ae_ne volume (0 : Space)] with x hx
  --> x : Space;  hx : x ≠ 0
  rw [Real.norm_of_nonneg (pair_nonneg (norm_pos_iff.2 hx))]
  --> ⊢ pair ‖x‖ ≤ 1 * ‖x‖ ^ (-1)
  simp [pair, Real.rpow_neg_one]

variable {ι : Type} [Fintype ι] [DecidableEq ι]

lemma split_ex {α β : Type} [Fintype α] [Fintype β] (e : α ⊕ β ≃ ι) :
    ∃ m : ((α → Space) × (β → Space)) ≃ᵐ (ι → Space), MeasurePreserving m (volume.prod volume) volume ∧
      ∀ p s, m p (e s) = Sum.elim p.1 p.2 s := by
  refine ⟨(MeasurableEquiv.sumPiEquivProdPi fun _ => Space).symm.trans (MeasurableEquiv.piCongrLeft (fun _ => Space) e),
    (volume_measurePreserving_piCongrLeft (fun _ => Space) e).comp (volume_measurePreserving_sumPiEquivProdPi_symm fun _ : α ⊕ β => Space), fun p s => ?_⟩
  --> p : (α → Space) × (β → Space);  s : α ⊕ β
  --> ⊢ ((MeasurableEquiv.sumPiEquivProdPi fun x => Space).symm.trans (MeasurableEquiv.piCongrLeft (fun x => Space) e)) p (e s) = Sum.elim p.1 p.2 s
  rw [MeasurableEquiv.trans_apply, MeasurableEquiv.piCongrLeft_apply_apply]
  --> ⊢ (MeasurableEquiv.sumPiEquivProdPi fun x => Space).symm p s = Sum.elim p.1 p.2 s
  cases s <;> rfl

lemma split_one (i : ι) : ∃ m : (Space × ({j // ¬ j = i} → Space)) ≃ᵐ (ι → Space),
    MeasurePreserving m (volume.prod volume) volume ∧ (∀ p, m p i = p.1) ∧ ∀ p j (h : j ≠ i), m p j = p.2 ⟨j, h⟩ := by
  obtain ⟨m, h, h2⟩ := split_ex (Equiv.sumCompl (· = i))
  --> m : ({ a // a = i } → Space) × ({ a // ¬a = i } → Space) ≃ᵐ (ι → Space)
  --> h : MeasurePreserving (⇑m) (volume.prod volume) volume
  --> h2 : ∀ (p : ({ a // a = i } → Space) × ({ a // ¬a = i } → Space)) (s : { a // a = i } ⊕ { a // ¬a = i }), m p ((Equiv.sumCompl fun x => x = i) s) = Sum.elim p.1 p.2 s
  refine ⟨((MeasurableEquiv.funUnique {j // j = i} Space).symm.prodCongr (.refl _)).trans m,
    h.comp (MeasurePreserving.prod ?_ (.id _)), fun p => h2 _ (.inl ⟨i, rfl⟩), fun p j hj => h2 _ (.inr ⟨j, hj⟩)⟩
  --> ⊢ MeasurePreserving (⇑(MeasurableEquiv.funUnique { j // j = i } Space).symm.toEquiv) volume volume
  convert! (volume_preserving_funUnique {j // j = i} Space).symm

lemma int_pair {f : (ι → Space) → ℝ} (hc : Continuous f) (hs : HasCompactSupport f) (i j : ι) :
    Integrable fun x => pair ‖x i - x j‖ * f x := by
  by_cases hij : j = i
  --> hij : j = i
  · simpa [hij] using (hc.integrable_of_hasCompactSupport hs).const_mul (pair 0)
  --> hij : ¬j = i
  obtain ⟨R, hR⟩ := hs.isCompact.isBounded.exists_norm_le
  --> R : ℝ;  hR : ∀ x ∈ tsupport f, ‖x‖ ≤ R
  obtain ⟨m, h, h1, h2⟩ := split_one i
  --> m : Space × ({ j // ¬j = i } → Space) ≃ᵐ (ι → Space)
  --> h : MeasurePreserving (⇑m) (volume.prod volume) volume
  --> h1 : ∀ (p : Space × ({ j // ¬j = i } → Space)), m p i = p.1
  --> h2 : ∀ (p : Space × ({ j // ¬j = i } → Space)) (j : ι) (h : j ≠ i), m p j = p.2 ⟨j, h⟩
  have a := (pair_loc.integrableOn_isCompact (isCompact_closedBall 0 (R + R))).integrable_indicator measurableSet_closedBall
  --> a : Integrable ((Metric.closedBall 0 (R + R)).indicator fun x => pair ‖x‖) volume
  have b := ((locallyIntegrable_const (μ := volume) (1 : ℝ)).integrableOn_isCompact (isCompact_closedBall (0 : {j // ¬ j = i} → Space) R)).integrable_indicator measurableSet_closedBall
  --> b : Integrable ((Metric.closedBall 0 R).indicator fun x => 1) volume
  have sk := (MeasurePreserving.id (volume : Measure ({j // ¬ j = i} → Space))).skew_product (μc := volume) (μd := volume)
    (g := fun y (x : Space) => x - y ⟨j, hij⟩) (by unfold Function.uncurry; fun_prop) (.of_forall fun y => map_sub_right_eq_self _ _)
  --> sk : MeasurePreserving (fun p => (id p.1, p.2 - p.1 ⟨j, hij⟩)) (volume.prod volume) (volume.prod volume)
  obtain ⟨C, hC⟩ := hs.exists_bound_of_continuous hc
  --> C : ℝ;  hC : ∀ (x : ι → Space), ‖f x‖ ≤ C
  have C0 := (norm_nonneg _).trans (hC 0)
  --> C0 : 0 ≤ C
  rw [← h.integrable_comp_emb m.measurableEmbedding]
  --> ⊢ Integrable ((fun x => pair ‖x i - x j‖ * f x) ∘ ⇑m) (volume.prod volume)
  refine ((sk.integrable_comp_of_integrable (b.mul_prod a)).swap.norm.mul_const C).mono'
    (Measurable.aestronglyMeasurable (Measurable.comp (by fun_prop) m.measurable)) (.of_forall fun p => ?_)
  --> p : Space × ({ j // ¬j = i } → Space)
  --> ⊢ ‖… p‖ ≤ ‖(((fun z => (Metric.closedBall 0 R).indicator (fun x => 1) z.1 * (Metric.closedBall 0 (R + R)).indicator (fun x => pair ‖x‖) z.2) ∘ fun p => (id p.1, p.2 - p.1 ⟨j, hij⟩)) ∘ Prod.swap) p‖ * C
  by_cases h0 : f (m p) = 0
  --> h0 : f (m p) = 0
  · simp only [Function.comp, h0, mul_zero, norm_zero]; /-> ⊢ 0 ≤ ‖(Metric.closedBall 0 R).indicator (fun x => 1) (id p.swap.1) * … (fun x => pair ‖x‖) (p.swap.2 - p.swap.1 ⟨j, hij⟩)‖ * C -/ positivity
  --> h0 : ¬f (m p) = 0
  have k (l) := (norm_le_pi_norm _ l).trans (hR _ (subset_tsupport _ h0))
  --> k : ∀ (l : ι), ‖m p l‖ ≤ R
  have k1 : ‖p.2‖ ≤ R := (pi_norm_le_iff_of_nonneg ((norm_nonneg _).trans (k i))).2 fun l => h2 p l l.2 ▸ k l
  have k2 := norm_sub_le_of_le (k i) (k j)
  --> k2 : ‖m p i - m p j‖ ≤ R + R
  rw [h1, h2 p j hij] at k2
  --> k2 : ‖p.1 - p.2 ⟨j, hij⟩‖ ≤ R + R
  simp [k1, k2, h1, h2 p j hij]
  --> ⊢ |pair ‖p.1 - p.2 ⟨j, hij⟩‖| * |f (m p)| ≤ |pair ‖p.1 - p.2 ⟨j, hij⟩‖| * C
  exact mul_le_mul_of_nonneg_left (hC _) (abs_nonneg _)

lemma ae_distinct : ∀ᵐ x : ι → Space, ∀ i j, i ≠ j → 0 < ‖x i - x j‖ := by
  simp only [ae_all_iff]
  --> ⊢ ∀ (i i_1 : ι), i ≠ i_1 → ∀ᵐ (a : ι → Space), 0 < ‖a i - a i_1‖
  intro i j h
  --> i j : ι;  h : i ≠ j  ⊢ ∀ᵐ (a : ι → Space), 0 < ‖a i - a j‖
  have := Measure.addHaar_submodule (volume : Measure (ι → Space))
    (LinearMap.ker (LinearMap.proj (R := ℝ) (φ := fun _ : ι => Space) i - LinearMap.proj j)) (fun e => by
      --> e : (LinearMap.proj i - LinearMap.proj j).ker = ⊤  ⊢ False
      have := (Submodule.eq_top_iff'.1 e) (Pi.single i (EuclideanSpace.single 0 1))
      --> this : Pi.single i (EuclideanSpace.single 0 1) ∈ (LinearMap.proj i - LinearMap.proj j).ker
      simp [h] at this)
  --> this : volume ↑(LinearMap.proj i - LinearMap.proj j).ker = 0
  filter_upwards [measure_eq_zero_iff_ae_notMem.1 this] with x hx
  --> x : ι → Space;  hx : x ∉ ↑(LinearMap.proj i - LinearMap.proj j).ker  ⊢ 0 < ‖x i - x j‖
  simpa using hx

def oneD (μ : ℝ) (F : (ι → Space) → ℝ) (i : ι) (x : ι → Space) : ℝ :=
  1 / 2 * ∑ k, fderiv ℝ F x (Pi.single i (EuclideanSpace.single k 1)) ^ 2 + (moire (x i) - μ) * F x ^ 2
def twoD (F : (ι → Space) → ℝ) (i j : ι) (x : ι → Space) : ℝ :=
  (if i = j then 0 else 1 / 2) * (pair ‖x i - x j‖ * F x ^ 2)
def E1 (μ : ℝ) (F : (ι → Space) → ℝ) : ℝ := ∑ i, ∫ x, oneD μ F i x
def EW (F : (ι → Space) → ℝ) : ℝ := ∑ i, ∑ j, ∫ x, twoD F i j x

variable {F : (ι → Space) → ℝ}
lemma Test.i0 (h : Test F) : Integrable fun x => F x ^ 2 := (h.c.pow 2).integrable_of_hasCompactSupport (hcs_sq h.s)
lemma Test.id (h : Test F) (v) : Integrable fun x => fderiv ℝ F x v ^ 2 :=
  ((h.dc v).pow 2).integrable_of_hasCompactSupport (hcs_sq (h.s.fderiv_apply ℝ v))
lemma Test.iv (h : Test F) (i) : Integrable fun x => moire (x i) * F x ^ 2 :=
  Continuous.integrable_of_hasCompactSupport (by have := h.c; fun_prop) (hcs_sq h.s).mul_left

structure HasI {X : Type} [MeasureSpace X] {K : Type} [RCLike K] (f : X → K) (a : K) : Prop where
  i : Integrable f
  e : ∫ x, f x = a
section
variable {X K : Type} [MeasureSpace X] [RCLike K] {f g : X → K} {a b : K}
lemma MeasureTheory.Integrable.hasI (h : Integrable f) : HasI f (∫ x, f x) := ⟨h, rfl⟩
lemma HasI.add (h : HasI f a) (k : HasI g b) : HasI (fun x => f x + g x) (a + b) := ⟨h.i.add k.i, by rw [integral_add h.i k.i, h.e, k.e]⟩
lemma HasI.sub (h : HasI f a) (k : HasI g b) : HasI (fun x => f x - g x) (a - b) := ⟨h.i.sub k.i, by rw [integral_sub h.i k.i, h.e, k.e]⟩
lemma HasI.mul (h : HasI f a) (c : K) : HasI (fun x => c * f x) (c * a) := ⟨h.i.const_mul c, by rw [integral_const_mul, h.e]⟩
lemma HasI.sum {α : Type} (s : Finset α) {f : α → X → K} {a : α → K} (h : ∀ i, HasI (f i) (a i)) :
    HasI (fun x => ∑ i ∈ s, f i x) (∑ i ∈ s, a i) :=
  ⟨integrable_finset_sum _ fun i _ => (h i).i, by rw [integral_finset_sum _ fun i _ => (h i).i]; /-> ⊢ ∑ i ∈ s, ∫ (a : X), f i a = ∑ i ∈ s, a i -/ simp only [(h _).e]⟩
lemma HasI.cg (h : HasI f a) (k : ∀ x, g x = f x) (l : b = a) : HasI g b := by rwa [funext k, l]
lemma HasI.uniq (h : HasI f a) (k : HasI g b) (l : ∀ x, f x = g x) : a = b := by rw [← h.e, ← k.e, funext l]
lemma HasI.le {f g : X → ℝ} {a b : ℝ} (h : HasI f a) (k : HasI g b) (l : ∀ᵐ x, f x ≤ g x) : a ≤ b := by
  rw [← h.e, ← k.e]; /-> ⊢ ∫ (x : X), f x ≤ ∫ (x : X), g x -/ exact integral_mono_ae h.i k.i l
lemma HasI.fub {Y Z : Type} [MeasureSpace Y] [MeasureSpace Z] [SFinite (volume : Measure Y)] [SFinite (volume : Measure Z)]
    (h : HasI f a) {m : (Y × Z) ≃ᵐ X} (hm : MeasurePreserving m (volume.prod volume) volume) :
    HasI (fun z => ∫ y, f (m (y, z))) a := by
  have := hm.integrable_comp_of_integrable h.i
  --> this : Integrable (f ∘ ⇑m) (volume.prod volume)
  exact ⟨this.integral_prod_right, (integral_prod_symm _ this).symm.trans ((hm.integral_comp' f).trans h.e)⟩
end

lemma Test.h1 (h : Test F) (μ i) : HasI (oneD μ F i) (1 / 2 * (∑ k, ∫ x, fderiv ℝ F x (Pi.single i (EuclideanSpace.single k 1)) ^ 2)
    + (∫ x, moire (x i) * F x ^ 2) - μ * ∫ x, F x ^ 2) :=
  HasI.cg ((((HasI.sum univ fun k => (h.id (Pi.single i (EuclideanSpace.single k 1))).hasI).mul (1/2)).add (h.iv i).hasI).sub (h.i0.hasI.mul μ))
    (fun x => by unfold oneD; ring) rfl
lemma Test.ip (h : Test F) (i j) : Integrable fun x => pair ‖x i - x j‖ * F x ^ 2 := int_pair (h.c.pow 2) (hcs_sq h.s) i j
lemma Test.i2 (h : Test F) (i j) : Integrable (twoD F i j) := (h.ip i j).const_mul _
lemma Test.hE1 (h : Test F) (μ) : HasI (fun x => ∑ i, oneD μ F i x) (E1 μ F) := .sum _ fun i => (h.h1 μ i).i.hasI
lemma Test.hEW (h : Test F) : HasI (fun x => ∑ i, ∑ j, twoD F i j x) (EW F) := .sum _ fun i => .sum _ fun j => (h.i2 i j).hasI
lemma IsState.t {n N up ψ} (h : IsState n N up ψ) : Test ψ := ⟨h.1, h.2.1⟩
lemma IsState.e1 {n N up ψ} (h : IsState n N up ψ) (μ) : E1 μ ψ = E1 0 ψ - μ * N := by
  simp [E1, (h.t.h1 _ _).e, h.2.2.2.2, mul_comm μ]
lemma IsState.hn {n N up ψ} (h : IsState n N up ψ) : HasI (fun x => ψ x ^ 2) 1 := ⟨h.t.i0, h.2.2.2.2⟩

lemma IsState.en {n N up ψ} (h : IsState n N up ψ) : energy potential ψ = E1 0 ψ + EW ψ := by
  have k := (HasI.sum univ fun i => HasI.sum univ fun k => (h.t.id (Pi.single i (EuclideanSpace.single k 1))).hasI).i.hasI
  --> k : HasI (fun x => ∑ i, ∑ i_1, (fderiv ℝ ψ x) (Pi.single i (EuclideanSpace.single i_1 1)) ^ 2) (∫ (x : Fin N → Space), ∑ i, ∑ i_1, (fderiv ℝ ψ x) (Pi.single i (EuclideanSpace.single i_1 1)) ^ 2)
  have := ((h.t.hE1 0).add h.t.hEW).sub (k.mul (1/2))
  --> this : HasI (fun x => ∑ i, oneD 0 ψ i x + ∑ i, ∑ j, twoD ψ i j x - 1 / 2 * ∑ i, ∑ i_1, (fderiv ℝ ψ x) (Pi.single i (EuclideanSpace.single i_1 1)) ^ 2) (E1 0 ψ + EW ψ - 1 / 2 * ∫ (x : Fin N → Space), ∑ i, ∑ i_1, (fderiv ℝ ψ x) (Pi.single i (EuclideanSpace.single i_1 1)) ^ 2)
  rw [energy, (this.cg (g := fun x => potential x * ψ x ^ 2) (fun x => ?_) rfl).e, kinetic]
  --> ⊢ (1 / 2 * ∫ (x : Fin N → Space), ∑ i, ∑ k, (fderiv ℝ ψ x) (Pi.single i (EuclideanSpace.single k 1)) ^ 2) + (E1 0 ψ + EW ψ - 1 / 2 * ∫ (x : Fin N → Space), ∑ i, ∑ i_1, (fderiv ℝ ψ x) (Pi.single i (EuclideanSpace.single i_1 1)) ^ 2) = E1 0 ψ + EW ψ
  · ring
  --> x : Fin N → Space
  --> ⊢ potential x * ψ x ^ 2 = ∑ i, oneD 0 ψ i x + ∑ i, ∑ j, twoD ψ i j x - 1 / 2 * ∑ i, ∑ i_1, (fderiv ℝ ψ x) (Pi.single i (EuclideanSpace.single i_1 1)) ^ 2
  have e (i j : Fin N) : twoD ψ i j x = 1/2 * (if j < i then pair ‖x i - x j‖ * ψ x ^ 2 else 0) + 1/2 * (if i < j then pair ‖x j - x i‖ * ψ x ^ 2 else 0) := by
    rw [twoD, norm_sub_rev]; /-> ⊢ (if i = j then 0 else 1 / 2) * (pair ‖x j - x i‖ * ψ x ^ 2) = (1 / 2 * if j < i then pair ‖x j - x i‖ * ψ x ^ 2 else 0) + … -/ split_ifs <;> first | omega | ring
  simp only [e, sum_add_distrib, oneD, ← mul_sum]
  --> ⊢ potential x * ψ x ^ 2 = 1 / 2 * ∑ i, ∑ k, (fderiv ℝ ψ x) (Pi.single i (EuclideanSpace.single k 1)) ^ 2 + ∑ x_1, (moire (x x_1) - 0) * ψ x ^ 2 + ((1 / 2 * ∑ i, ∑ i_1, if i_1 < i then pair ‖x i - x i_1‖ * ψ x ^ 2 else 0) + 1 / 2 * ∑ i, ∑ i_1, if i < i_1 then pair ‖x i_1 - x i‖ * ψ x ^ 2 else 0) - …
  rw [sum_comm (f := fun i j : Fin N => if i < j then _ else _)]
  --> ⊢ potential x * ψ x ^ 2 = … + (… + 1 / 2 * ∑ y, ∑ x_1, if x_1 < y then pair ‖x y - x x_1‖ * ψ x ^ 2 else 0) - …
  simp only [← sum_filter, filter_gt_eq_Iio, ← sum_mul, potential, sub_zero]; /-> ⊢ (∑ i, moire (x i) + ∑ i, ∑ j < i, pair ‖x i - x j‖) * ψ x ^ 2 = … + (∑ i, moire (x i)) * ψ x ^ 2 + (1 / 2 * ((∑ i, ∑ i_1 < i, pair ‖x i - x i_1‖) * ψ x ^ 2) + 1 / 2 * ((∑ i, ∑ i_1 < i, pair ‖x i - x i_1‖) * ψ x ^ 2)) - … -/ ring

lemma EW_nonneg (F : (ι → Space) → ℝ) : 0 ≤ EW F := by
  refine sum_nonneg fun i _ => sum_nonneg fun j _ => integral_nonneg_of_ae ?_
  --> i : ι;  x✝¹ : i ∈ univ;  j : ι;  x✝ : j ∈ univ  ⊢ 0 ≤ᵐ[volume] twoD F i j
  filter_upwards [ae_distinct] with x hx
  --> x : ι → Space;  hx : ∀ (i j : ι), i ≠ j → 0 < ‖x i - x j‖  ⊢ 0 x ≤ twoD F i j x
  unfold twoD; split_ifs with h
  --> h : i = j  ⊢ 0 x ≤ 0 * (pair ‖x i - x j‖ * F x ^ 2)
  · simp
  --> h : ¬i = j  ⊢ 0 x ≤ 1 / 2 * (pair ‖x i - x j‖ * F x ^ 2)
  · have := pair_nonneg (hx i j h); dsimp; /-> this : 0 ≤ pair ‖x i - x j‖  ⊢ 0 ≤ 1 / 2 * (pair ‖x i - x j‖ * F x ^ 2) -/ positivity

lemma IsState.e1_ge {n N up ψ} (h : IsState n N up ψ) : 0 ≤ E1 0 ψ + 0.24 * N := by
  have : 0 ≤ E1 (-0.24) ψ := sum_nonneg fun i _ => integral_nonneg fun x => by
    --> i : Fin N;  x✝ : i ∈ univ;  x : Fin N → Space  ⊢ 0 x ≤ oneD (-0.24) ψ i x
    have := sub_nonneg.2 (abs_le.1 (moire_abs (x i))).1
    --> this : 0 ≤ moire (x i) - -0.24
    unfold oneD; dsimp; /-> ⊢ 0 ≤ 1 / 2 * ∑ k, (fderiv ℝ ψ x) (Pi.single i (EuclideanSpace.single k 1)) ^ 2 + (moire (x i) - -0.24) * ψ x ^ 2 -/ positivity
  rw [h.e1] at this; /-> this : 0 ≤ E1 0 ψ - -0.24 * ↑N -/ linarith

def LB (n : ℕ) (μ Ω : ℝ) : Prop := ∀ N up ψ, IsState n N up ψ → Ω ≤ energy potential ψ - μ * N

lemma LB.hom {n μ Ω} (h : LB n μ Ω) {N : ℕ} (up : ℕ) {F : (Fin N → Space) → ℝ} (t : Test F)
    (hb : ∀ x, F x ≠ 0 → ∀ i, x i ∈ _root_.box n)
    (ha : ∀ i j : Fin N, i ≠ j → (i.val < up ↔ j.val < up) → ∀ x, F (x ∘ Equiv.swap i j) = -F x) :
    Ω * ∫ x, F x ^ 2 ≤ E1 μ F + EW F := by
  by_cases h0 : ∀ x, F x = 0
  --> h0 : ∀ (x : Fin N → Space), F x = 0
  · simp [funext h0, E1, EW, oneD, twoD]
  --> h0 : ¬∀ (x : Fin N → Space), F x = 0
  obtain ⟨x, hx⟩ := not_forall.1 h0
  --> x : Fin N → Space;  hx : ¬F x = 0
  have p : 0 < ∫ x, F x ^ 2 := (t.c.pow 2).integral_pos_of_hasCompactSupport_nonneg_nonzero (hcs_sq t.s) (fun x => sq_nonneg _) (pow_ne_zero 2 hx)
  obtain ⟨c, hc⟩ : ∃ c : ℝ, c ^ 2 = (∫ x, F x ^ 2)⁻¹ := ⟨_, Real.sq_sqrt (by positivity)⟩
  have s : IsState n N up fun x => c * F x := ⟨contDiff_const.mul t.d, t.s.mul_left, fun x hx => hb x (right_ne_zero_of_mul hx),
    fun i j a b x => by simp [ha i j a b], by simp [mul_pow, integral_const_mul, hc, p.ne']⟩
  have e1 (i x) : oneD μ (fun x => c * F x) i x = c ^ 2 * oneD μ F i x := by
    simp [oneD, fderiv_const_mul (t.df x)]; /-> ⊢ 2⁻¹ * ((c * (fderiv ℝ F x) (Pi.single i (EuclideanSpace.single 0 1))) ^ 2 + (c * (fderiv ℝ F x) (Pi.single i (EuclideanSpace.single 1 1))) ^ 2) + (moire (x i) - μ) * (c * F x) ^ 2 = c ^ 2 * (2⁻¹ * ((fderiv ℝ F x) (Pi.single i (EuclideanSpace.single 0 1)) ^ 2 + (fderiv ℝ F x) (Pi.single i (EuclideanSpace.single 1 1)) ^ 2) + (moire (x i) - μ) * F x ^ 2) -/ ring
  have e2 (i j x) : twoD (fun x => c * F x) i j x = c ^ 2 * twoD F i j x := by unfold twoD; /-> ⊢ (if i = j then 0 else 1 / 2) * (pair ‖x i - x j‖ * (fun x => c * F x) x ^ 2) = c ^ 2 * ((if i = j then 0 else 1 / 2) * (pair ‖x i - x j‖ * F x ^ 2)) -/ ring
  have := h _ _ _ s
  --> this : Ω ≤ (energy potential fun x => c * F x) - μ * ↑N
  rw [s.en, add_sub_right_comm, ← s.e1] at this
  --> this : Ω ≤ (E1 μ fun x => c * F x) + EW fun x => c * F x
  simp only [E1, EW, e1, e2, integral_const_mul, ← mul_sum, ← mul_add] at this
  --> this : Ω ≤ c ^ 2 * ((∑ i, ∫ (a : Fin N → Space), oneD μ F i a) + ∑ i, ∑ i_1, ∫ (a : Fin N → Space), twoD F i i_1 a)
  rwa [hc, le_inv_mul_iff₀' p] at this

lemma LB.sub0 {n μ Ω} (h : LB n μ Ω) {N : ℕ} (up : ℕ) {β : Type} [Fintype β] (e : Fin N ⊕ β ≃ ι) (t : Test F)
    (hb : ∀ x, F x ≠ 0 → ∀ i, x (e (.inl i)) ∈ _root_.box n)
    (ha : ∀ i j : Fin N, i ≠ j → (i.val < up ↔ j.val < up) → ∀ x, F (x ∘ Equiv.swap (e (.inl i)) (e (.inl j))) = -F x) :
    Ω * ∫ x, F x ^ 2 ≤ (∑ i, ∫ x, oneD μ F (e (.inl i)) x) + ∑ i, ∑ j, ∫ x, twoD F (e (.inl i)) (e (.inl j)) x := by
  classical
  obtain ⟨m, hm, k⟩ := split_ex e
  --> m : (Fin N → Space) × (β → Space) ≃ᵐ (ι → Space)
  --> hm : MeasurePreserving (⇑m) (volume.prod volume) volume
  --> k : ∀ (p : (Fin N → Space) × (β → Space)) (s : Fin N ⊕ β), m p (e s) = Sum.elim p.1 p.2 s
  refine ((t.i0.hasI.fub hm).mul Ω).le ((HasI.sum _ fun i => (t.h1 μ _).i.hasI.fub hm).add
    (.sum _ fun i => .sum _ fun j => (t.i2 _ _).hasI.fub hm)) (.of_forall fun z => ?_)
  --> z : β → Space
  --> ⊢ Ω * ∫ (y : Fin N → Space), F (m (y, z)) ^ 2 ≤ (∑ i, ∫ (y : Fin N → Space), oneD μ F (e (Sum.inl i)) (m (y, z))) + ∑ i, ∑ i_1, ∫ (y : Fin N → Space), twoD F (e (Sum.inl i)) (e (Sum.inl i_1)) (m (y, z))
  have ex {a b : ι → Space} (h : ∀ s, a (e s) = b (e s)) : a = b := funext (e.surjective.forall.2 h)
  let L : (Fin N → Space) →ₗ[ℝ] (ι → Space) := ⟨⟨fun y => m (y, 0), fun a b => ex (by simp [k])⟩, fun a b => ex (by simp [k])⟩
  obtain ⟨t', d⟩ := t.aff L (fun a b h => by simpa [L] using h) (m (0, z)) (fun y => m (y, z)) fun y => ex (by simp [L, k])
  --> t' : Test fun x => F (m (x, z))
  --> d : ∀ (x v : Fin N → Space), (fderiv ℝ (fun x => F (m (x, z))) x) v = (fderiv ℝ F (m (x, z))) (L v)
  have l (i v) : L (Pi.single i v) = Pi.single (e (.inl i)) v := ex (by simp [L, k, Pi.single_apply])
  have := h.hom up t' (fun x hx i => by simpa [k] using hb _ hx i) fun i j a b x => by
    --> i j : Fin N;  a : i ≠ j;  b : ↑i < up ↔ ↑j < up;  x : Fin N → Space
    --> ⊢ F (m (x ∘ ⇑(Equiv.swap i j), z)) = -F (m (x, z))
    rw [← ha i j a b]; congr 1; apply ex
    --> ⊢ ∀ (s : Fin N ⊕ β), m (x ∘ ⇑(Equiv.swap i j), z) (e s) = (m (x, z) ∘ ⇑(Equiv.swap (e (Sum.inl i)) (e (Sum.inl j)))) (e s)
    rintro (s | s)
    --> s : Fin N  ⊢ m (x ∘ ⇑(Equiv.swap i j), z) (e (Sum.inl s)) = … (e (Sum.inl s))
    · simp [k, Equiv.swap_apply_def]; /-> ⊢ x (if s = i then j else if s = j then i else s) = m (x, z) (if s = i then e (Sum.inl j) else if s = j then e (Sum.inl i) else e (Sum.inl s)) -/ split_ifs <;> simp [k]
    --> s : β  ⊢ m (x ∘ ⇑(Equiv.swap i j), z) (e (Sum.inr s)) = … (e (Sum.inr s))
    · simp [k, Equiv.swap_apply_def]
  --> this : Ω * ∫ (x : Fin N → Space), F (m (x, z)) ^ 2 ≤ (E1 μ fun x => F (m (x, z))) + EW fun x => F (m (x, z))
  simpa only [E1, EW, oneD, twoD, d, l, k, Sum.elim_inl, e.injective.eq_iff, Sum.inl.injEq] using this

lemma LB.sub {n μ Ω} (h : LB n μ Ω) (r u : ι → Bool) (t : Test F)
    (hb : ∀ x, F x ≠ 0 → ∀ i, r i → x i ∈ _root_.box n)
    (ha : ∀ i j, i ≠ j → r i → r j → u i = u j → ∀ x, F (x ∘ Equiv.swap i j) = -F x) :
    Ω * ∫ x, F x ^ 2 ≤ (∑ i, (if r i then 1 else 0) * ∫ x, oneD μ F i x) +
      ∑ i, ∑ j, (if r i then 1 else 0) * (if r j then 1 else 0) * ∫ x, twoD F i j x := by
  obtain ⟨N, up, e, he⟩ : ∃ (N up : ℕ) (e : Fin N ≃ {i // r i}), ∀ i : Fin N, i.val < up ↔ u (e i) := by
    refine ⟨_, Fintype.card {i : {i // r i} // u i}, finSumFinEquiv.symm.trans (((Fintype.equivFin _).symm.sumCongr (Fintype.equivFin _).symm).trans
      (Equiv.sumCompl fun i : {i // r i} => u i)), Fin.addCases (fun i => ?_) fun i => ?_⟩
    --> i : Fin (Fintype.card { a // u ↑a = true })
    --> ⊢ ↑(Fin.castAdd (Fintype.card { a // ¬u ↑a = true }) i) < Fintype.card { i // u ↑i = true } ↔ u ↑((finSumFinEquiv.symm.trans (((Fintype.equivFin { a // u ↑a = true }).symm.sumCongr (Fintype.equivFin { a // ¬u ↑a = true }).symm).trans (Equiv.sumCompl fun i => u ↑i = true))) (Fin.castAdd (Fintype.card { a // ¬u ↑a = true }) i)) = true
    · simpa using ((Fintype.equivFin _).symm i).2
    --> i : Fin (Fintype.card { a // ¬u ↑a = true })
    --> ⊢ ↑(Fin.natAdd (Fintype.card { a // u ↑a = true }) i) < Fintype.card { i // u ↑i = true } ↔ u ↑((finSumFinEquiv.symm.trans (((Fintype.equivFin { a // u ↑a = true }).symm.sumCongr (Fintype.equivFin { a // ¬u ↑a = true }).symm).trans (Equiv.sumCompl fun i => u ↑i = true))) (Fin.natAdd (Fintype.card { a // u ↑a = true }) i)) = true
    · simpa using ((Fintype.equivFin _).symm i).2
  let e' := (e.sumCongr (.refl _)).trans (Equiv.sumCompl fun i => r i)
  have a (i) : r (e' (.inl i)) := (e i).2
  have b (i) : ¬ r (e' (.inr i)) := i.2
  refine (h.sub0 up e' t (fun x hx i => hb x hx _ (a i)) fun i j c d => ha _ _ (by simpa using c) (a i) (a j) ?_).trans_eq ?_
  --> i j : Fin N;  c : i ≠ j;  d : ↑i < up ↔ ↑j < up  ⊢ u (e' (Sum.inl i)) = u (e' (Sum.inl j))
  · rw [he, he] at d; /-> d : u ↑(e i) = true ↔ u ↑(e j) = true -/ exact Bool.eq_iff_iff.2 d
  --> ⊢ (∑ i, ∫ (x : ι → Space), oneD μ F (e' (Sum.inl i)) x) + ∑ i, ∑ j, ∫ (x : ι → Space), twoD F (e' (Sum.inl i)) (e' (Sum.inl j)) x = …
  · simp [← e'.sum_comp, a, b]

lemma LB.remove {n μ Ω N up ψ} (h : LB n μ Ω) (s : IsState n N up ψ) {p : ℝ} (p0 : 0 ≤ p) (p1 : p ≤ 1) :
    Ω ≤ p * E1 μ ψ + p ^ 2 * EW ψ := by
  let w (r : Fin N → Bool) : ℝ := ∏ i, if r i then p else 1 - p
  have k (S : Finset (Fin N)) : ∑ r, w r * ∏ i ∈ S, (if r i then 1 else 0) = p ^ #S := by
    simp only [w, ← Fintype.prod_ite_mem S, ← prod_mul_distrib, ← prod_const]
    --> ⊢ (∑ x, ∏ x_1, (if x x_1 = true then p else 1 - p) * if x_1 ∈ S then if x x_1 = true then 1 else 0 else 1) = ∏ i, if i ∈ S then p else 1
    rw [← Fintype.prod_sum fun i (b : Bool) => (if b then p else 1 - p) * if i ∈ S then (if b then 1 else 0) else 1]
    --> ⊢ (∏ i, ∑ j, (if j = true then p else 1 - p) * if i ∈ S then if j = true then 1 else 0 else 1) = ∏ i, if i ∈ S then p else 1
    refine prod_congr rfl fun i _ => ?_
    --> i : Fin N;  x✝ : i ∈ univ  ⊢ (∑ j, …) = if i ∈ S then p else 1
    by_cases h : i ∈ S <;> simp [h]
  have := sum_le_sum (s := univ) fun r _ => mul_le_mul_of_nonneg_left (h.sub r (fun i => i.val < up) s.t
    (fun x hx i _ => s.2.2.1 x hx i) fun i j a _ _ b => s.2.2.2.1 i j a (by simpa using b))
    (show 0 ≤ w r from prod_nonneg fun i _ => by split_ifs <;> linarith)
  --> this : ∑ i, w i * (Ω * ∫ (x : Fin N → Space), ψ x ^ 2) ≤ ∑ i, w i * ((∑ i_1, (if i i_1 = true then 1 else 0) * ∫ (x : Fin N → Space), oneD μ ψ i_1 x) + ∑ i_1, ∑ j, ((if i i_1 = true then 1 else 0) * if i j = true then 1 else 0) * ∫ (x : Fin N → Space), twoD ψ i_1 j x)
  have k0 := k ∅; have k1 := fun i => k {i}
  --> k0 : (∑ r, w r * ∏ i ∈ ∅, if r i = true then 1 else 0) = p ^ #∅
  --> k1 : ∀ (i : Fin N), (∑ r, w r * ∏ i ∈ {i}, if r i = true then 1 else 0) = p ^ #{i}
  simp only [prod_empty, prod_singleton, card_empty, card_singleton, pow_zero, pow_one, mul_one] at k0 k1
  --> k0 : ∑ r, w r = 1;  k1 : ∀ (i : Fin N), (∑ x, w x * if x i = true then 1 else 0) = p
  rw [← sum_mul, k0, s.hn.e, one_mul, mul_one] at this
  --> this : Ω ≤ ∑ i, w i * ((∑ i_1, (if i i_1 = true then 1 else 0) * ∫ (x : Fin N → Space), oneD μ ψ i_1 x) + ∑ i_1, ∑ j, ((if i i_1 = true then 1 else 0) * if i j = true then 1 else 0) * ∫ (x : Fin N → Space), twoD ψ i_1 j x)
  refine this.trans_eq ?_
  --> ⊢ ∑ i, w i * ((∑ i_1, (if i i_1 = true then 1 else 0) * ∫ (x : Fin N → Space), oneD μ ψ i_1 x) + ∑ i_1, ∑ j, ((if i i_1 = true then 1 else 0) * if i j = true then 1 else 0) * ∫ (x : Fin N → Space), twoD ψ i_1 j x) = p * E1 μ ψ + p ^ 2 * EW ψ
  simp only [mul_add, sum_add_distrib, mul_sum, E1, EW]
  --> ⊢ ∑ x, ∑ i, w x * ((if x i = true then 1 else 0) * ∫ (x : Fin N → Space), oneD μ ψ i x) + ∑ x, ∑ x_1, ∑ i, w x * (((if x x_1 = true then 1 else 0) * if x i = true then 1 else 0) * ∫ (x : Fin N → Space), twoD ψ x_1 i x) = (∑ i, p * ∫ (x : Fin N → Space), oneD μ ψ i x) + ∑ x, ∑ i, p ^ 2 * ∫ (x_1 : Fin N → Space), twoD ψ x i x_1
  congr 1 <;> rw [sum_comm] <;> refine sum_congr rfl fun i _ => ?_
  --> i : Fin N;  x✝ : i ∈ univ
  --> ⊢ ∑ x, w x * ((if x i = true then 1 else 0) * ∫ (x : Fin N → Space), oneD μ ψ i x) = p * ∫ (x : Fin N → Space), oneD μ ψ i x
  · simp only [← mul_assoc, ← sum_mul, k1]
  --> i : Fin N;  x✝ : i ∈ univ
  --> ⊢ ∑ x, ∑ i_1, w x * (((if x i = true then 1 else 0) * if x i_1 = true then 1 else 0) * ∫ (x : Fin N → Space), twoD ψ i i_1 x) = ∑ i_1, p ^ 2 * ∫ (x : Fin N → Space), twoD ψ i i_1 x
  rw [sum_comm]; refine sum_congr rfl fun j _ => ?_
  --> j : Fin N;  x✝ : j ∈ univ
  --> ⊢ ∑ x, w x * (((if x i = true then 1 else 0) * if x j = true then 1 else 0) * ∫ (x : Fin N → Space), twoD ψ i j x) = p ^ 2 * ∫ (x : Fin N → Space), twoD ψ i j x
  by_cases e : i = j
  --> e : i = j
  · simp [twoD, e]
  --> e : ¬i = j
  have := k {i, j}
  --> this : (∑ r, w r * ∏ i ∈ {i, j}, if r i = true then 1 else 0) = p ^ #{i, j}
  simp only [prod_pair e, card_pair e, ← mul_assoc] at this
  --> this : (∑ x, (w x * if x i = true then 1 else 0) * if x j = true then 1 else 0) = p ^ 2
  simp only [← mul_assoc, ← sum_mul, this]

open Filter Topology
def Lower (l m C : ℝ) : Prop := ∀ η > 0, ∀ᶠ n : ℕ in atTop, ∀ N up ψ, IsState n N up ψ →
  (m - η) * N - (C + η) * n ^ 2 ≤ E1 0 ψ + l * EW ψ
def Upper (e ν : ℝ) : Prop := ∀ μ, ∀ η > 0, ∀ᶠ n : ℕ in atTop, ∀ Ω, LB n μ Ω → Ω ≤ (e - μ * ν + η) * n ^ 2

lemma Lower.scale {l m C} (h : Lower l m C) {s : ℝ} (s0 : 0 ≤ s) (s1 : s ≤ 1) : Lower (s * l) (s * m - (1 - s) * 0.24) (s * C) := by
  intro η hη
  --> η : ℝ;  hη : η > 0
  --> ⊢ ∀ᶠ (n : ℕ) in atTop, ∀ (N up : ℕ) (ψ : (Fin N → Space) → ℝ), IsState n N up ψ → (s * m - (1 - s) * 0.24 - η) * ↑N - (s * C + η) * ↑n ^ 2 ≤ E1 0 ψ + s * l * EW ψ
  filter_upwards [h η hη] with n hn N up ψ hs
  --> n : ℕ
  --> hn : ∀ (N up : ℕ) (ψ : (Fin N → Space) → ℝ), IsState n N up ψ → (m - η) * ↑N - (C + η) * ↑n ^ 2 ≤ E1 0 ψ + l * EW ψ
  --> N up : ℕ;  ψ : (Fin N → Space) → ℝ;  hs : IsState n N up ψ
  have t := sub_nonneg.2 s1
  --> t : 0 ≤ 1 - s
  have : 0 ≤ (1 - s) * η * (N + n ^ 2) := by positivity
  linear_combination s * hn N up ψ hs + mul_nonneg t hs.e1_ge + this

lemma LB.ex {n μ Ω N up ψ} (h : LB n μ Ω) (s : IsState n N up ψ) {ε : ℝ} (hε : 0 < ε) :
    ∃ N up ψ, IsState n N up ψ ∧ LB n μ (energy potential ψ - μ * N - ε) := by
  let S := {e | ∃ N up ψ, IsState n N up ψ ∧ e = energy potential ψ - μ * N}
  obtain ⟨_, ⟨N, up, ψ, s, rfl⟩, k⟩ := Real.lt_sInf_add_pos (s := S) ⟨_, N, up, ψ, s, rfl⟩ hε
  --> ψ✝ : (Fin N✝ → Space) → ℝ;  s✝ : IsState n N✝ up✝ ψ✝;  k : energy potential ψ - μ * ↑N < sInf S + ε
  refine ⟨N, up, ψ, s, fun M u φ t => ?_⟩
  --> M u : ℕ;  φ : (Fin M → Space) → ℝ;  t : IsState n M u φ
  --> ⊢ energy potential ψ - μ * ↑N - ε ≤ energy potential φ - μ * ↑M
  have := csInf_le (s := S) ⟨Ω, by rintro _ ⟨_, _, _, s, rfl⟩; exact h _ _ _ s⟩ ⟨M, u, φ, t, rfl⟩
  --> this : sInf S ≤ energy potential φ - μ * ↑M
  linarith

lemma gap_le {l m C e ν U} (lo : Lower l m C) (hi : Upper e ν) (hU : 0 < U) (l1 : 1 ≤ l) (l2 : l < 2) (hl : (2 - l) * ν = 1)
    (c : Claim U) : m - C ≤ (2 - l) * (e + U) - U := by
  obtain ⟨μ, f, nf⟩ := c
  --> μ : ℝ;  f : ∀ ν < 1, Fills μ ν;  nf : ∀ (ν : ℝ), 1 < ν → ¬Fills (μ + U) ν
  have key (η : ℝ) (h0 : 0 < η) (h1 : η < 2 - l) :
      (1 - η) * (m - μ - η - |m - μ - η| * (3 * η) - C - η) ≤ (2 - l - η) * (e - (μ + U) * ν + η + U * (1 + η) + 2 * η ^ 2) + (l - 1) * η := by
    obtain ⟨ε0, e0, f⟩ := f (1 - η) (by linarith)
    --> ε0 : ℝ;  e0 : 0 < ε0
    --> f : ∀ᶠ (n : ℕ) in atTop, ∀ (N up : ℕ) (ψ : (Fin N → Space) → ℝ), IsState n N up ψ → (∀ (M up' : ℕ) (φ : (Fin M → Space) → ℝ), IsState n M up' φ → energy potential ψ - μ * ↑N ≤ energy potential φ - μ * ↑M + ε0 * ↑n ^ 2) → (1 - η) * ↑n ^ 2 ≤ ↑N
    obtain ⟨ε, p, e1, e2, e3⟩ : ∃ ε > 0, ε ≤ ε0 ∧ ε ≤ η ^ 2 ∧ ε ≤ U * η := ⟨min ε0 (min (η ^ 2) (U * η)), by positivity, by simp, by simp, by simp⟩
    by_contra hc
    --> hc : ¬(1 - η) * (m - μ - η - |m - μ - η| * (3 * η) - C - η) ≤ (2 - l - η) * (e - (μ + U) * ν + η + U * (1 + η) + 2 * η ^ 2) + (l - 1) * η
    --> ⊢ False
    refine nf (1 + η) (by linarith) ⟨ε, p, ?_⟩
    --> ⊢ ∀ᶠ (n : ℕ) in atTop, ∀ (N up : ℕ) (ψ : (Fin N → Space) → ℝ), IsState n N up ψ → (∀ (M up' : ℕ) (φ : (Fin M → Space) → ℝ), IsState n M up' φ → energy potential ψ - (μ + U) * ↑N ≤ energy potential φ - (μ + U) * ↑M + ε * ↑n ^ 2) → (1 + η) * ↑n ^ 2 ≤ ↑N
    filter_upwards [f, lo η h0, hi (μ + U) η h0, eventually_gt_atTop 0] with n f lo hi n0 N' up' ψ' s' m'
    --> n : ℕ
    --> f : ∀ (N up : ℕ) (ψ : (Fin N → Space) → ℝ), IsState n N up ψ → (∀ (M up' : ℕ) (φ : (Fin M → Space) → ℝ), IsState n M up' φ → energy potential ψ - μ * ↑N ≤ energy potential φ - μ * ↑M + ε0 * ↑n ^ 2) → (1 - η) * ↑n ^ 2 ≤ ↑N
    --> lo : ∀ (N up : ℕ) (ψ : (Fin N → Space) → ℝ), IsState n N up ψ → (m - η) * ↑N - (C + η) * ↑n ^ 2 ≤ E1 0 ψ + l * EW ψ
    --> hi : ∀ (Ω : ℝ), LB n (μ + U) Ω → Ω ≤ (e - (μ + U) * ν + η) * ↑n ^ 2;  n0 : 0 < n;  N' up' : ℕ
    --> ψ' : (Fin N' → Space) → ℝ;  s' : IsState n N' up' ψ'
    --> m' : ∀ (M up' : ℕ) (φ : (Fin M → Space) → ℝ), IsState n M up' φ → energy potential ψ' - (μ + U) * ↑N' ≤ energy potential φ - (μ + U) * ↑M + ε * ↑n ^ 2
    --> ⊢ (1 + η) * ↑n ^ 2 ≤ ↑N'
    by_contra! hN
    --> hN : ↑N' < (1 + η) * ↑n ^ 2  ⊢ False
    have n2 : (0:ℝ) < n ^ 2 := by positivity
    obtain ⟨N, up, ψ, s, b⟩ := LB.ex (μ := μ) (Ω := energy potential ψ' - (μ + U) * N' - ε * n ^ 2)
      (fun M u φ t => by have := m' M u φ t; have : 0 ≤ U * M := (by positivity); linarith) s' (mul_pos p n2)
    --> N up : ℕ;  ψ : (Fin N → Space) → ℝ;  s : IsState n N up ψ
    --> b : LB n μ (energy potential ψ - μ * ↑N - ε * ↑n ^ 2)
    have a1 := hi (energy potential ψ' - (μ + U) * N' - ε * n ^ 2) fun M u φ t => by linarith [m' M u φ t]
    --> a1 : energy potential ψ' - (μ + U) * ↑N' - ε * ↑n ^ 2 ≤ (e - (μ + U) * ν + η) * ↑n ^ 2
    have a2 := f N up ψ s fun M u φ t => by linear_combination b M u φ t + (n:ℝ) ^ 2 * e1
    --> a2 : (1 - η) * ↑n ^ 2 ≤ ↑N
    have a3 : (N:ℝ) ≤ (1 + 3 * η) * n ^ 2 := le_of_mul_le_mul_left (by
      --> ⊢ U * ↑N ≤ U * ((1 + 3 * η) * ↑n ^ 2)
      linear_combination b _ _ _ s' + m' _ _ _ s + U * hN.le + 2 * (n:ℝ) ^ 2 * e3) hU
    have a4 := b.remove s (p := 1 - η) (by linarith) (by linarith)
    --> a4 : energy potential ψ - μ * ↑N - ε * ↑n ^ 2 ≤ (1 - η) * E1 μ ψ + (1 - η) ^ 2 * EW ψ
    have a5 := b _ _ _ s'
    --> a5 : energy potential ψ - μ * ↑N - ε * ↑n ^ 2 ≤ energy potential ψ' - μ * ↑N'
    rw [s.en] at a4 a5; rw [s.e1 μ] at a4
    --> a4 : E1 0 ψ + EW ψ - μ * ↑N - ε * ↑n ^ 2 ≤ (1 - η) * (E1 0 ψ - μ * ↑N) + (1 - η) ^ 2 * EW ψ
    --> a5 : E1 0 ψ + EW ψ - μ * ↑N - ε * ↑n ^ 2 ≤ energy potential ψ' - μ * ↑N'
    have a6 : E1 0 ψ - μ * N + (2 - η) * EW ψ ≤ η * n ^ 2 := le_of_mul_le_mul_left (by linear_combination a4 + (n:ℝ) ^ 2 * e2) h0
    have a7 : |(m - μ - η) * (N - n ^ 2)| ≤ |m - μ - η| * (3 * η * n ^ 2) := by
      rw [abs_mul]; gcongr; rw [abs_le]; /-> ⊢ -(3 * η * ↑n ^ 2) ≤ ↑N - ↑n ^ 2 ∧ ↑N - ↑n ^ 2 ≤ 3 * η * ↑n ^ 2 -/ constructor <;> linarith [mul_pos h0 n2]
    have x1 : 0 ≤ 1 - η := by linarith
    have x2 : 0 ≤ 2 - l - η := by linarith
    have x3 : 0 ≤ l - 1 := by linarith
    refine hc (le_of_mul_le_mul_left ?_ n2)
    --> ⊢ ↑n ^ 2 * ((1 - η) * (m - μ - η - |m - μ - η| * (3 * η) - C - η)) ≤ ↑n ^ 2 * ((2 - l - η) * (e - (μ + U) * ν + η + U * (1 + η) + 2 * η ^ 2) + (l - 1) * η)
    linear_combination (1 - η) * (lo _ _ _ s + (abs_le.1 a7).1) + (l - 1) * a6 + (2 - l - η) * (a5 + a1 + U * hN.le + 2 * (n:ℝ) ^ 2 * e2)
  have := le_on_closure (s := Set.Ioo 0 (2 - l)) (fun η h => key η h.1 h.2) (by fun_prop) (by fun_prop) (x := 0)
    (by rw [closure_Ioo (by linarith)]; /-> ⊢ 0 ∈ Set.Icc 0 (2 - l) -/ exact ⟨le_rfl, by linarith⟩)
  --> this : (1 - 0) * (m - μ - 0 - |m - μ - 0| * (3 * 0) - C - 0) ≤ (2 - l - 0) * (e - (μ + U) * ν + 0 + U * (1 + 0) + 2 * 0 ^ 2) + (l - 1) * 0
  linear_combination this - (μ + U) * hl

lemma vac (n) : IsState n 0 0 fun _ => 1 :=
  ⟨contDiff_const, .of_compactSpace _, by simp, by simp, by simp [volume_pi, Measure.real]⟩

lemma claim_neg {e ν δ : ℝ} (hi : Upper e ν) (hν : 1 < ν) (hδ : 0 < δ) : Claim (-δ) := by
  by_contra hc
  --> hc : ¬Claim (-δ)  ⊢ False
  have := sub_pos.2 hν
  --> this : 0 < ν - 1
  obtain ⟨μ, μ0, hμ⟩ : ∃ μ > 0, μ * (ν - 1) = |e| + 3 := ⟨(|e| + 3) / (ν - 1), by positivity, by field_simp⟩
  have k (j : ℕ) : ∀ x < 1, Fills (μ - j * δ) x := by
    induction j with
    | zero =>
      --> ⊢ ∀ x < 1, Fills (μ - ↑0 * δ) x
      refine fun x hx => ⟨1, one_pos, ?_⟩
      --> x : ℝ;  hx : x < 1
      --> ⊢ ∀ᶠ (n : ℕ) in atTop, ∀ (N up : ℕ) (ψ : (Fin N → Space) → ℝ), IsState n N up ψ → (∀ (M up' : ℕ) (φ : (Fin M → Space) → ℝ), IsState n M up' φ → energy potential ψ - (μ - ↑0 * δ) * ↑N ≤ energy potential φ - (μ - ↑0 * δ) * ↑M + 1 * ↑n ^ 2) → x * ↑n ^ 2 ≤ ↑N
      filter_upwards [hi μ 1 one_pos] with n hn N up ψ s m
      --> n : ℕ;  hn : ∀ (Ω : ℝ), LB n μ Ω → Ω ≤ (e - μ * ν + 1) * ↑n ^ 2;  N up : ℕ;  ψ : (Fin N → Space) → ℝ
      --> s : IsState n N up ψ
      --> m : ∀ (M up' : ℕ) (φ : (Fin M → Space) → ℝ), IsState n M up' φ → energy potential ψ - (μ - ↑0 * δ) * ↑N ≤ energy potential φ - (μ - ↑0 * δ) * ↑M + 1 * ↑n ^ 2
      have := hn (energy potential ψ - μ * N - n ^ 2) fun M u φ t => by have := m M u φ t; push_cast at this; /-> M u : ℕ;  φ : (Fin M → Space) → ℝ;  t : IsState n M u φ;  this : energy potential ψ - (μ - 0 * δ) * ↑N ≤ energy potential φ - (μ - 0 * δ) * ↑M + 1 * ↑n ^ 2  ⊢ energy potential ψ - μ * ↑N - ↑n ^ 2 ≤ energy potential φ - μ * ↑M -/ linarith
      --> this : energy potential ψ - μ * ↑N - ↑n ^ 2 ≤ (e - μ * ν + 1) * ↑n ^ 2
      rw [s.en] at this
      --> this : E1 0 ψ + EW ψ - μ * ↑N - ↑n ^ 2 ≤ (e - μ * ν + 1) * ↑n ^ 2
      refine le_of_mul_le_mul_left ?_ (show 0 < μ + 0.24 by positivity)
      --> ⊢ (μ + 0.24) * (x * ↑n ^ 2) ≤ (μ + 0.24) * ↑N
      linear_combination this + s.e1_ge + EW_nonneg ψ + (μ + 0.24) * (n:ℝ) ^ 2 * hx.le + (n:ℝ) ^ 2 * (le_abs_self e - hμ) + 0.76 * sq_nonneg (n:ℝ)
    | succ j ih =>
      --> ih : ∀ x < 1, Fills (μ - ↑j * δ) x  ⊢ ∀ x < 1, Fills (μ - ↑(j + 1) * δ) x
      intro x hx
      --> x : ℝ;  hx : x < 1
      by_contra h
      --> h : ¬Fills (μ - ↑(j + 1) * δ) x  ⊢ False
      refine hc ⟨_, ih, fun y hy ⟨ε, p, f⟩ => h ⟨ε, p, ?_⟩⟩
      --> y : ℝ;  hy : 1 < y;  x✝ : Fills (μ - ↑j * δ + -δ) y;  ε : ℝ;  p : 0 < ε
      --> f : ∀ᶠ (n : ℕ) in atTop, ∀ (N up : ℕ) (ψ : (Fin N → Space) → ℝ), IsState n N up ψ → (∀ (M up' : ℕ) (φ : (Fin M → Space) → ℝ), IsState n M up' φ → energy potential ψ - (μ - ↑j * δ + -δ) * ↑N ≤ energy potential φ - (μ - ↑j * δ + -δ) * ↑M + ε * ↑n ^ 2) → y * ↑n ^ 2 ≤ ↑N
      --> ⊢ ∀ᶠ (n : ℕ) in atTop, ∀ (N up : ℕ) (ψ : (Fin N → Space) → ℝ), IsState n N up ψ → (∀ (M up' : ℕ) (φ : (Fin M → Space) → ℝ), IsState n M up' φ → energy potential ψ - (μ - ↑(j + 1) * δ) * ↑N ≤ energy potential φ - (μ - ↑(j + 1) * δ) * ↑M + ε * ↑n ^ 2) → x * ↑n ^ 2 ≤ ↑N
      rw [show μ - (j + 1 : ℕ) * δ = μ - j * δ + -δ by push_cast; /-> ⊢ μ - (↑j + 1) * δ = μ - ↑j * δ + -δ -/ ring]
      --> ⊢ ∀ᶠ (n : ℕ) in atTop, ∀ (N up : ℕ) (ψ : (Fin N → Space) → ℝ), IsState n N up ψ → (∀ (M up' : ℕ) (φ : (Fin M → Space) → ℝ), IsState n M up' φ → energy potential ψ - (μ - ↑j * δ + -δ) * ↑N ≤ energy potential φ - (μ - ↑j * δ + -δ) * ↑M + ε * ↑n ^ 2) → x * ↑n ^ 2 ≤ ↑N
      filter_upwards [f] with n hn N up ψ s m
      --> n : ℕ
      --> hn : ∀ (N up : ℕ) (ψ : (Fin N → Space) → ℝ), IsState n N up ψ → (∀ (M up' : ℕ) (φ : (Fin M → Space) → ℝ), IsState n M up' φ → energy potential ψ - (μ - ↑j * δ + -δ) * ↑N ≤ energy potential φ - (μ - ↑j * δ + -δ) * ↑M + ε * ↑n ^ 2) → y * ↑n ^ 2 ≤ ↑N
      --> N up : ℕ;  ψ : (Fin N → Space) → ℝ;  s : IsState n N up ψ
      --> m : ∀ (M up' : ℕ) (φ : (Fin M → Space) → ℝ), IsState n M up' φ → energy potential ψ - (μ - ↑j * δ + -δ) * ↑N ≤ energy potential φ - (μ - ↑j * δ + -δ) * ↑M + ε * ↑n ^ 2
      exact le_trans (by gcongr; linarith) (hn N up ψ s m)
  obtain ⟨j, hj⟩ := exists_nat_ge ((μ + 1) / δ)
  --> j : ℕ;  hj : (μ + 1) / δ ≤ ↑j
  rw [div_le_iff₀ hδ] at hj
  --> hj : μ + 1 ≤ ↑j * δ
  obtain ⟨ε, p, f⟩ := k j (1/2) (by norm_num)
  --> ε : ℝ;  p : 0 < ε
  --> f : ∀ᶠ (n : ℕ) in atTop, ∀ (N up : ℕ) (ψ : (Fin N → Space) → ℝ), IsState n N up ψ → (∀ (M up' : ℕ) (φ : (Fin M → Space) → ℝ), IsState n M up' φ → energy potential ψ - (μ - ↑j * δ) * ↑N ≤ energy potential φ - (μ - ↑j * δ) * ↑M + ε * ↑n ^ 2) → 1 / 2 * ↑n ^ 2 ≤ ↑N
  obtain ⟨n, hn, n0⟩ := (f.and (eventually_gt_atTop 0)).exists
  --> n : ℕ
  --> hn : ∀ (N up : ℕ) (ψ : (Fin N → Space) → ℝ), IsState n N up ψ → (∀ (M up' : ℕ) (φ : (Fin M → Space) → ℝ), IsState n M up' φ → energy potential ψ - (μ - ↑j * δ) * ↑N ≤ energy potential φ - (μ - ↑j * δ) * ↑M + ε * ↑n ^ 2) → 1 / 2 * ↑n ^ 2 ≤ ↑N
  --> n0 : 0 < n
  have n2 : (0:ℝ) < n ^ 2 := by positivity
  have := hn _ _ _ (vac n) fun M u φ t => by
    --> M u : ℕ;  φ : (Fin M → Space) → ℝ;  t : IsState n M u φ
    --> ⊢ (energy potential fun x => 1) - (μ - ↑j * δ) * ↑0 ≤ energy potential φ - (μ - ↑j * δ) * ↑M + ε * ↑n ^ 2
    rw [(vac n).en, t.en, E1, EW]
    --> ⊢ ((∑ i, ∫ (x : Fin 0 → Space), oneD 0 (fun x => 1) i x) + ∑ i, ∑ j, ∫ (x : Fin 0 → Space), twoD (fun x => 1) i j x) - (μ - ↑j * δ) * ↑0 ≤ E1 0 φ + EW φ - (μ - ↑j * δ) * ↑M + ε * ↑n ^ 2
    simp only [univ_eq_empty, sum_empty, Nat.cast_zero]
    --> ⊢ 0 + 0 - (μ - ↑j * δ) * 0 ≤ E1 0 φ + EW φ - (μ - ↑j * δ) * ↑M + ε * ↑n ^ 2
    nlinarith [t.e1_ge, EW_nonneg φ, mul_pos p n2, M.cast_nonneg (α := ℝ)]
  --> this : 1 / 2 * ↑n ^ 2 ≤ ↑0
  push_cast at this; /-> this : 1 / 2 * ↑n ^ 2 ≤ 0 -/ linarith
end
end

/-! ## Bernstein certificates -/
section
noncomputable section
open MeasureTheory Finset Numerics

abbrev Mo := (ℕ → ℝ) × (ℕ → ℝ)
def E2 (n : ℕ) (P : Mo) (c : ℕ → ℕ → ℝ) : ℝ := ∑ j ∈ range n, P.2 j * ∑ i ∈ range n, P.1 i * c i j
def mom (p : ℝ × ℝ) : Mo := (fun i => p.1 ^ i, fun i => p.2 ^ i)
def dm1 (p : ℝ × ℝ) : Mo := (fun i => i * p.1 ^ (i - 1), fun i => p.2 ^ i)
def dm2 (p : ℝ × ℝ) : Mo := (fun i => p.1 ^ i, fun i => i * p.2 ^ (i - 1))
def E4 (n : ℕ) (P Q : Mo) (c : ℕ → ℕ → ℕ → ℕ → ℝ) : ℝ := E2 n Q fun i j => E2 n P (c i j)
section
variable (n : ℕ) (P Q : Mo) (c d : ℕ → ℕ → ℝ) (x : ℝ) (p : ℝ × ℝ)
@[simp] lemma mom1 (i) : (mom p).1 i = p.1 ^ i := rfl
@[simp] lemma mom2 (i) : (mom p).2 i = p.2 ^ i := rfl
lemma E2_eq : E2 n P c = ∑ a ∈ range n ×ˢ range n, P.2 a.1 * P.1 a.2 * c a.2 a.1 := by simp [E2, sum_product, mul_sum, mul_assoc]
@[simp] lemma E2_add : E2 n P (fun i j => c i j + d i j) = E2 n P c + E2 n P d := by simp [E2, mul_add, sum_add_distrib]
@[simp] lemma E2_sub : E2 n P (fun i j => c i j - d i j) = E2 n P c - E2 n P d := by simp [E2, mul_sub]
@[simp] lemma E2_neg : E2 n P (fun i j => -c i j) = -E2 n P c := by simp [E2]
@[simp] lemma E2_zero : E2 n P (fun _ _ => 0) = 0 := by simp [E2]
@[simp] lemma E2_mul : E2 n P (fun i j => x * c i j) = x * E2 n P c := by simp [E2, mul_sum, mul_left_comm]
@[simp] lemma E2_mul' : E2 n P (fun i j => c i j * x) = E2 n P c * x := by simp [mul_comm _ x]
@[simp] lemma E2_sum {α} (s : Finset α) (c : α → ℕ → ℕ → ℝ) : E2 n P (fun i j => ∑ a ∈ s, c a i j) = ∑ a ∈ s, E2 n P (c a) := by
  simp only [E2_eq, mul_sum]; /-> ⊢ ∑ x ∈ range n ×ˢ range n, ∑ i ∈ s, P.2 x.1 * P.1 x.2 * c i x.2 x.1 = ∑ x ∈ s, ∑ a ∈ range n ×ˢ range n, P.2 a.1 * P.1 a.2 * c x a.2 a.1 -/ exact sum_comm
@[simp] lemma E2_ite (h : Prop) [Decidable h] : E2 n P (fun i j => if h then c i j else d i j) = if h then E2 n P c else E2 n P d := by
  split_ifs <;> rfl
@[simp] lemma E2_pad : E2 7 P (fun i j => if i < 4 ∧ j < 4 then c i j else 0) = E2 4 P c := by simp [E2, sum_range_succ]
@[simp] lemma E2_del {a b : ℕ} (ha : a < n) (hb : b < n) : E2 n P (fun i j => if i = a ∧ j = b then x else 0) = P.1 a * P.2 b * x := by
  simp [E2, ite_and, ha, hb]; /-> ⊢ P.2 b * (P.1 a * x) = P.1 a * P.2 b * x -/ ring
lemma E2_comm (c : ℕ → ℕ → ℕ → ℕ → ℝ) : E2 n P (fun i j => E2 n Q fun a b => c a b i j) = E4 n P Q c := by
  simp [E4, E2_eq n Q]
lemma E2_swap : E2 n P (fun i j => c j i) = E2 n P.swap c := by
  simp only [E2, mul_sum]; rw [sum_comm]; /-> ⊢ ∑ y ∈ range n, ∑ x ∈ range n, P.2 x * (P.1 y * c x y) = ∑ x ∈ range n, ∑ i ∈ range n, (Prod.swap P).2 x * ((Prod.swap P).1 i * c i x) -/ simp [mul_left_comm]
@[simp] lemma E2_at0 : E2 7 (mom 0) c = c 0 0 := by simp [E2, sum_range_succ]
lemma E2_congr {n P} {c d : ℕ → ℕ → ℝ} (h : ∀ i < n, ∀ j < n, c i j = d i j) : E2 n P c = E2 n P d := by
  simp only [E2_eq]; /-> ⊢ ∑ a ∈ range n ×ˢ range n, P.2 a.1 * P.1 a.2 * c a.2 a.1 = ∑ a ∈ range n ×ˢ range n, P.2 a.1 * P.1 a.2 * d a.2 a.1 -/ exact sum_congr rfl fun a ha => by simp at ha; /-> a : ℕ × ℕ;  ha : a.1 < n ∧ a.2 < n  ⊢ P.2 a.1 * P.1 a.2 * c a.2 a.1 = P.2 a.1 * P.1 a.2 * d a.2 a.1 -/ rw [h _ ha.2 _ ha.1]
lemma rcongr {n} {K : Type} [AddCommMonoid K] {f g : ℕ → K} (h : ∀ i < n, f i = g i) : ∑ i ∈ range n, f i = ∑ i ∈ range n, g i :=
  sum_congr rfl fun i hi => h i (mem_range.1 hi)
lemma E2_dg (c : ℕ → ℕ → ℕ → ℕ → ℝ) : E2 7 (mom p) (fun i j => ∑ j2 ∈ range 4, ∑ i2 ∈ range 4, ∑ j1 ∈ range 4, ∑ i1 ∈ range 4,
    if i = i1 + i2 ∧ j = j1 + j2 then c i2 j2 i1 j1 else 0) = E4 4 (mom p) (mom p) c := by
  simp only [E2_sum]
  --> ⊢ (∑ x ∈ range 4, ∑ x_1 ∈ range 4, ∑ x_2 ∈ range 4, ∑ a ∈ range 4, E2 7 (mom p) fun i j => if i = a + x_1 ∧ j = x_2 + x then c x_1 x a x_2 else 0) = E4 4 (mom p) (mom p) c
  conv_rhs => simp only [E4, E2, mul_sum]
  --> ⊢ … = ∑ x ∈ range 4, ∑ x_1 ∈ range 4, ∑ x_2 ∈ range 4, ∑ i ∈ range 4, (mom p).2 x * ((mom p).1 x_1 * ((mom p).2 x_2 * ((mom p).1 i * c x_1 x i x_2)))
  refine rcongr fun a _ => rcongr fun b _ => rcongr fun c _ => rcongr fun d _ => ?_
  --> a : ℕ;  x✝³ : a < 4;  b : ℕ;  x✝² : b < 4;  c : ℕ;  x✝¹ : c < 4;  d : ℕ;  x✝ : d < 4
  --> ⊢ (E2 7 (mom p) fun i j => if i = d + b ∧ j = c + a then c✝ b a d c else 0) = (mom p).2 a * ((mom p).1 b * ((mom p).2 c * ((mom p).1 d * c✝ b a d c)))
  rw [E2_del _ _ _ (by omega) (by omega)]; simp; /-> ⊢ p.1 ^ (d + b) * p.2 ^ (c + a) * c✝ b a d c = p.2 ^ a * (p.1 ^ b * (p.2 ^ c * (p.1 ^ d * c✝ b a d c))) -/ ring
lemma E2_d1 : E2 7 (mom p) (fun i j => if i < 6 then (i + 1) * c (i + 1) j else 0) = E2 7 (dm1 p) c := by
  refine rcongr fun j _ => congrArg _ ?_
  --> j : ℕ;  x✝ : j < 7
  --> ⊢ ∑ i ∈ range 7, (mom p).1 i * (fun i j => …) i j = ∑ i ∈ range 7, (dm1 p).1 i * c i j
  simp [sum_range_succ, dm1]; /-> ⊢ c 1 j + p.1 * ((1 + 1) * c 2 j) + p.1 ^ 2 * ((2 + 1) * c 3 j) + p.1 ^ 3 * ((3 + 1) * c 4 j) + p.1 ^ 4 * ((4 + 1) * c 5 j) + p.1 ^ 5 * ((5 + 1) * c 6 j) = c 1 j + 2 * p.1 * c 2 j + 3 * p.1 ^ 2 * c 3 j + 4 * p.1 ^ 3 * c 4 j + 5 * p.1 ^ 4 * c 5 j + 6 * p.1 ^ 5 * c 6 j -/ ring
lemma E2_d2 : E2 7 (mom p) (fun i j => if j < 6 then (j + 1) * c i (j + 1) else 0) = E2 7 (dm2 p) c := by
  rw [E2_swap, E2_swap 7 (dm2 p) (fun i j => c j i)]; /-> ⊢ (E2 7 (Prod.swap (mom p)) fun j i => …) = E2 7 (Prod.swap (dm2 p)) fun i j => c j i -/ exact E2_d1 (fun i j => c j i) p.swap
lemma E2_s1 (h : ∀ j < 7, c 6 j = 0) : E2 7 (mom p) (fun i j => if 0 < i then c (i - 1) j else 0) = p.1 * E2 7 (mom p) c := by
  rw [← E2_mul]; refine rcongr fun j hj => congrArg _ ?_
  --> j : ℕ;  hj : j < 7
  --> ⊢ ∑ i ∈ range 7, (mom p).1 i * (fun i j => if 0 < i then c (i - 1) j else 0) i j = ∑ i ∈ range 7, (mom p).1 i * (fun i j => p.1 * c i j) i j
  simp [sum_range_succ, h j hj]; /-> ⊢ p.1 * c 0 j + p.1 ^ 2 * c 1 j + p.1 ^ 3 * c 2 j + p.1 ^ 4 * c 3 j + p.1 ^ 5 * c 4 j + p.1 ^ 6 * c 5 j = p.1 * c 0 j + p.1 * (p.1 * c 1 j) + p.1 ^ 2 * (p.1 * c 2 j) + p.1 ^ 3 * (p.1 * c 3 j) + p.1 ^ 4 * (p.1 * c 4 j) + p.1 ^ 5 * (p.1 * c 5 j) -/ ring
lemma E2_s2 (h : ∀ j < 7, c j 6 = 0) : E2 7 (mom p) (fun i j => if 0 < j then c i (j - 1) else 0) = p.2 * E2 7 (mom p) c := by
  rw [E2_swap, E2_swap 7 (mom p) (fun i j => c j i)]; /-> ⊢ (E2 7 (Prod.swap (mom p)) fun j i => if 0 < j then c i (j - 1) else 0) = p.2 * E2 7 (Prod.swap (mom p)) fun i j => c j i -/ exact E2_s1 (fun i j => c j i) p.swap h
end

@[simp] lemma ct0 (m p) : ct m p 0 = 1 := by simp [ct]
lemma bern (a b u : ℝ) (i) (hi : i < 7) : (a * (1 - u) + b * u) ^ i = ∑ p ∈ range 7, (Nat.choose 6 p * u ^ p * (1 - u) ^ (6 - p)) *
    ((∑ r ∈ range (i + 1), (p.choose r : ℝ) * (6 - p).choose (i - r) * b ^ r * a ^ (i - r)) / Nat.choose 6 i) := by
  interval_cases i <;> simp [sum_range_succ, Nat.choose] <;> ring

lemma ctl1 {m : ℕ} (hm : 0 < m) {s : ℝ} (s0 : 0 ≤ s) (s1 : s ≤ 1) : ∃ a < m, ∀ c : ℕ → ℝ,
    (∀ p, p / 7 = a → 0 ≤ ∑ i ∈ range 7, ct m p i * c i) → 0 ≤ ∑ i ∈ range 7, s ^ i * c i := by
  have m0 : (0:ℝ) < m := by positivity
  obtain ⟨a, ha, u0, u1⟩ : ∃ a < m, 0 ≤ s * m - a ∧ 0 ≤ 1 - (s * m - a) := by
    rcases s1.eq_or_lt with rfl | h
    --> s0 : 0 ≤ 1;  s1 : 1 ≤ 1  ⊢ ∃ a < m, 0 ≤ 1 * ↑m - ↑a ∧ 0 ≤ 1 - (1 * ↑m - ↑a)
    · exact ⟨m - 1, by omega, by simp [Nat.cast_pred hm]⟩
    --> h : s < 1
    · exact ⟨⌊s * m⌋₊, (Nat.floor_lt (by positivity)).2 (by nlinarith), sub_nonneg.2 (Nat.floor_le (by positivity)), by linarith [Nat.lt_floor_add_one (s * m)]⟩
  refine ⟨a, ha, fun c h => ?_⟩
  --> c : ℕ → ℝ;  h : ∀ (p : ℕ), p / 7 = a → 0 ≤ ∑ i ∈ range 7, ct m p i * c i
  have e : s = a / m * (1 - (s * m - a)) + (a + 1) / m * (s * m - a) := by field_simp; /-> ⊢ s * ↑m = ↑a * (1 - (s * ↑m - ↑a)) + (s * ↑m - ↑a) * (↑a + 1) -/ ring
  generalize s * m - a = u at *
  --> u : ℝ;  u0 : 0 ≤ u;  u1 : 0 ≤ 1 - u;  e : s = ↑a / ↑m * (1 - u) + (↑a + 1) / ↑m * u
  refine (sum_nonneg (s := range 7) fun p hp => mul_nonneg (show 0 ≤ Nat.choose 6 p * u ^ p * (1 - u) ^ (6 - p) by positivity)
    (h (7 * a + p) (by simp at hp; omega))).trans_eq ?_
  --> ⊢ ∑ i ∈ range 7, ↑(Nat.choose 6 i) * u ^ i * (1 - u) ^ (6 - i) * ∑ i_1 ∈ range 7, ct m (7 * a + i) i_1 * c i_1 = ∑ i ∈ range 7, s ^ i * c i
  simp only [mul_sum]; rw [sum_comm]; refine rcongr fun i hi => ?_
  --> i : ℕ;  hi : i < 7
  --> ⊢ ∑ x ∈ range 7, ↑(Nat.choose 6 x) * u ^ x * (1 - u) ^ (6 - x) * (ct m (7 * a + x) i * c i) = s ^ i * c i
  rw [e, bern _ _ _ i hi, sum_mul]; refine rcongr fun p hp => ?_
  --> p : ℕ;  hp : p < 7
  --> ⊢ ↑(Nat.choose 6 p) * u ^ p * (1 - u) ^ (6 - p) * (ct m (7 * a + p) i * c i) = ↑(Nat.choose 6 p) * u ^ p * (1 - u) ^ (6 - p) * ((∑ r ∈ range (i + 1), ↑(p.choose r) * ↑((6 - p).choose (i - r)) * ((↑a + 1) / ↑m) ^ r * (↑a / ↑m) ^ (i - r)) / ↑(Nat.choose 6 i)) * c i
  rw [ct, show (7 * a + p) % 7 = p by omega, show (7 * a + p) / 7 = a by omega, ← mul_assoc]

def Sq (p : ℝ × ℝ) : Prop := (0 ≤ p.1 ∧ p.1 ≤ 1) ∧ 0 ≤ p.2 ∧ p.2 ≤ 1

@[fun_prop] def Aff (f : Mo → ℝ) : Prop := ∃ c, ∀ P : Mo, P.1 0 = 1 → P.2 0 = 1 → f P = E2 7 P c
section
variable {f g : Mo → ℝ}
lemma Aff.const (x : ℝ) : Aff fun _ => x := ⟨fun i j => if i = 0 ∧ j = 0 then x else 0, fun P a b => by simp [a, b]⟩
lemma Aff.e2 (c) : Aff fun P => E2 7 P c := ⟨c, fun _ _ _ => rfl⟩
lemma Aff.e4 (c P) : Aff fun Q => E4 7 P Q c := .e2 _
lemma Aff.e4' (c Q) : Aff fun P => E4 7 P Q c := ⟨_, fun _ _ _ => (E2_comm ..).symm⟩
lemma Aff.add : Aff f → Aff g → Aff fun P => f P + g P := fun ⟨c, h⟩ ⟨d, k⟩ => ⟨fun i j => c i j + d i j, fun P a b => by simp [h P a b, k P a b]⟩
lemma Aff.sub : Aff f → Aff g → Aff fun P => f P - g P := fun ⟨c, h⟩ ⟨d, k⟩ => ⟨fun i j => c i j - d i j, fun P a b => by simp [h P a b, k P a b]⟩
lemma Aff.mul (x : ℝ) : Aff f → Aff fun P => x * f P := fun ⟨c, h⟩ => ⟨fun i j => x * c i j, fun P a b => by simp [h P a b]⟩
lemma Aff.mul' (x : ℝ) (h : Aff f) : Aff fun P => f P * x := by simpa [mul_comm] using h.mul x
lemma Aff.m12 : Aff fun P => P.1 1 * P.2 1 := ⟨fun i j => if i = 1 ∧ j = 1 then 1 else 0, fun P a b => by simp⟩
lemma Aff.m1 {n} (h : n < 7) : Aff fun P => P.1 n := ⟨fun i j => if i = n ∧ j = 0 then 1 else 0, fun P a b => by simp [h, b]⟩
lemma Aff.m2 {n} (h : n < 7) : Aff fun P => P.2 n := ⟨fun i j => if i = 0 ∧ j = n then 1 else 0, fun P a b => by simp [h, a]⟩
end
macro "affine" : tactic => `(tactic| ((repeat' with_reducible first
  | apply Aff.const | apply Aff.e2 | apply Aff.e4 | apply Aff.e4' | apply Aff.add | apply Aff.sub | apply Aff.mul | apply Aff.mul'
  | apply Aff.m12 | apply Aff.m1 | apply Aff.m2) <;> norm_num))

lemma ctl2 {m : ℕ} (hm : 0 < m) {x} (h : Sq x) : ∃ a < m, ∃ b < m, ∀ f, Aff f →
    (∀ p < 7 * m, ∀ q < 7 * m, p / 7 = a → q / 7 = b → 0 ≤ f (ct m p, ct m q)) → 0 ≤ f (mom x) := by
  obtain ⟨a, ha, A⟩ := ctl1 hm h.1.1 h.1.2
  --> a : ℕ;  ha : a < m
  --> A : ∀ (c : ℕ → ℝ), (∀ (p : ℕ), p / 7 = a → 0 ≤ ∑ i ∈ range 7, ct m p i * c i) → 0 ≤ ∑ i ∈ range 7, x.1 ^ i * c i
  obtain ⟨b, hb, B⟩ := ctl1 hm h.2.1 h.2.2
  --> b : ℕ;  hb : b < m
  --> B : ∀ (c : ℕ → ℝ), (∀ (p : ℕ), p / 7 = b → 0 ≤ ∑ i ∈ range 7, ct m p i * c i) → 0 ≤ ∑ i ∈ range 7, x.2 ^ i * c i
  refine ⟨a, ha, b, hb, fun f ⟨c, e⟩ H => ?_⟩
  --> f : Mo → ℝ;  x✝ : Aff f;  H : ∀ p < 7 * m, ∀ q < 7 * m, p / 7 = a → q / 7 = b → 0 ≤ f (ct m p, ct m q)
  --> c : ℕ → ℕ → ℝ;  e : ∀ (P : Mo), P.1 0 = 1 → P.2 0 = 1 → f P = E2 7 P c
  rw [e _ (by simp) (by simp)]
  --> ⊢ 0 ≤ E2 7 (mom x) c
  refine B _ fun q hq => ?_
  --> q : ℕ;  hq : q / 7 = b  ⊢ 0 ≤ ∑ i ∈ range 7, ct m q i * ∑ i_1 ∈ range 7, (mom x).1 i_1 * c i_1 i
  refine (A _ fun p hp => ?_).trans_eq (E2_swap 7 (ct m q, fun i => x.1 ^ i) c)
  --> p : ℕ;  hp : p / 7 = a
  --> ⊢ 0 ≤ ∑ i ∈ range 7, ct m p i * ∑ i_1 ∈ range 7, (ct m q, fun i => x.1 ^ i).1 i_1 * (fun i j => c j i) i_1 i
  have := H p (by omega) q (by omega) hp hq
  --> this : 0 ≤ f (ct m p, ct m q)
  rw [e _ (by simp) (by simp)] at this
  --> this : 0 ≤ E2 7 (ct m p, ct m q) c
  exact this.trans_eq (E2_swap 7 (ct m q, ct m p) c).symm
lemma ctl {m : ℕ} (hm : 0 < m) {x} (h : Sq x) (f) (a : Aff f) (H : ∀ p < 7 * m, ∀ q < 7 * m, 0 ≤ f (ct m p, ct m q)) : 0 ≤ f (mom x) := by
  obtain ⟨_, _, _, _, k⟩ := ctl2 hm h
  --> left✝¹ : w✝¹ < m;  left✝ : w✝ < m
  --> k : ∀ (f : Mo → ℝ), Aff f → (∀ p < 7 * m, ∀ q < 7 * m, p / 7 = w✝¹ → q / 7 = w✝ → 0 ≤ f (ct m p, ct m q)) → 0 ≤ f (mom x)
  exact k f a fun p a q b _ _ => H p a q b

def QF (c : ℕ → ℝ) (u x y : ℝ) : ℝ := c 0 * u ^ 2 + c 1 * (u * x) + c 2 * (u * y) + c 3 * x ^ 2 + c 4 * (x * y) + c 5 * y ^ 2
lemma qbad_ok {a b c d e} (h : qbad a b c d e = 0) (u x y : ℝ) :
    0 ≤ qmin a b c d e * u ^ 2 + a * (u * x) + b * (u * y) + c * x ^ 2 + d * (x * y) + e * y ^ 2 := by
  unfold qbad at h; split_ifs at h with k
  --> k : 0 < c ∧ d * d < 4 * c * e ∨ a = 0 ∧ b = 0 ∧ c = 0 ∧ d = 0 ∧ e = 0;  h : 0 = 0
  rcases k with ⟨p, q⟩ | k
  --> p : 0 < c;  q : d * d < 4 * c * e
  · rw [qmin, if_neg p.ne']
    --> ⊢ 0 ≤ (e * a * a - d * a * b + c * b * b) / (4 * c * e - d * d) * u ^ 2 + a * (u * x) + b * (u * y) + c * x ^ 2 + d * (x * y) + e * y ^ 2
    obtain ⟨D, D0, rfl⟩ : ∃ D > 0, e = (D + d * d) / (4 * c) := ⟨_, sub_pos.2 q, by field_simp; /-> ⊢ e * 4 * c = e * 4 * c - d ^ 2 + d ^ 2 -/ ring⟩
    --> ⊢ 0 ≤ ((D + d * d) / (4 * c) * a * a - d * a * b + c * b * b) / (4 * c * ((D + d * d) / (4 * c)) - d * d) * u ^ 2 + a * (u * x) + b * (u * y) + c * x ^ 2 + d * (x * y) + (D + d * d) / (4 * c) * y ^ 2
    rw [show 4 * c * ((D + d * d) / (4 * c)) - d * d = D by field_simp; /-> ⊢ D + d ^ 2 - d ^ 2 = D -/ ring]
    --> ⊢ 0 ≤ … / D * u ^ 2 + a * (u * x) + b * (u * y) + c * x ^ 2 + d * (x * y) + (D + d * d) / (4 * c) * y ^ 2
    refine (show 0 ≤ ((2 * c * x + d * y + a * u) ^ 2 + (D * y + (2 * c * b - a * d) * u) ^ 2 / D) / (4 * c) by positivity).trans_eq ?_
    --> ⊢ ((2 * c * x + d * y + a * u) ^ 2 + (D * y + (2 * c * b - a * d) * u) ^ 2 / D) / (4 * c) = …
    field_simp; /-> ⊢ (2 * c * x + d * y + a * u) ^ 2 * D + (y * D + u * (2 * c * b - d * a)) ^ 2 = u * (u * (a * (a * (D + d ^ 2) - c * d * b * 4) + c ^ 2 * b ^ 2 * 4) + c * x * a * D * 4 + c * y * D * b * 4) + c ^ 2 * x ^ 2 * D * 4 + c * x * d * y * D * 4 + y ^ 2 * D * (D + d ^ 2) -/ ring
  --> k : a = 0 ∧ b = 0 ∧ c = 0 ∧ d = 0 ∧ e = 0
  · simp [k, qmin]
lemma bad3_ok {z a b c d e} (h : bad3 z a b c d e = 0) (u x y : ℝ) :
    0 ≤ z * u ^ 2 + a * (u * x) + b * (u * y) + c * x ^ 2 + d * (x * y) + e * y ^ 2 := by
  simp [bad3] at h
  --> h : qbad a b c d e = 0 ∧ qmin a b c d e ≤ z
  linear_combination qbad_ok h.1 u x y + u ^ 2 * h.2
lemma bad5_ok {z a b c d e a' b' c' d' e'} (h : bad5 z a b c d e a' b' c' d' e' = 0) (u x y x' y' : ℝ) :
    0 ≤ z * u ^ 2 + a * (u * x) + b * (u * y) + c * x ^ 2 + d * (x * y) + e * y ^ 2
     + a' * (u * x') + b' * (u * y') + c' * x' ^ 2 + d' * (x' * y') + e' * y' ^ 2 := by
  simp [bad5] at h
  --> h : qbad a' b' c' d' e' = 0 ∧ bad3 (z - qmin a' b' c' d' e') a b c d e = 0
  linear_combination qbad_ok h.1 u x' y' + bad3_ok h.2 u x y

lemma herm0 {f g h : ℝ → ℝ} (d1 : ∀ x, HasDerivAt f (g x) x) (d2 : ∀ x, HasDerivAt g (h x) x) (cv : ConvexOn ℝ Set.univ h)
    {x y : ℝ} (xy : x < y) (fx : f x = 0) (fy : f y = 0) (gx : g x = 0) (gy : g y = 0) (z) : 0 ≤ f z := by
  have mv {f g : ℝ → ℝ} (d : ∀ x, HasDerivAt f (g x) x) {a b} (ab : a < b) : ∃ c, a < c ∧ c < b ∧ g c * (b - a) = f b - f a := by
    obtain ⟨c, h, e⟩ := exists_hasDerivAt_eq_slope f g ab (fun x _ => (d x).continuousAt.continuousWithinAt) fun x _ => d x
    --> d2 : ∀ (x : ℝ), HasDerivAt g✝ (h✝ x) x;  cv : ConvexOn ℝ Set.univ h✝;  c : ℝ;  h : c ∈ Set.Ioo a b
    --> e : g c = (f b - f a) / (b - a)
    exact ⟨c, h.1, h.2, (eq_div_iff (sub_pos.2 ab).ne').1 e⟩
  have cx {a b c} (ab : a < b) (bc : b < c) := cv.secant_mono_aux1 trivial trivial ab bc
  --> cx : ∀ {a b c : ℝ}, a < b → b < c → (c - a) * h b ≤ (c - b) * h a + (b - a) * h c
  by_contra! fz
  --> fz : f z < 0  ⊢ False
  obtain ⟨w, w1, w2, gw⟩ := mv d1 xy
  --> w : ℝ;  w1 : x < w;  w2 : w < y;  gw : g w * (y - x) = f y - f x
  replace gw : g w = 0 := by simpa [fx, fy, (sub_pos.2 xy).ne'] using gw
  obtain ⟨u, u1, u2, hu⟩ := mv d2 w1
  --> u : ℝ;  u1 : x < u;  u2 : u < w;  hu : h u * (w - x) = g w - g x
  obtain ⟨v, v1, v2, hv⟩ := mv d2 w2
  --> v : ℝ;  v1 : w < v;  v2 : v < y;  hv : h v * (y - w) = g y - g w
  replace hu : h u = 0 := by simpa [gx, gw, (sub_pos.2 w1).ne'] using hu
  replace hv : h v = 0 := by simpa [gy, gw, (sub_pos.2 w2).ne'] using hv
  have dn {f g : ℝ → ℝ} (d : ∀ x, HasDerivAt f (g x) x) {a b} (ab : a < b) (l : f b < f a) : ∃ c, a < c ∧ c < b ∧ g c < 0 := by
    obtain ⟨c, p, q, e⟩ := mv d ab; /-> c : ℝ;  p : a < c;  q : c < b;  e : g c * (b - a) = f b - f a -/ exact ⟨c, p, q, by nlinarith only [e, l, ab]⟩
  have up {f g : ℝ → ℝ} (d : ∀ x, HasDerivAt f (g x) x) {a b} (ab : a < b) (l : f a < f b) : ∃ c, a < c ∧ c < b ∧ 0 < g c := by
    obtain ⟨c, p, q, e⟩ := mv d ab; exact ⟨c, p, q, by nlinarith only [e, l, ab]⟩
  rcases lt_trichotomy z x with zx | rfl | zx
  --> zx : z < x
  · obtain ⟨a, _, a2, a3⟩ := up d1 zx (by linarith)
    --> a : ℝ;  left✝ : z < a;  a2 : a < x;  a3 : 0 < g a
    obtain ⟨b, _, b2, b3⟩ := dn d2 a2 (by linarith)
    --> b : ℝ;  left✝ : a < b;  b2 : b < x;  b3 : h b < 0
    have := cx (show b < u by linarith) (u2.trans v1)
    --> this : (v - b) * h u ≤ (v - u) * h b + (u - b) * h v
    rw [hu, hv] at this; /-> this : (v - b) * 0 ≤ (v - u) * h b + (u - b) * 0 -/ nlinarith only [this, b3, u2, v1]
  --> xy : z < y;  fx : f z = 0;  gx : g z = 0;  w1 : z < w;  u1 : z < u
  · linarith
  --> zx : x < z
  rcases lt_trichotomy z y with zy | rfl | zy
  --> zy : z < y
  · obtain ⟨a, a1, a2, a3⟩ := dn d1 zx (by linarith)
    --> a : ℝ;  a1 : x < a;  a2 : a < z;  a3 : g a < 0
    obtain ⟨b, b1, b2, b3⟩ := up d1 zy (by linarith)
    --> b : ℝ;  b1 : z < b;  b2 : b < y;  b3 : 0 < g b
    obtain ⟨p, _, p2, p3⟩ := dn d2 a1 (by linarith)
    --> p : ℝ;  left✝ : x < p;  p2 : p < a;  p3 : h p < 0
    obtain ⟨q, q1, q2, q3⟩ := up d2 (a2.trans b1) (by linarith)
    --> q : ℝ;  q1 : a < q;  q2 : q < b;  q3 : 0 < h q
    obtain ⟨r, r1, _, r3⟩ := dn d2 b2 (by linarith)
    --> r : ℝ;  r1 : b < r;  left✝ : r < y;  r3 : h r < 0
    nlinarith only [cx (p2.trans q1) (q2.trans r1), p2.trans q1, q2.trans r1, p3, q3, r3]
  --> xy : x < z;  fy : f z = 0;  gy : g z = 0;  w2 : w < z;  v2 : v < z
  · linarith
  --> zy : y < z
  · obtain ⟨a, a2, _, a3⟩ := dn d1 zy (by linarith)
    --> a : ℝ;  a2 : y < a;  left✝ : a < z;  a3 : g a < 0
    obtain ⟨b, b2, _, b3⟩ := dn d2 a2 (by linarith)
    --> b : ℝ;  b2 : y < b;  left✝ : b < a;  b3 : h b < 0
    have := cx (u2.trans v1) (v2.trans b2)
    --> this : (b - u) * h v ≤ (b - v) * h u + (v - u) * h b
    rw [hu, hv] at this; /-> this : (b - u) * 0 ≤ (b - v) * 0 + (v - u) * h b -/ nlinarith only [this, b3, u2, v1]

lemma herm1 {f : ℕ → ℝ → ℝ} (d : ∀ r x, HasDerivAt (f r) (f (r + 1) x) x) (p : ∀ x, 0 ≤ f 4 x) {x y} (xy : x < y) (c : ℕ → ℝ)
    (hc : c = hermite x y (f 0 x) (f 1 x) (f 0 y) (f 1 y)) (z : ℝ) : c 0 + c 1 * z + c 2 * z ^ 2 + c 3 * z ^ 3 ≤ f 0 z := by
  have k (r a b c e x) : HasDerivAt (fun z => f r z - (a + b * z + c * z ^ 2 + e * z ^ 3)) (f (r + 1) x - (b + 2 * c * x + 3 * e * x ^ 2 + 0 * x ^ 3)) x :=
    ((d r x).sub (((((hasDerivAt_id x).const_mul b).const_add a).add ((hasDerivAt_pow 2 x).const_mul c)).add ((hasDerivAt_pow 3 x).const_mul e))).congr_deriv (by simp; /-> xy : x✝ < y;  hc : c✝ = hermite x✝ y (f 0 x✝) (f 1 x✝) (f 0 y) (f 1 y);  r : ℕ;  a b c e : ℝ  ⊢ b + c * (2 * x) + e * (3 * x ^ 2) = b + 2 * c * x + 3 * e * x ^ 2 -/ ring)
  have := (sub_pos.2 xy).ne'
  --> this : y - x ≠ 0
  refine sub_nonneg.1 (herm0 (k 0 (c 0) (c 1) (c 2) (c 3)) (k _ _ _ _ _) ?_ xy ?_ ?_ ?_ ?_ z)
  --> ⊢ ConvexOn ℝ Set.univ fun x => f (0 + 1 + 1) x - (2 * c 2 + 2 * (3 * c 3) * x + 3 * 0 * x ^ 2 + 0 * x ^ 3)
  · exact convexOn_of_hasDerivWithinAt2_nonneg convex_univ (fun x _ => (k _ _ _ _ _ x).continuousAt.continuousWithinAt)
      (fun x _ => (k _ _ _ _ _ x).hasDerivWithinAt) (fun x _ => (k _ _ _ _ _ x).hasDerivWithinAt) fun x _ => by simpa using p x
  --> ⊢ f 0 x - (c 0 + c 1 * x + c 2 * x ^ 2 + c 3 * x ^ 3) = 0
  all_goals simp [hc, hermite, herm]; field_simp; ring

lemma tk_pos (x) : 0 < tk x := by unfold tk; /-> ⊢ 0 < 1e-6 * Real.exp (2e-5 * ↑x) -/ positivity
lemma tk_le (x) : tk x ≤ tk (x + 1) := by unfold tk; gcongr; /-> ⊢ x ≤ x + 1 -/ omega
lemma ck_nn (x) : 0 ≤ ck x := mul_nonneg (by positivity) (mul_nonneg (sub_nonneg.2 (tk_le x)) (by simp; /-> ⊢ 0 ≤ tk x ^ 2 -/ positivity))
def gsum (a n r : ℕ) (q : ℝ) : ℝ := ∑ y ∈ range n, ck (a + y) * (-ak (a + y)) ^ r * Real.exp (-ak (a + y) * q)
lemma gsum_d (a n r x) : HasDerivAt (gsum a n r) (gsum a n (r + 1) x) x :=
  .fun_sum fun y _ => ((((hasDerivAt_id x).const_mul _).exp).const_mul _).congr_deriv (by simp only [id]; /-> ⊢ ck (a + y) * (-ak (a + y)) ^ r * (Real.exp (-ak (a + y) * x) * (-ak (a + y) * 1)) = ck (a + y) * (-ak (a + y)) ^ (r + 1) * Real.exp (-ak (a + y) * x) -/ ring)
lemma gsum_nn (a n r x) (h : Even r) : 0 ≤ gsum a n r x :=
  sum_nonneg fun _ _ => mul_nonneg (mul_nonneg (ck_nn _) (h.pow_nonneg _)) (Real.exp_pos _).le
def vs (q : ℝ) : ℝ := gsum 561262 240000 0 q
lemma vs_nn (q) : 0 ≤ vs q := gsum_nn _ _ _ _ (by decide)
lemma hc_le {x y} (h : qn x < qn y) (z : ℝ) : hc x y 0 + hc x y 1 * z + hc x y 2 * z ^ 2 + hc x y 3 * z ^ 3 ≤ vs z :=
  herm1 (gsum_d _ _) (fun _ => gsum_nn _ _ _ _ (by decide)) h _ (by funext r; simp only [hc, fq, gsum]) z

def xv (p q : ℝ × ℝ) (r : ℕ) : ℝ := q.1 ^ (if r = 3 then 1 else 0) * q.2 ^ (if r = 4 then 1 else 0) * p.1 ^ (if r = 1 then 1 else 0) * p.2 ^ (if r = 2 then 1 else 0)
def qv (l : ℕ → ℕ → ℝ) (p q : ℝ × ℝ) : ℝ := ∑ a ∈ range 5, ∑ b ∈ range 5, 10.85 ^ 2 / 6 * qf (l 0 a) (l 1 a) (l 0 b) (l 1 b) * (xv p q a * xv p q b)

lemma qz_eq (g n a b i j) : (if qz a b i j = 0 then 0 else qs g n a b i j) = qs g n a b i j := by
  simp only [ite_eq_right_iff, qz, sum_eq_zero_iff, one_ne_zero]
  --> ⊢ (∀ i_1 ∈ range 25, ∀ i_2 ∈ range 25, ∀ i_3 ∈ range 25, (a = ex i_1 3 + ex i_2 3 + ex i_3 3 ∧ b = ex i_1 4 + ex i_2 4 + ex i_3 4) ∧ i = ex i_1 1 + ex i_2 1 + ex i_3 1 ∧ j = ex i_1 2 + ex i_2 2 + ex i_3 2 → False) → 0 = qs g n a b i j
  refine fun h => (sum_eq_zero fun u hu => sum_eq_zero fun v hv => sum_eq_zero fun w hw => ?_).symm
  --> h : ∀ i_1 ∈ range 25, ∀ i_2 ∈ range 25, ∀ i_3 ∈ range 25, (a = ex i_1 3 + ex i_2 3 + ex i_3 3 ∧ b = ex i_1 4 + ex i_2 4 + ex i_3 4) ∧ i = ex i_1 1 + ex i_2 1 + ex i_3 1 ∧ j = ex i_1 2 + ex i_2 2 + ex i_3 2 → False
  --> u : ℕ;  hu : u ∈ range 25;  v : ℕ;  hv : v ∈ range 25;  w : ℕ;  hw : w ∈ range 25
  --> ⊢ (if a = ex u 3 + ex v 3 + ex w 3 ∧ b = ex u 4 + ex v 4 + ex w 4 then if i = ex u 1 + ex v 1 + ex w 1 ∧ j = ex u 2 + ex v 2 + ex w 2 then qc g n u * qc g (n - 1) v * qc g (n - 2) w else 0 else 0) = 0
  rw [← ite_and, if_neg (h u hu v hv w hw)]

lemma qp_ev (g n p q) (h : 0 < n) (h3 : n < 4) : E4 7 (mom p) (mom q) (qp g n) = qv (vl g) p q ^ n := by
  let S (n) := ∑ w ∈ range 25, qc g n w * (xv p q (w / 5) * xv p q (w % 5))
  have k (n) : S n = if n = 0 then 1 else qv (vl g) p q := by
    split_ifs with h
    --> h : n = 0  ⊢ S n = 1
    · simp only [S, qc, h, if_true, ite_mul, zero_mul, sum_ite_eq']; /-> ⊢ (if 0 ∈ range 25 then 1 * (xv p q (0 / 5) * xv p q (0 % 5)) else 0) = 1 -/ simp [xv]
    --> h : ¬n = 0  ⊢ S n = qv (vl g) p q
    · simp [S, qc, h, qv, sum_range_succ, add_assoc]
  trans S n * (S (n - 1) * S (n - 2))
  --> ⊢ E4 7 (mom p) (mom q) (qp g n) = S n * (S (n - 1) * S (n - 2))
  · unfold E4 qp; simp only [qz_eq]; simp only [qs, h.ne', if_false, E2_sum, S]
    rw [sum_mul]; refine rcongr fun u _ => ?_
    --> u : ℕ;  x✝ : u < 25  ⊢ (long)
    rw [sum_mul, mul_sum]; refine rcongr fun v _ => ?_
    --> v : ℕ;  x✝ : v < 25  ⊢ (long)
    rw [mul_sum, mul_sum]; refine rcongr fun w _ => ?_
    --> w : ℕ;  x✝ : w < 25
    --> ⊢ (E2 7 (mom q) fun i j => E2 7 (mom p) fun i_1 j_1 => if i = ex u 3 + ex v 3 + ex w 3 ∧ j = ex u 4 + ex v 4 + ex w 4 then if i_1 = ex u 1 + ex v 1 + ex w 1 ∧ j_1 = ex u 2 + ex v 2 + ex w 2 then qc g n u * qc g (n - 1) v * qc g (n - 2) w else 0 else 0) = qc g n u * (xv p q (u / 5) * xv p q (u % 5)) * (qc g (n - 1) v * (xv p q (v / 5) * xv p q (v % 5)) * (qc g (n - 2) w * (xv p q (w / 5) * xv p q (w % 5))))
    have b (w a) : ex w a ≤ 2 := by unfold ex; /-> ⊢ ((if w / 5 = a then 1 else 0) + if w % 5 = a then 1 else 0) ≤ 2 -/ split_ifs <;> omega
    have c (a) : ex u a + ex v a + ex w a < 7 := by linarith [b u a, b v a, b w a]
    simp only [E2_ite, E2_zero, E2_del _ _ _ (c _) (c _), mom1, mom2]
    --> ⊢ q.1 ^ (ex u 3 + ex v 3 + ex w 3) * q.2 ^ (ex u 4 + ex v 4 + ex w 4) * (p.1 ^ (ex u 1 + ex v 1 + ex w 1) * p.2 ^ (ex u 2 + ex v 2 + ex w 2) * (qc g n u * qc g (n - 1) v * qc g (n - 2) w)) = …
    simp only [ex, xv]; ring
  --> ⊢ S n * (S (n - 1) * S (n - 2)) = qv (vl g) p q ^ n
  · interval_cases n <;> simp [k] <;> ring

lemma vt_le (H : Fa1) {g p q} (hg : g < nv) (hp : Sq p) (hq : Sq q) : E4 7 (mom p) (mom q) (vt g) ≤ vs (qv (vl g) p q) := by
  have m := H.v.2.2 g hg
  --> m : vm g ≤ 12
  have k (p2) (h1 : p2 < 7 * vm g) (q2) (h2 : q2 < 7 * vm g) (p) (h3 : p < 7 * vm g) (q) (h4 : q < 7 * vm g) :
      let T := fun n => E4 7 (ct (vm g) p, ct (vm g) q) (ct (vm g) p2, ct (vm g) q2) (qp g n)
      vok (vn g (p2 / 7) (q2 / 7) (p / 7) (q / 7) 0) (vn g (p2 / 7) (q2 / 7) (p / 7) (q / 7) 1) (T 0) (T 1) (T 2) (T 3) = 0 := by
    have := H.v.2.1 (84 * g + p2) (by omega)
    --> this : 7 * vm ((84 * g + p2) / 84) ≤ (84 * g + p2) % 84 ∨ vbad ((84 * g + p2) / 84) (vm ((84 * g + p2) / 84)) ((84 * g + p2) % 84) = 0
    rw [show (84 * g + p2) / 84 = g by omega, show (84 * g + p2) % 84 = p2 by omega] at this
    --> this : 7 * vm g ≤ p2 ∨ vbad g (vm g) p2 = 0
    have := this.resolve_left (by omega)
    --> this : vbad g (vm g) p2 = 0
    simp only [vbad, sum_eq_zero_iff, mem_range] at this
    simp only [← E2_comm]
    exact this q2 h2 p h3 q h4
  simp only [vok, ite_eq_left_iff, one_ne_zero, imp_false, not_not] at k
  obtain ⟨a, _, b, _, A⟩ := ctl2 (H.v.1 g hg) hp
  --> a : ℕ;  left✝¹ : a < vm g;  b : ℕ;  left✝ : b < vm g
  --> A : ∀ (f : Mo → ℝ), Aff f → (∀ p < 7 * vm g, ∀ q < 7 * vm g, p / 7 = a → q / 7 = b → 0 ≤ f (ct (vm g) p, ct (vm g) q)) → 0 ≤ f (mom p)
  obtain ⟨c, _, d, _, B⟩ := ctl2 (H.v.1 g hg) hq
  --> c : ℕ;  left✝¹ : c < vm g;  d : ℕ;  left✝ : d < vm g
  --> B : ∀ (f : Mo → ℝ), Aff f → (∀ p < 7 * vm g, ∀ q < 7 * vm g, p / 7 = c → q / 7 = d → 0 ≤ f (ct (vm g) p, ct (vm g) q)) → 0 ≤ f (mom q)
  have l := (k (7 * c) (by omega) (7 * d) (by omega) (7 * a) (by omega) (7 * b) (by omega)).1
  --> l : qn (vn g (7 * c / 7) (7 * d / 7) (7 * a / 7) (7 * b / 7) 0) < qn (vn g (7 * c / 7) (7 * d / 7) (7 * a / 7) (7 * b / 7) 1)
  simp at l
  --> l : qn (vn g c d a b 0) < qn (vn g c d a b 1)
  refine le_trans ?_ (hc_le l _)
  --> ⊢ E4 7 (mom p) (mom q) (vt g) ≤ hc (vn g c d a b 0) (vn g c d a b 1) 0 + hc (vn g c d a b 0) (vn g c d a b 1) 1 * qv (vl g) p q + hc (vn g c d a b 0) (vn g c d a b 1) 2 * qv (vl g) p q ^ 2 + hc (vn g c d a b 0) (vn g c d a b 1) 3 * qv (vl g) p q ^ 3
  set C := hc (vn g c d a b 0) (vn g c d a b 1)
  --> ⊢ E4 7 (mom p) (mom q) (vt g) ≤ C 0 + C 1 * qv (vl g) p q + C 2 * qv (vl g) p q ^ 2 + C 3 * qv (vl g) p q ^ 3
  let F (P Q) := C 0 + C 1 * E4 7 P Q (qp g 1) + C 2 * E4 7 P Q (qp g 2) + C 3 * E4 7 P Q (qp g 3) - E4 7 P Q (qp g 0)
  have := B (F (mom p)) (by unfold F; affine) fun p2 h1 q2 h2 e1 e2 => A (F · _) (by unfold F; affine) fun p h3 q h4 e3 e4 => by
    --> hp : Sq p✝;  hq : Sq q✝;  A : ∀ (f : Mo → ℝ), Aff f → … → 0 ≤ f (mom p✝)
    --> B : ∀ (f : Mo → ℝ), Aff f → … → 0 ≤ f (mom q✝);  p2 : ℕ;  h1 : p2 < 7 * vm g;  q2 : ℕ
    --> h2 : q2 < 7 * vm g;  e1 : p2 / 7 = c;  e2 : q2 / 7 = d;  p : ℕ;  h3 : p < 7 * vm g;  q : ℕ
    --> h4 : q < 7 * vm g;  e3 : p / 7 = a;  e4 : q / 7 = b
    --> ⊢ 0 ≤ F (ct (vm g) p, ct (vm g) q) (ct (vm g) p2, ct (vm g) q2)
    subst e1 e2 e3 e4; exact sub_nonneg.2 (k p2 h1 q2 h2 p h3 q h4).2
  --> this : 0 ≤ F (mom p) (mom q)
  simp [F, qp_ev] at this
  --> this : E4 7 (mom p) (mom q) (qp g 0) ≤ C 0 + C 1 * qv (vl g) p q + C 2 * qv (vl g) p q ^ 2 + C 3 * qv (vl g) p q ^ 3
  exact this

lemma vtx_le (H : Fa1) {h p q} (hg : h / 4 < nv) (hp : Sq p) (hq : Sq q) : E4 7 (mom p) (mom q) (vtx h) ≤ vs (qv (vlx h) p q) := by
  have s (p q : ℝ × ℝ) (c : ℕ → ℕ → ℕ → ℕ → ℝ) : E4 7 (mom p) (mom q) (fun a b i j => c b a j i) = E4 7 (mom p.swap) (mom q.swap) c := by
    rw [E4, E2_swap]; /-> ⊢ (E2 7 (Prod.swap (mom q)) fun j i => E2 7 (mom p) fun i_1 j_1 => c j i j_1 i_1) = E4 7 (mom p.swap) (mom q.swap) c -/ exact E2_congr fun _ _ _ _ => E2_swap ..
  have z {a b c d : ℝ} (h : a ≤ vs b) (e : c = a) (f : d = b) : c ≤ vs d := by rwa [e, f]
  obtain e | e | e | e : h % 4 = 0 ∨ h % 4 = 1 ∨ h % 4 = 2 ∨ h % 4 = 3 := by omega
  all_goals unfold vtx; simp [e]
  --> ⊢ (E4 7 (mom p) (mom q) fun i2 j2 i j => vt (h / 4) i2 j2 i j) ≤ vs (qv (vlx h) p q)
  on_goal 1 => refine z (vt_le H hg hp hq) rfl ?_
  on_goal 2 => refine z (vt_le H hg (p := p.swap) (q := q.swap) hp.symm hq.symm) (s ..) ?_
  on_goal 3 => refine z (vt_le H hg hq hp) (E2_comm ..) ?_
  on_goal 4 => refine z (vt_le H hg (q := p.swap) (p := q.swap) hq.symm hp.symm) ((E2_comm ..).trans (s ..)) ?_
  --> ⊢ qv (vlx h) p q = qv (vl (h / 4)) p q
  all_goals simp [qv, sum_range_succ, vlx, e, xv] <;> ring

def IMO (a b : ℕ) (P : Mo) := moq a b (P.1 1) (P.2 1) (P.1 2) (P.1 1 * P.2 1) (P.2 2)
def Vloc (p : ℝ × ℝ) : ℝ := -2 * 0.0394 * ∑ r ∈ range 3, Real.cos (al r 0 * p.1 + al r 1 * p.2 + Real.pi / 4)

lemma cosq_le (x y : ℝ) : Real.cos (y + Real.pi / 4) ≤ cosq x 0 + cosq x 1 * y + y ^ 2 / 2 := by
  generalize hc : Real.pi / 4 = c
  --> c : ℝ;  hc : Real.pi / 4 = c  ⊢ Real.cos (y + c) ≤ cosq x 0 + cosq x 1 * y + y ^ 2 / 2
  have d (y : ℝ) : HasDerivAt (fun y => y ^ 2 / 2 - Real.cos (y + c)) (y + Real.sin (y + c)) y :=
    (((hasDerivAt_pow 2 y).div_const 2).sub ((hasDerivAt_id y).add_const c).cos).congr_deriv (by simp)
  have cv := convexOn_of_hasDerivWithinAt2_nonneg convex_univ (fun x _ => (d x).continuousAt.continuousWithinAt)
    (fun x _ => (d x).hasDerivWithinAt) (fun y _ => ((hasDerivAt_id y).add ((hasDerivAt_id y).add_const c).sin).hasDerivWithinAt)
    fun x _ => by simp; /-> x✝ : x ∈ interior Set.univ  ⊢ 0 ≤ 1 + Real.cos (x + c) -/ linarith [Real.neg_one_le_cos (x + c)]
  --> cv : ConvexOn ℝ Set.univ fun y => y ^ 2 / 2 - Real.cos (y + c)
  simp [cosq, hc]
  --> ⊢ Real.cos (y + c) ≤ Real.cos (x + c) + Real.sin (x + c) * x + x ^ 2 / 2 + (-Real.sin (x + c) - x) * y + y ^ 2 / 2
  rcases lt_trichotomy x y with h | rfl | h
  --> h : x < y
  · have := cv.le_slope_of_hasDerivAt trivial trivial h (d x)
    --> this : x + Real.sin (x + c) ≤ slope (fun y => y ^ 2 / 2 - Real.cos (y + c)) x y
    rw [slope_def_field, le_div_iff₀ (sub_pos.2 h)] at this; /-> this : (x + Real.sin (x + c)) * (y - x) ≤ y ^ 2 / 2 - Real.cos (y + c) - (x ^ 2 / 2 - Real.cos (x + c)) -/ linarith
  --> ⊢ Real.cos (x + c) ≤ … + (-Real.sin (x + c) - x) * x + x ^ 2 / 2
  · linarith
  --> h : y < x
  · have := cv.slope_le_of_hasDerivAt trivial trivial h (d x)
    --> this : slope (fun y => y ^ 2 / 2 - Real.cos (y + c)) y x ≤ x + Real.sin (x + c)
    rw [slope_def_field, div_le_iff₀ (sub_pos.2 h)] at this; /-> this : x ^ 2 / 2 - Real.cos (x + c) - (y ^ 2 / 2 - Real.cos (y + c)) ≤ (x + Real.sin (x + c)) * (x - y) -/ linarith

lemma one_ok (H : Fa1) {k t p} (hk : k < 3) (ht : t < top + 1) (hp : Sq p) (u x y) :
    0 ≤ Vloc p * u ^ 2 + QF (fun r => E2 7 (mom p) (oc k t r)) u x y := by
  obtain ⟨a, _, b, _, A⟩ := ctl2 (m := 192) (by omega) hp
  --> a : ℕ;  left✝¹ : a < 192;  b : ℕ;  left✝ : b < 192
  --> A : ∀ (f : Mo → ℝ), Aff f → (∀ p < 7 * 192, ∀ q < 7 * 192, p / 7 = a → q / 7 = b → 0 ≤ f (ct 192 p, ct 192 q)) → 0 ≤ f (mom p)
  refine (A (fun P => IMO a b P * u ^ 2 + QF (fun r => E2 7 P (oc k t r)) u x y) ?_ fun p hp q hq e f => ?_).trans ?_
  --> ⊢ Aff fun P => IMO a b P * u ^ 2 + QF (fun r => E2 7 P (oc k t r)) u x y
  · simp only [IMO, moq, QF, sum_range_succ, sum_range_zero]; affine
  --> hp✝ : Sq p✝;  A : ∀ (f : Mo → ℝ), Aff f → … → 0 ≤ f (mom p✝);  p : ℕ;  hp : p < 7 * 192;  q : ℕ
  --> hq : q < 7 * 192;  e : p / 7 = a;  f : q / 7 = b
  --> ⊢ 0 ≤ IMO a b (ct 192 p, ct 192 q) * u ^ 2 + QF (fun r => E2 7 (ct 192 p, ct 192 q) (oc k t r)) u x y
  · subst e f
    --> left✝¹ : p / 7 < 192;  left✝ : q / 7 < 192
    --> A : ∀ (f : Mo → ℝ), Aff f → (∀ p_1 < 7 * 192, ∀ q_1 < 7 * 192, p_1 / 7 = p / 7 → q_1 / 7 = q / 7 → 0 ≤ f (ct 192 p_1, ct 192 q_1)) → 0 ≤ f (mom p✝)
    --> ⊢ 0 ≤ IMO (p / 7) (q / 7) (ct 192 p, ct 192 q) * u ^ 2 + …
    have := bad3_ok (H.o k hk t ht p hp q hq) u x y
    --> this : 0 ≤ (mo p q + (fun r => ∑ j ∈ range 7, cf q j * o1 k t r p j) 0) * u ^ 2 + (fun r => ∑ j ∈ range 7, cf q j * o1 k t r p j) 1 * (u * x) + (fun r => ∑ j ∈ range 7, cf q j * o1 k t r p j) 2 * (u * y) + (fun r => ∑ j ∈ range 7, cf q j * o1 k t r p j) 3 * x ^ 2 + (fun r => ∑ j ∈ range 7, cf q j * o1 k t r p j) 4 * (x * y) + (fun r => ∑ j ∈ range 7, cf q j * o1 k t r p j) 5 * y ^ 2
    simp only [mo, cf, o1] at this
    simp only [IMO, QF, E2]; linear_combination this
  --> ⊢ IMO a b (mom p) * u ^ 2 + … ≤ Vloc p * u ^ 2 + QF (fun r => E2 7 (mom p) (oc k t r)) u x y
  · gcongr
    --> ⊢ IMO a b (mom p) ≤ Vloc p
    refine mul_le_mul_of_nonpos_left (sum_le_sum fun r _ => ?_) (by norm_num)
    --> r : ℕ;  x✝ : r ∈ range 3
    --> ⊢ Real.cos (al r 0 * p.1 + al r 1 * p.2 + Real.pi / 4) ≤ cq r a b 0 + cq r a b 1 * (al r 0 * (mom p).1 1 + al r 1 * (mom p).2 1) + 1 / 2 * (al r 0 ^ 2 * (mom p).1 2 + 2 * al r 0 * al r 1 * ((mom p).1 1 * (mom p).2 1) + al r 1 ^ 2 * (mom p).2 2)
    simp only [cq, mom1, mom2]
    --> ⊢ … ≤ cosq ((al r 0 * (↑a + 0.5) + al r 1 * (↑b + 0.5)) / 192) 0 + cosq ((al r 0 * (↑a + 0.5) + al r 1 * (↑b + 0.5)) / 192) 1 * (al r 0 * p.1 ^ 1 + al r 1 * p.2 ^ 1) + 1 / 2 * (al r 0 ^ 2 * p.1 ^ 2 + 2 * al r 0 * al r 1 * (p.1 ^ 1 * p.2 ^ 1) + al r 1 ^ 2 * p.2 ^ 2)
    generalize (al r 0 * _ + al r 1 * _) / (192:ℝ) = z
    --> z : ℝ  ⊢ … ≤ cosq z 0 + cosq z 1 * … + …
    exact (cosq_le z _).trans_eq (by ring)
end
end

/-! ## The rhombille tiling and integration by parts -/
section
set_option maxHeartbeats 1000000
noncomputable section
open MeasureTheory Finset Numerics

abbrev Z2 := ℤ × ℤ
abbrev Tile := Z2 × Fin 3
lemma s3 : √3 ^ 2 = 3 := Real.sq_sqrt (by norm_num)
lemma nsq (x : Space) : ‖x‖ ^ 2 = x 0 ^ 2 + x 1 ^ 2 := by simp [EuclideanSpace.norm_sq_eq]
def emb : ℝ × ℝ →ₗ[ℝ] Space := ⟨⟨fun p => !₂[10.85 / 2 * p.2, 10.85 * √3 / 3 * (p.1 - p.2 / 2)],
  fun a b => by ext i; fin_cases i <;> simp <;> ring⟩, fun a b => by ext i; /-> i : Fin 2  ⊢ ({ toFun := fun p => !₂[10.85 / 2 * p.2, 10.85 * √3 / 3 * (p.1 - p.2 / 2)], map_add' := ⋯ }.toFun (a • b)).ofLp i = ((RingHom.id ℝ) a • { toFun := fun p => !₂[10.85 / 2 * p.2, 10.85 * √3 / 3 * (p.1 - p.2 / 2)], map_add' := ⋯ }.toFun b).ofLp i -/ fin_cases i <;> simp <;> ring⟩
lemma emb0 (p) : emb p 0 = 10.85 / 2 * p.2 := rfl
lemma emb1 (p) : emb p 1 = 10.85 * √3 / 3 * (p.1 - p.2 / 2) := rfl
lemma emb_n (p) : ‖emb p‖ ^ 2 = 10.85 ^ 2 / 3 * (p.1 ^ 2 + p.2 ^ 2 - p.1 * p.2) := by
  rw [nsq, emb0, emb1]; /-> ⊢ (10.85 / 2 * p.2) ^ 2 + (10.85 * √3 / 3 * (p.1 - p.2 / 2)) ^ 2 = … -/ linear_combination (10.85 / 3 * (p.1 - p.2 / 2)) ^ 2 * s3
lemma emb_inj : Function.Injective emb := fun p q h => by
  --> ⊢ p = q
  have a := congrArg (· 0) h; have b := congrArg (· 1) h
  --> a : (emb p).ofLp 0 = (emb q).ofLp 0;  b : (emb p).ofLp 1 = (emb q).ofLp 1
  norm_num [emb0, emb1] at a b; /-> a : p.2 = q.2;  b : p.1 - p.2 / 2 = q.1 - q.2 / 2 -/ ext <;> linarith
def embE : (ℝ × ℝ) ≃L[ℝ] Space := (emb.linearEquivOfInjective emb_inj (by simp)).toContinuousLinearEquiv
def lk (k : Fin 3) : ℝ × ℝ →ₗ[ℝ] ℝ × ℝ := Matrix.toLin (.finTwoProd ℝ) (.finTwoProd ℝ) !![ee k 0, ee ((k + 1) % 3) 0; ee k 1, ee ((k + 1) % 3) 1]
lemma lk_ap (k p) : lk k p = (ee k 0 * p.1 + ee ((k + 1) % 3) 0 * p.2, ee k 1 * p.1 + ee ((k + 1) % 3) 1 * p.2) := Matrix.toLin_finTwoProd_apply ..
lemma lk_det (k) : (lk k).det = 1 := by rw [lk, LinearMap.det_toLin]; /-> ⊢ !![ee (↑k) 0, ee ((↑k + 1) % 3) 0; ee (↑k) 1, ee ((↑k + 1) % 3) 1].det = 1 -/ fin_cases k <;> simp [ee]
def lkE (k : Fin 3) := ((lk k).equivOfDetNeZero (by simp [lk_det])).toContinuousLinearEquiv
def ctr (c : Z2) : ℝ × ℝ := (2 * c.1 + c.2, c.1 + 2 * c.2)
def ch (τ : Tile) : ℝ × ℝ ≃ₜ ℝ × ℝ := (lkE τ.2).toHomeomorph.trans (.addRight (ctr τ.1))
def Ch (τ : Tile) : ℝ × ℝ ≃ₜ Space := (ch τ).trans embE.toHomeomorph
lemma Ch_ap (τ p) : Ch τ p = emb (lk τ.2 p + ctr τ.1) := rfl

lemma Ch_int : ∃ J : ℝ, ∀ τ (f : Space → ℝ), ∫ x, f x = J * ∫ p, f (Ch τ p) := by
  have : (volume : Measure (ℝ × ℝ)).IsAddHaarMeasure := Measure.prod.instIsAddHaarMeasure _ _
  have h := Measure.isAddLeftInvariant_eq_smul (volume : Measure Space) ((volume : Measure (ℝ × ℝ)).map embE)
  --> h : volume = volume.addHaarScalarFactor (Measure.map (⇑embE) volume) • Measure.map (⇑embE) volume
  generalize Measure.addHaarScalarFactor (volume : Measure Space) ((volume : Measure (ℝ × ℝ)).map embE) = J at h
  --> J : NNReal;  h : volume = J • Measure.map (⇑embE) volume
  refine ⟨J, fun τ f => ?_⟩
  --> τ : Tile;  f : Space → ℝ  ⊢ ∫ (x : Space), f x = ↑J * ∫ (p : ℝ × ℝ), f ((Ch τ) p)
  have a : MeasurePreserving (lk τ.2) := ⟨(lkE τ.2).continuous.measurable, by
    --> ⊢ Measure.map (⇑(lk τ.2)) volume = volume
    rw [Measure.map_linearMap_addHaar_eq_smul_addHaar] <;> simp [lk_det]⟩
  have b : MeasurePreserving (ch τ) := (measurePreserving_add_right volume (ctr τ.1)).comp a
  rw [h, integral_smul_nnreal_measure, NNReal.smul_def]
  --> ⊢ ↑J • ∫ (x : Space), f x ∂Measure.map (⇑embE) volume = ↑J * ∫ (p : ℝ × ℝ), f ((Ch τ) p)
  exact congrArg _ ((embE.toHomeomorph.measurableEmbedding.integral_map f).trans (b.integral_comp (ch τ).measurableEmbedding _).symm)

lemma cover (x) : ∃ τ p, Ch τ p = x ∧ Sq p := by
  obtain ⟨⟨u, v⟩, rfl⟩ := embE.surjective x
  --> u v : ℝ  ⊢ ∃ τ p, (Ch τ) p = embE (u, v) ∧ Sq p
  have fl (u : ℝ) : ∃ (n : ℤ) (f : ℝ), 0 ≤ f ∧ f < 1 ∧ n + f = u := ⟨_, _, Int.fract_nonneg u, Int.fract_lt_one u, Int.floor_add_fract u⟩
  obtain ⟨n, f, f0, f1, rfl⟩ := fl u
  --> n : ℤ;  f : ℝ;  f0 : 0 ≤ f;  f1 : f < 1  ⊢ ∃ τ p, (Ch τ) p = embE (↑n + f, v) ∧ Sq p
  obtain ⟨m, g, g0, g1, rfl⟩ := fl v
  --> m : ℤ;  g : ℝ;  g0 : 0 ≤ g;  g1 : g < 1  ⊢ ∃ τ p, (Ch τ) p = embE (↑n + f, ↑m + g) ∧ Sq p
  obtain ⟨i, j, r, rfl, rfl, hr⟩ : ∃ i j r, n = 2 * i + j + r ∧ m = i + 2 * j ∧ (r = 0 ∨ r = 1 ∨ r = 2) :=
    ⟨2 * ((n + m) / 3) - m, m - (n + m) / 3, (n + m) % 3, by omega⟩
  --> ⊢ ∃ τ p, (Ch τ) p = embE (↑(2 * i + j + r) + f, ↑(i + 2 * j) + g) ∧ Sq p
  rcases hr with rfl | rfl | rfl
  on_goal 3 => rcases le_total g f with h | h; refine ⟨((i + 2, j - 1), 1), (g + 1 - f, 1 - f), ?_⟩; swap; refine ⟨((i + 1, j), 2), (1 - g, f + 1 - g), ?_⟩
  on_goal 2 => rcases le_total f g with h | h; refine ⟨((i + 1, j), 1), (g - f, 1 - f), ?_⟩; swap; refine ⟨((i + 1, j), 2), (1 - g, f - g), ?_⟩
  --> ⊢ ∃ τ p, (Ch τ) p = embE (↑(2 * i + j + 0) + f, ↑(i + 2 * j) + g) ∧ Sq p
  refine ⟨((i, j), 0), (f, g), ?_⟩
  --> ⊢ (Ch ((i, j), 0)) (f, g) = embE (↑(2 * i + j + 0) + f, ↑(i + 2 * j) + g) ∧ Sq (f, g)
  all_goals
    refine ⟨congrArg embE (show lk _ _ + ctr _ = _ by ext <;> simp [lk_ap, ctr, ee] <;> ring), ⟨?_, ?_⟩, ?_, ?_⟩ <;> dsimp only <;> linarith

lemma uniq {τ σ p q} (h : Ch τ p = Ch σ q) (hp : p ∈ Set.Ioo (0:ℝ) 1 ×ˢ Set.Ioo (0:ℝ) 1) (hq : Sq q) : σ = τ := by
  rw [Ch_ap, Ch_ap] at h
  --> h : emb ((lk τ.2) p + ctr τ.1) = emb ((lk σ.2) q + ctr σ.1)
  replace h := Prod.ext_iff.1 (emb_inj h)
  --> h : ((lk τ.2) p + ctr τ.1).1 = ((lk σ.2) q + ctr σ.1).1 ∧ ((lk τ.2) p + ctr τ.1).2 = ((lk σ.2) q + ctr σ.1).2
  obtain ⟨⟨i, j⟩, k⟩ := τ; obtain ⟨⟨a, b⟩, l⟩ := σ
  --> k : Fin 3;  i j : ℤ;  l : Fin 3;  a b : ℤ
  --> h : ((lk ((i, j), k).2) p + ctr ((i, j), k).1).1 = ((lk ((a, b), l).2) q + ctr ((a, b), l).1).1 ∧ ((lk ((i, j), k).2) p + ctr ((i, j), k).1).2 = ((lk ((a, b), l).2) q + ctr ((a, b), l).1).2
  --> ⊢ ((a, b), l) = ((i, j), k)
  obtain ⟨⟨_, _⟩, _, _⟩ := hp; obtain ⟨⟨_, _⟩, _, _⟩ := hq
  --> left✝³ : 0 < p.1;  right✝³ : p.1 < 1;  left✝² : 0 < p.2;  right✝² : p.2 < 1;  left✝¹ : 0 ≤ q.1
  --> right✝¹ : q.1 ≤ 1;  left✝ : 0 ≤ q.2;  right✝ : q.2 ≤ 1
  have : (2 * i + j - 2 * a - b < 2 ∧ -2 < 2 * i + j - 2 * a - b) ∧ (i + 2 * j - a - 2 * b < 2 ∧ -2 < i + 2 * j - a - 2 * b) ∧ i - j - a + b < 2 ∧ -2 < i - j - a + b := by
    rify
    --> ⊢ (2 * ↑i + ↑j - 2 * ↑a - ↑b < 2 ∧ -2 < 2 * ↑i + ↑j - 2 * ↑a - ↑b) ∧ (↑i + 2 * ↑j - ↑a - 2 * ↑b < 2 ∧ -2 < ↑i + 2 * ↑j - ↑a - 2 * ↑b) ∧ ↑i - ↑j - ↑a + ↑b < 2 ∧ -2 < ↑i - ↑j - ↑a + ↑b
    fin_cases k <;> fin_cases l <;> simp [lk_ap, ctr, ee] at h <;> obtain ⟨_, _⟩ := h <;> and_intros <;> linarith
  obtain ⟨rfl, rfl⟩ : i = a ∧ j = b := by omega
  --> ⊢ ((i, j), l) = ((i, j), k)
  clear this
  fin_cases k <;> fin_cases l <;> first | rfl | (simp [lk_ap, ctr, ee] at h; exfalso; linarith [h.1, h.2])

lemma ex_tile : ∃ t : Space → Tile, Measurable t ∧ ∀ x, Sq ((Ch (t x)).symm x) := by
  classical
  obtain ⟨e, he⟩ := exists_surjective_nat Tile
  --> e : ℕ → Tile;  he : Function.Surjective e
  have k (x) : ∃ n, Sq ((Ch (e n)).symm x) := by
    obtain ⟨τ, p, rfl, h⟩ := cover x
    --> τ : Tile;  p : ℝ × ℝ;  h : Sq p  ⊢ ∃ n, Sq ((Ch (e n)).symm ((Ch τ) p))
    obtain ⟨n, rfl⟩ := he τ
    --> n : ℕ  ⊢ ∃ n_1, Sq ((Ch (e n_1)).symm ((Ch (e n)) p))
    exact ⟨n, by simpa⟩
  refine ⟨fun x => e (Nat.find (k x)), measurable_from_nat.comp (measurable_find k fun n => ?_), fun x => Nat.find_spec (k x)⟩
  --> n : ℕ  ⊢ MeasurableSet {x | Sq ((Ch (e n)).symm x)}
  exact (Ch (e n)).symm.measurable (measurableSet_Icc.prod measurableSet_Icc)
def tile := ex_tile.choose
def loc (x : Space) := (Ch (tile x)).symm x
lemma loc_sq (x) : Sq (loc x) := ex_tile.choose_spec.2 x
@[fun_prop] lemma tile_meas : Measurable tile := ex_tile.choose_spec.1
@[simp] lemma Ch_loc (x) : Ch (tile x) (loc x) = x := by simp [loc]

lemma tile_near (x : Space) : ∃ a b : ℝ, |a| ≤ 1 ∧ |b| ≤ 1 ∧ x 0 = 5.425 * ((tile x).1.1 + 2 * (tile x).1.2 + a) ∧ x 1 = 5.425 * √3 * ((tile x).1.1 + b) := by
  obtain ⟨⟨_, _⟩, _, _⟩ := loc_sq x
  --> left✝¹ : 0 ≤ (loc x).1;  right✝¹ : (loc x).1 ≤ 1;  left✝ : 0 ≤ (loc x).2;  right✝ : (loc x).2 ≤ 1
  have h := Ch_loc x
  --> h : (Ch (tile x)) (loc x) = x
  generalize tile x = τ, loc x = p at *
  --> τ : Tile;  p : ℝ × ℝ;  left✝¹ : 0 ≤ p.1;  right✝¹ : p.1 ≤ 1;  left✝ : 0 ≤ p.2;  right✝ : p.2 ≤ 1
  --> h : (Ch τ) p = x
  --> ⊢ ∃ a b, |a| ≤ 1 ∧ |b| ≤ 1 ∧ x.ofLp 0 = 5.425 * (↑τ.1.1 + 2 * ↑τ.1.2 + a) ∧ x.ofLp 1 = 5.425 * √3 * (↑τ.1.1 + b)
  obtain ⟨c, k⟩ := τ
  --> c : Z2;  k : Fin 3;  h : (Ch (c, k)) p = x
  --> ⊢ ∃ a b, |a| ≤ 1 ∧ |b| ≤ 1 ∧ x.ofLp 0 = 5.425 * (↑(c, k).1.1 + 2 * ↑(c, k).1.2 + a) ∧ x.ofLp 1 = 5.425 * √3 * (↑(c, k).1.1 + b)
  subst h
  --> ⊢ ∃ a b, |a| ≤ 1 ∧ |b| ≤ 1 ∧ ((Ch (c, k)) p).ofLp 0 = … ∧ ((Ch (c, k)) p).ofLp 1 = 5.425 * √3 * (↑(c, k).1.1 + b)
  refine ⟨(lk k p).2, (2 * (lk k p).1 - (lk k p).2) / 3, ?_, ?_, ?_, ?_⟩
  --> ⊢ |((lk k) p).2| ≤ 1
  iterate 2 (rw [abs_le]; constructor <;> fin_cases k <;> simp [lk_ap, ee] <;> linarith)
  --> ⊢ ((Ch (c, k)) p).ofLp 0 = 5.425 * (↑(c, k).1.1 + 2 * ↑(c, k).1.2 + ((lk k) p).2)
  all_goals simp [Ch_ap, emb0, emb1, ctr]; ring

lemma tile_fin {K : Set Space} (h : IsCompact K) : (tile '' K).Finite := by
  obtain ⟨R, hR⟩ := h.bddAbove_image (f := fun x => max |x 0 / 5.425| |x 1 / (5.425 * √3)|) (by fun_prop)
  --> R : ℝ;  hR : R ∈ upperBounds ((fun x => max |x.ofLp 0 / 5.425| |x.ofLp 1 / (5.425 * √3)|) '' K)
  obtain ⟨n, hn⟩ := exists_int_ge R
  --> n : ℤ;  hn : R ≤ ↑n
  refine (((Set.finite_Icc (-n - 1) (n + 1)).prod (Set.finite_Icc (-n - 1) (n + 1))).prod Set.finite_univ).subset ?_
  --> ⊢ tile '' K ⊆ (Set.Icc (-n - 1) (n + 1) ×ˢ Set.Icc (-n - 1) (n + 1)) ×ˢ Set.univ
  rintro _ ⟨x, hx, rfl⟩
  --> x : Space;  hx : x ∈ K  ⊢ tile x ∈ (Set.Icc (-n - 1) (n + 1) ×ˢ Set.Icc (-n - 1) (n + 1)) ×ˢ Set.univ
  obtain ⟨a, b, ha, hb, e, f⟩ := tile_near x
  --> a b : ℝ;  ha : |a| ≤ 1;  hb : |b| ≤ 1;  e : x.ofLp 0 = 5.425 * (↑(tile x).1.1 + 2 * ↑(tile x).1.2 + a)
  --> f : x.ofLp 1 = 5.425 * √3 * (↑(tile x).1.1 + b)
  have k := (hR ⟨x, hx, rfl⟩).trans hn
  --> k : (fun x => max |x.ofLp 0 / 5.425| |x.ofLp 1 / (5.425 * √3)|) x ≤ ↑n
  dsimp only at k
  --> k : max |x.ofLp 0 / 5.425| |x.ofLp 1 / (5.425 * √3)| ≤ ↑n
  rw [e, f, mul_div_cancel_left₀ _ (by positivity), mul_div_cancel_left₀ _ (by positivity)] at k
  --> k : max |↑(tile x).1.1 + 2 * ↑(tile x).1.2 + a| |↑(tile x).1.1 + b| ≤ ↑n
  simp only [max_le_iff, abs_le] at k ha hb
  --> k : (-↑n ≤ … ∧ ↑(tile x).1.1 + 2 * ↑(tile x).1.2 + a ≤ ↑n) ∧ -↑n ≤ ↑(tile x).1.1 + b ∧ ↑(tile x).1.1 + b ≤ ↑n
  --> ha : -1 ≤ a ∧ a ≤ 1;  hb : -1 ≤ b ∧ b ≤ 1
  generalize tile x = τ at *
  --> τ : Tile;  e : x.ofLp 0 = 5.425 * (↑τ.1.1 + 2 * ↑τ.1.2 + a);  f : x.ofLp 1 = 5.425 * √3 * (↑τ.1.1 + b)
  --> k : (-↑n ≤ ↑τ.1.1 + 2 * ↑τ.1.2 + a ∧ ↑τ.1.1 + 2 * ↑τ.1.2 + a ≤ ↑n) ∧ -↑n ≤ ↑τ.1.1 + b ∧ ↑τ.1.1 + b ≤ ↑n
  --> ⊢ τ ∈ (Set.Icc (-n - 1) (n + 1) ×ˢ Set.Icc (-n - 1) (n + 1)) ×ˢ Set.univ
  have : -n - 1 ≤ τ.1.1 ∧ τ.1.1 ≤ n + 1 ∧ -n - 1 ≤ τ.1.1 + 2 * τ.1.2 ∧ τ.1.1 + 2 * τ.1.2 ≤ n + 1 := by
    rify; /-> ⊢ -↑n - 1 ≤ ↑τ.1.1 ∧ ↑τ.1.1 ≤ ↑n + 1 ∧ -↑n - 1 ≤ ↑τ.1.1 + 2 * ↑τ.1.2 ∧ ↑τ.1.1 + 2 * ↑τ.1.2 ≤ ↑n + 1 -/ and_intros <;> linarith [k.1.1, k.1.2, k.2.1, k.2.2, ha.1, ha.2, hb.1, hb.2]
  refine ⟨⟨⟨?_, ?_⟩, ?_, ?_⟩, trivial⟩ <;> omega

def Dv (B : ℕ → ℕ → ℕ → ℝ) (p : ℝ × ℝ) (u x y : ℝ) : ℝ :=
  (E2 7 (dm1 p) (B 0) + E2 7 (dm2 p) (B 1)) * u ^ 2 + E2 7 (mom p) (B 0) * (2 * u * x) + E2 7 (mom p) (B 1) * (2 * u * y)
@[fun_prop] lemma E2_cont (n c) : Continuous fun p => E2 n (mom p) c := by unfold E2 mom; /-> ⊢ Continuous fun p => ∑ j ∈ range n, (fun i => p.1 ^ i, fun i => p.2 ^ i).2 j * ∑ i ∈ range n, (fun i => p.1 ^ i, fun i => p.2 ^ i).1 i * c i j -/ fun_prop

lemma E2_fd (c p) : HasFDerivAt (fun p => E2 7 (mom p) c) (E2 7 (dm1 p) c • ContinuousLinearMap.fst ℝ ℝ ℝ + E2 7 (dm2 p) c • ContinuousLinearMap.snd ℝ ℝ ℝ) p := by
  refine (HasFDerivAt.fun_sum (u := range 7) fun j _ => ((hasFDerivAt_snd (𝕜 := ℝ) (p := p)).pow j).fun_mul
    (HasFDerivAt.fun_sum (u := range 7) fun i _ => (hasFDerivAt_fst.pow i).mul_const (c i j))).congr_fderiv ?_
  --> ⊢ ∑ i ∈ range 7, (p.2 ^ i • ∑ i_1 ∈ range 7, c i_1 i • (i_1 • p.1 ^ (i_1 - 1)) • ContinuousLinearMap.fst ℝ ℝ ℝ + (∑ i_1 ∈ range 7, p.1 ^ i_1 * c i_1 i) • (i • p.2 ^ (i - 1)) • ContinuousLinearMap.snd ℝ ℝ ℝ) = … + …
  ext <;> simp [E2, dm1, dm2, mul_comm]

lemma Dv_int (B) {f : ℝ × ℝ → ℝ} (t : Test f) : ∫ p in Set.Icc 0 1, Dv B p (f p) (fderiv ℝ f p (1, 0)) (fderiv ℝ f p (0, 1)) =
    (∫ s in (0:ℝ)..1, E2 7 (mom (s, 1)) (B 1) * f (s, 1) ^ 2) - (∫ s in (0:ℝ)..1, E2 7 (mom (s, 0)) (B 1) * f (s, 0) ^ 2)
    + (∫ s in (0:ℝ)..1, E2 7 (mom (1, s)) (B 0) * f (1, s) ^ 2) - ∫ s in (0:ℝ)..1, E2 7 (mom (0, s)) (B 0) * f (0, s) ^ 2 := by
  have d (a p) := (E2_fd (B a) p).fun_mul ((t.df p).hasFDerivAt.pow 2)
  --> d : ∀ (a : ℕ) (p : ℝ × ℝ), HasFDerivAt (fun i => E2 7 (mom i) (B a) * f i ^ 2) (E2 7 (mom p) (B a) • (2 • f p ^ (2 - 1)) • fderiv ℝ f p + f p ^ 2 • (E2 7 (dm1 p) (B a) • ContinuousLinearMap.fst ℝ ℝ ℝ + E2 7 (dm2 p) (B a) • ContinuousLinearMap.snd ℝ ℝ ℝ)) p
  have := t.c; have := t.dc (1, 0); have := t.dc (0, 1)
  --> this✝¹ : Continuous f;  this✝ : Continuous fun x => (fderiv ℝ f x) (1, 0)
  --> this : Continuous fun x => (fderiv ℝ f x) (0, 1)
  refine Eq.trans ?_ (integral_divergence_prod_Icc_of_hasFDerivAt_of_le _ _ _ _ 0 1 zero_le_one (Continuous.continuousOn (by fun_prop)) (Continuous.continuousOn (by fun_prop))
    (fun p _ => d 0 p) (fun p _ => d 1 p) (Continuous.integrableOn_Icc ?_))
  --> ⊢ … = ∫ (x : ℝ × ℝ) in Set.Icc 0 1, (E2 7 (mom x) (B 0) • (2 • f x ^ (2 - 1)) • fderiv ℝ f x + f x ^ 2 • (E2 7 (dm1 x) (B 0) • ContinuousLinearMap.fst ℝ ℝ ℝ + E2 7 (dm2 x) (B 0) • ContinuousLinearMap.snd ℝ ℝ ℝ)) (1, 0) + (E2 7 (mom x) (B 1) • (2 • f x ^ (2 - 1)) • fderiv ℝ f x + f x ^ 2 • (E2 7 (dm1 x) (B 1) • ContinuousLinearMap.fst ℝ ℝ ℝ + E2 7 (dm2 x) (B 1) • ContinuousLinearMap.snd ℝ ℝ ℝ)) (0, 1)
  · congr 1; ext p; simp [Dv]; /-> p : ℝ × ℝ  ⊢ (E2 7 (dm1 p) (B 0) + E2 7 (dm2 p) (B 1)) * f p ^ 2 + E2 7 (mom p) (B 0) * (2 * f p * (fderiv ℝ f p) (1, 0)) + E2 7 (mom p) (B 1) * (2 * f p * (fderiv ℝ f p) (0, 1)) = E2 7 (mom p) (B 0) * (2 * f p * (fderiv ℝ f p) (1, 0)) + f p ^ 2 * E2 7 (dm1 p) (B 0) + (E2 7 (mom p) (B 1) * (2 * f p * (fderiv ℝ f p) (0, 1)) + f p ^ 2 * E2 7 (dm2 p) (B 1)) -/ ring
  --> ⊢ Continuous fun x => (E2 7 (mom x) (B 0) • (2 • f x ^ (2 - 1)) • fderiv ℝ f x + f x ^ 2 • (E2 7 (dm1 x) (B 0) • ContinuousLinearMap.fst ℝ ℝ ℝ + E2 7 (dm2 x) (B 0) • ContinuousLinearMap.snd ℝ ℝ ℝ)) (1, 0) + (E2 7 (mom x) (B 1) • (2 • f x ^ (2 - 1)) • fderiv ℝ f x + f x ^ 2 • (E2 7 (dm1 x) (B 1) • ContinuousLinearMap.fst ℝ ℝ ℝ + E2 7 (dm2 x) (B 1) • ContinuousLinearMap.snd ℝ ℝ ℝ)) (0, 1)
  · simp; unfold E2 dm1 dm2 mom; fun_prop

def dl (k : Fin 3) : Z2 := (((k.val + 2) % 3 : ℕ) - 1, ((k.val + 1) % 3 : ℕ) - 1)
def Match (B : Tile → ℕ → ℕ → ℕ → ℝ) : Prop := ∀ τ, ∀ j < 7, B τ 0 0 j = -B (τ + (0, 1)) 1 j 0 ∧
  ∑ i ∈ range 7, B τ 0 i j = -∑ i ∈ range 7, B (τ + (dl τ.2, 1)) 1 j i

lemma flux {B} (hB : Match B) {f : Space → ℝ} (t : Test f) :
    ∫ x, Dv (B (tile x)) (loc x) (f x) (fderiv ℝ f x (emb (lk (tile x).2 (1, 0)))) (fderiv ℝ f x (emb (lk (tile x).2 (0, 1)))) = 0 := by
  set G := fun x => Dv (B (tile x)) (loc x) (f x) (fderiv ℝ f x (emb (lk (tile x).2 (1, 0)))) (fderiv ℝ f x (emb (lk (tile x).2 (0, 1))))
  --> ⊢ integral volume G = 0
  by_cases I : Integrable G
  swap; /-> I : ¬Integrable G volume -/ exact integral_undef I
  --> I : Integrable G volume
  obtain ⟨J, hJ⟩ := Ch_int
  --> J : ℝ;  hJ : ∀ (τ : Tile) (f : Space → ℝ), ∫ (x : Space), f x = J * ∫ (p : ℝ × ℝ), f ((Ch τ) p)
  have S := hasSum_integral_iUnion (s := fun τ => tile ⁻¹' {τ}) (fun _ => tile_meas (.singleton _)) (pairwise_disjoint_fiber _) I.integrableOn
  --> S : HasSum (fun n => ∫ (x : Space) in tile ⁻¹' {n}, G x ∂volume) (∫ (x : Space) in ⋃ n, tile ⁻¹' {n}, G x ∂volume)
  rw [← Set.preimage_iUnion, Set.iUnion_of_singleton, Set.preimage_univ, setIntegral_univ] at S
  --> S : HasSum (fun n => ∫ (x : Space) in tile ⁻¹' {n}, G x ∂volume) (∫ (x : Space), G x ∂volume)
  let L (a) (γ : ℝ → ℝ × ℝ) (τ) := ∫ s in (0:ℝ)..1, E2 7 (mom (γ s)) (B τ a) * f (Ch τ (γ s)) ^ 2
  have k (τ) : ∫ x in tile ⁻¹' {τ}, G x = J * (L 1 (·, 1) τ - L 1 (·, 0) τ + L 0 (1, ·) τ - L 0 (0, ·) τ) := by
    obtain ⟨t', d⟩ := t.aff (emb ∘ₗ lk τ.2) (emb_inj.comp (lkE τ.2).injective) (emb (ctr τ.1)) (Ch τ) fun p => by simp [Ch_ap]
    --> t' : Test fun x => f ((Ch τ) x)
    --> d : ∀ (x v : ℝ × ℝ), (fderiv ℝ (fun x => f ((Ch τ) x)) x) v = (fderiv ℝ f ((Ch τ) x)) ((emb ∘ₗ lk τ.2) v)
    rw [← integral_indicator (tile_meas (.singleton _)), hJ τ]
    --> ⊢ J * ∫ (p : ℝ × ℝ), (tile ⁻¹' {τ}).indicator G ((Ch τ) p) = …
    refine congrArg _ (Eq.trans ?_ (Dv_int (B τ) t'))
    --> ⊢ … = ∫ (p : ℝ × ℝ) in Set.Icc 0 1, Dv (B τ) p (f ((Ch τ) p)) ((fderiv ℝ (fun x => f ((Ch τ) x)) p) (1, 0)) ((fderiv ℝ (fun x => f ((Ch τ) x)) p) (0, 1))
    rw [← integral_indicator measurableSet_Icc]
    --> ⊢ … = ∫ (x : ℝ × ℝ), (Set.Icc 0 1).indicator (fun p => …) x
    refine integral_congr_ae ?_
    --> ⊢ (fun p => …) =ᵐ[volume] (Set.Icc 0 1).indicator fun p => …
    filter_upwards [Measure.set_prod_ae_eq (Ioo_ae_eq_Icc (μ := volume) (a := (0:ℝ)) (b := 1)) (Ioo_ae_eq_Icc (μ := volume) (a := (0:ℝ)) (b := 1))] with p hp
    --> p : ℝ × ℝ;  hp : (Set.Ioo 0 1 ×ˢ Set.Ioo 0 1) p = (Set.Icc 0 1 ×ˢ Set.Icc 0 1) p
    --> ⊢ … = (Set.Icc 0 1).indicator (fun p => …) p
    rw [Set.Icc_prod_eq]
    --> ⊢ … = (Set.Icc 0.1 1.1 ×ˢ Set.Icc 0.2 1.2).indicator … p
    by_cases h : Sq p
    --> h : Sq p
    · have e := uniq (Ch_loc (Ch τ p)).symm (hp.mpr h) (loc_sq _)
      --> e : tile ((Ch τ) p) = τ
      rw [Set.indicator_of_mem (by exact e), Set.indicator_of_mem (by exact h)]
      --> ⊢ G ((Ch τ) p) = …
      simp [G, loc, e, d]
    --> h : ¬Sq p
    · rw [Set.indicator_of_notMem, Set.indicator_of_notMem (by exact h)]
      --> ⊢ (Ch τ) p ∉ tile ⁻¹' {τ}
      intro (e : tile _ = τ); /-> e : tile ((Ch τ) p) = τ  ⊢ False -/ exact h (by simpa [loc, e] using loc_sq (Ch τ p))
  have su (a γ) (h : ∀ s, 0 ≤ s ∧ s ≤ 1 → Sq (γ s)) : HasSum (L a γ) (∑' τ, L a γ τ) := by
    refine (summable_of_ne_finset_zero (s := (tile_fin (t.s.isCompact.cthickening (r := 1))).toFinset) fun τ hτ => ?_).hasSum
    --> τ : Tile;  hτ : τ ∉ ⋯.toFinset  ⊢ L a γ τ = 0
    have : Set.EqOn (f ∘ Ch τ) 0 (Set.Ioo 0 1 ×ˢ Set.Ioo 0 1) := fun p hp => by
      --> p : ℝ × ℝ;  hp : p ∈ Set.Ioo 0 1 ×ˢ Set.Ioo 0 1  ⊢ (f ∘ ⇑(Ch τ)) p = 0 p
      by_contra n
      --> n : ¬(f ∘ ⇑(Ch τ)) p = 0 p  ⊢ False
      exact hτ (Set.Finite.mem_toFinset _ |>.2 ⟨_, Metric.self_subset_cthickening _ (subset_tsupport f n), uniq (Ch_loc _).symm hp (loc_sq _)⟩)
    have := this.closure (t.c.comp (Ch τ).continuous) continuous_const
    --> this : Set.EqOn (f ∘ ⇑(Ch τ)) 0 (closure (Set.Ioo 0 1 ×ˢ Set.Ioo 0 1))
    rw [closure_prod_eq, closure_Ioo zero_ne_one] at this
    --> this : Set.EqOn (f ∘ ⇑(Ch τ)) 0 (Set.Icc 0 1 ×ˢ Set.Icc 0 1)
    refine (intervalIntegral.integral_congr fun s hs => ?_).trans intervalIntegral.integral_zero
    --> s : ℝ;  hs : s ∈ Set.uIcc 0 1  ⊢ E2 7 (mom (γ s)) (B τ a) * f ((Ch τ) (γ s)) ^ 2 = 0
    have : f _ = 0 := this (h s (by simpa using hs))
    --> this : f ((Ch τ) (γ s)) = 0
    simp [this]
  have sh (δ : Fin 3 → Z2) (σ : ℝ) (h : ∀ τ s, Ch (τ + (δ τ.2, 1)) (s, σ) = Ch τ (σ, s))
      (h2 : ∀ τ, ∀ j < 7, ∑ i ∈ range 7, σ ^ i * B τ 0 i j = -∑ i ∈ range 7, σ ^ i * B (τ + (δ τ.2, 1)) 1 j i) :
      ∑' τ, L 0 (σ, ·) τ = -∑' τ, L 1 (·, σ) τ := by
    let e : Tile ≃ Tile := ⟨fun τ => τ + (δ τ.2, 1), fun τ => τ - (δ (τ.2 - 1), 1), fun _ => by simp, fun _ => by simp⟩
    rw [← e.tsum_eq (L 1 _), ← tsum_neg]; congr 1; ext τ
    --> τ : Tile  ⊢ L 0 (fun x => (σ, x)) τ = -L 1 (fun x => (x, σ)) (e τ)
    simp only [L, ← intervalIntegral.integral_neg, e, Equiv.coe_fn_mk, h]
    --> ⊢ ∫ (s : ℝ) in 0..1, E2 7 (mom (σ, s)) (B τ 0) * f ((Ch τ) (σ, s)) ^ 2 = ∫ (x : ℝ) in 0..1, -(E2 7 (mom (x, σ)) (B (τ + (δ τ.2, 1)) 1) * f ((Ch τ) (σ, x)) ^ 2)
    congr 1; ext s; rw [← neg_mul, E2_swap 7 (mom (s, σ)) (fun i j => B _ 1 j i)]; congr 1
    --> s : ℝ
    --> ⊢ E2 7 (mom (σ, s)) (B τ 0) = -E2 7 (Prod.swap (mom (s, σ))) fun i j => B (τ + (δ τ.2, 1)) 1 j i
    rw [E2, E2, ← sum_neg_distrib]; /-> ⊢ ∑ j ∈ range 7, (mom (σ, s)).2 j * ∑ i ∈ range 7, (mom (σ, s)).1 i * B τ 0 i j = ∑ x ∈ range 7, -((Prod.swap (mom (s, σ))).2 x * ∑ i ∈ range 7, (Prod.swap (mom (s, σ))).1 i * B (τ + (δ τ.2, 1)) 1 x i) -/ exact rcongr fun j hj => by simp [h2 τ j hj]
  simp only [k] at S
  --> S : HasSum (fun n => J * (L 1 (fun x => (x, 1)) n - L 1 (fun x => (x, 0)) n + L 0 (fun x => (1, x)) n - L 0 (fun x => (0, x)) n)) (∫ (x : Space), G x ∂volume)
  refine (S.unique (((((su _ _ ?_).sub (su _ _ ?_)).add (su _ _ ?_)).sub (su _ _ ?_)).mul_left J)).trans ?_
  --> ⊢ ∀ (s : ℝ), 0 ≤ s ∧ s ≤ 1 → Sq (s, 1)
  iterate 4 (intro s h; simp [Sq, h])
  --> ⊢ J * (∑' (τ : Tile), L 1 (fun x => (x, 1)) τ - ∑' (τ : Tile), L 1 (fun x => (x, 0)) τ + ∑' (τ : Tile), L 0 (fun x => (1, x)) τ - ∑' (τ : Tile), L 0 (fun x => (0, x)) τ) = 0
  rw [sh dl 1 ?_ fun τ j h => by simpa using (hB τ j h).2, sh 0 0 ?_ fun τ j h => by simpa [sum_range_succ] using (hB τ j h).1]
  --> ⊢ J * (… + -∑' (τ : Tile), L 1 (fun x => (x, 1)) τ - -∑' (τ : Tile), L 1 (fun x => (x, 0)) τ) = 0
  · ring
  --> ⊢ ∀ (τ : Tile) (s : ℝ), (Ch (τ + (0 τ.2, 1))) (s, 0) = (Ch τ) (0, s)
  all_goals
    rintro ⟨c, k⟩ s; rw [Ch_ap, Ch_ap]; congr 1
    ext <;> fin_cases k <;> simp [lk_ap, ee, ctr, dl] <;> ring

variable {ι : Type} [Fintype ι] [DecidableEq ι]

def DvN (B : (ι → Tile) → (ι → ℝ × ℝ) → Tile → ℕ → ℕ → ℕ → ℝ) (F : (ι → Space) → ℝ) (i : ι) (τ : ι → Tile) (x : ι → Space) : ℝ :=
  Dv (B τ (fun j => (Ch (τ j)).symm (x j)) (τ i)) ((Ch (τ i)).symm (x i)) (F x)
    (fderiv ℝ F x (Pi.single i (emb (lk (τ i).2 (1, 0))))) (fderiv ℝ F x (Pi.single i (emb (lk (τ i).2 (0, 1)))))

lemma fluxN {B : (ι → Tile) → (ι → ℝ × ℝ) → Tile → ℕ → ℕ → ℕ → ℝ} {F : (ι → Space) → ℝ} (t : Test F) (i : ι) (hm : ∀ τ p, Match (B τ p))
    (hc : ∀ τ σ a k l, Continuous fun p => B τ p σ a k l) (hi : ∀ τ σ p q, (∀ j ≠ i, τ j = σ j ∧ p j = q j) → B τ p = B σ q) :
    HasI (fun x => DvN B F i (fun j => tile (x j)) x) 0 := by
  have I : Integrable fun x => DvN B F i (fun j => tile (x j)) x := by
    have a (τ) : Integrable (DvN B F i τ) := by
      refine Continuous.integrable_of_hasCompactSupport ?_ (t.s.mono fun x h e => h (by simp [DvN, Dv, e]))
      --> ⊢ Continuous (DvN B F i τ)
      have := t.c; have := t.dc (Pi.single i (emb (lk (τ i).2 (1, 0)))); have := t.dc (Pi.single i (emb (lk (τ i).2 (0, 1))))
      --> this✝¹ : Continuous F
      --> this✝ : Continuous fun x => (fderiv ℝ F x) (Pi.single i (emb ((lk (τ i).2) (1, 0))))
      --> this : Continuous fun x => (fderiv ℝ F x) (Pi.single i (emb ((lk (τ i).2) (0, 1))))
      unfold DvN Dv E2 mom dm1 dm2; fun_prop
    have := (integrableOn_finite_biUnion (f := fun x => DvN B F i (fun j => tile (x j)) x) (Set.Finite.pi fun j => tile_fin (t.s.isCompact.image (continuous_apply j)))
      (t := fun τ => (fun x j => tile (x j)) ⁻¹' {τ})).2 fun τ _ => (a τ).integrableOn.congr_fun (by rintro x rfl; /-> x : ι → Space;  x✝ : (fun x j => tile (x j)) x ∈ Set.univ.pi fun j => tile '' (fun p => p j) '' tsupport F  ⊢ DvN B F i ((fun x j => tile (x j)) x) x = (fun x => DvN B F i (fun j => tile (x j)) x) x -/ rfl)
        (MeasurableSet.preimage (.singleton _) (by fun_prop))
    --> this : IntegrableOn (fun x => DvN B F i (fun j => tile (x j)) x) (⋃ i ∈ Set.univ.pi fun j => tile '' (fun p => p j) '' tsupport F, (fun x j => tile (x j)) ⁻¹' {i}) volume
    refine (integrableOn_iff_integrable_of_support_subset fun x h => ?_).1 this
    --> x : ι → Space;  h : x ∈ Function.support fun x => DvN B F i (fun j => tile (x j)) x
    --> ⊢ x ∈ ⋃ i ∈ Set.univ.pi fun j => tile '' (fun p => p j) '' tsupport F, (fun x j => tile (x j)) ⁻¹' {i}
    exact Set.mem_biUnion (fun j _ => ⟨_, ⟨x, subset_tsupport _ fun e => h (by simp [DvN, Dv, e]), rfl⟩, rfl⟩) rfl
  refine ⟨I, ?_⟩
  --> ⊢ ∫ (x : ι → Space), DvN B F i (fun j => tile (x j)) x = 0
  obtain ⟨m, h, h1, h2⟩ := split_one i
  --> m : Space × ({ j // ¬j = i } → Space) ≃ᵐ (ι → Space)
  --> h : MeasurePreserving (⇑m) (volume.prod volume) volume
  --> h1 : ∀ (p : Space × ({ j // ¬j = i } → Space)), m p i = p.1
  --> h2 : ∀ (p : Space × ({ j // ¬j = i } → Space)) (j : ι) (h : j ≠ i), m p j = p.2 ⟨j, h⟩
  rw [← (I.hasI.fub h).e]
  --> ⊢ ∫ (x : { j // ¬j = i } → Space) (y : Space), DvN B F i (fun j => tile (m (y, x) j)) (m (y, x)) = 0
  refine integral_eq_zero_of_ae (.of_forall fun z => ?_)
  --> z : { j // ¬j = i } → Space
  --> ⊢ (fun x => ∫ (y : Space), DvN B F i (fun j => tile (m (y, x) j)) (m (y, x))) z = 0 z
  obtain ⟨t', d⟩ := t.aff (LinearMap.single ℝ (fun _ => Space) i) (Pi.single_injective (M := fun _ => Space) i) (m (0, z)) (fun y => m (y, z)) fun y => by
    --> y : Space  ⊢ m (y, z) = (LinearMap.single ℝ (fun x => Space) i) y + m (0, z)
    funext j; /-> j : ι  ⊢ m (y, z) j = ((LinearMap.single ℝ (fun x => Space) i) y + m (0, z)) j -/ by_cases e : j = i <;> simp [e, h1, h2]
  --> t' : Test fun x => F (m (x, z))
  --> d : ∀ (x v : Space), (fderiv ℝ (fun x => F (m (x, z))) x) v = (fderiv ℝ F (m (x, z))) ((LinearMap.single ℝ (fun x => Space) i) v)
  refine Eq.trans ?_ (flux (hm (fun j => tile (m (0, z) j)) fun j => loc (m (0, z) j)) t')
  --> ⊢ … = ∫ (x : Space), Dv (B (fun j => tile (m (0, z) j)) (fun j => loc (m (0, z) j)) (tile x)) (loc x) (F (m (x, z))) ((fderiv ℝ (fun x => F (m (x, z))) x) (emb ((lk (tile x).2) (1, 0)))) ((fderiv ℝ (fun x => F (m (x, z))) x) (emb ((lk (tile x).2) (0, 1))))
  dsimp only; congr 1; ext y
  --> y : Space
  --> ⊢ DvN B F i (fun j => tile (m (y, z) j)) (m (y, z)) = Dv (B (fun j => tile (m (0, z) j)) (fun j => loc (m (0, z) j)) (tile y)) (loc y) (F (m (y, z))) ((fderiv ℝ (fun x => F (m (x, z))) y) (emb ((lk (tile y).2) (1, 0)))) ((fderiv ℝ (fun x => F (m (x, z))) y) (emb ((lk (tile y).2) (0, 1))))
  rw [DvN, hi _ (fun j => tile (m (0, z) j)) _ (fun j => loc (m (0, z) j)) fun j e => by simp [h2, e, loc]]
  --> ⊢ Dv (B (fun j => tile (m (0, z) j)) (fun j => loc (m (0, z) j)) (tile (m (y, z) i))) ((Ch (tile (m (y, z) i))).symm (m (y, z) i)) (F (m (y, z))) ((fderiv ℝ F (m (y, z))) (Pi.single i (emb ((lk (tile (m (y, z) i)).2) (1, 0))))) ((fderiv ℝ F (m (y, z))) (Pi.single i (emb ((lk (tile (m (y, z) i)).2) (0, 1))))) = …
  simp only [d, h1]; rfl

lemma kin_eq (L : Space →ₗ[ℝ] ℝ) (k) : 1 / 2 * ∑ j, L (EuclideanSpace.single j 1) ^ 2 =
    2 / 10.85 ^ 2 * (L (emb (lk k (1, 0))) ^ 2 + L (emb (lk k (1, 0))) * L (emb (lk k (0, 1))) + L (emb (lk k (0, 1))) ^ 2) := by
  have (p : _) : emb p = emb p 0 • EuclideanSpace.single 0 1 + emb p 1 • EuclideanSpace.single 1 1 := by ext i; /-> i : Fin 2  ⊢ (emb p).ofLp i = (… + …).ofLp i -/ fin_cases i <;> simp
  rw [this (lk k (1, 0)), this (lk k (0, 1))]
  simp only [map_add, map_smul, emb0, emb1, smul_eq_mul, Fin.sum_univ_two]
  fin_cases k <;> simp [lk_ap, ee] <;> ring_nf <;> rw [s3] <;> ring

lemma moire_Ch (τ p) : moire (Ch τ p) = Vloc p := by
  have w (s u : ℝ) (n : ℤ) (h : s = 10.85 * √3 / 6 * (u + 3 * n)) : wave s = Real.cos (2 * Real.pi / 3 * u + Real.pi / 4) := by
    rw [← Real.cos_add_int_mul_two_pi _ n, wave, h]; congr 1; field_simp; /-> ⊢ 3 * (4 ^ 2 * (u + 3 * ↑n) + 6) = 6 * (4 * u * 2 + 3 + 4 * 3 * ↑n * 2) -/ ring
  obtain ⟨c, k⟩ := τ
  --> c : Z2;  k : Fin 3  ⊢ moire ((Ch (c, k)) p) = Vloc p
  rw [moire, w _ (2 * (lk k p).1 - (lk k p).2) c.1, w _ (2 * (lk k p).2 - (lk k p).1) c.2, w _ (-(lk k p).1 - (lk k p).2) (-c.1 - c.2)]
  --> ⊢ -2 * 394e-4 * (Real.cos (2 * Real.pi / 3 * (2 * ((lk k) p).1 - ((lk k) p).2) + Real.pi / 4) + Real.cos (2 * Real.pi / 3 * (2 * ((lk k) p).2 - ((lk k) p).1) + Real.pi / 4) + Real.cos (2 * Real.pi / 3 * (-((lk k) p).1 - ((lk k) p).2) + Real.pi / 4)) = Vloc p
  · rw [Vloc]; congr 1; /-> ⊢ … + … = ∑ r ∈ range 3, Real.cos (al r 0 * p.1 + al r 1 * p.2 + Real.pi / 4) -/ fin_cases k <;> simp [sum_range_succ, al, lk_ap, ee] <;> ring_nf
  --> ⊢ (-√3 * ((Ch (c, k)) p).ofLp 0 - ((Ch (c, k)) p).ofLp 1) / 2 = 10.85 * √3 / 6 * (-((lk k) p).1 - ((lk k) p).2 + 3 * ↑(-c.1 - c.2))
  all_goals simp [Ch_ap, emb0, emb1, ctr]; ring
end
end

/-! ## The pointwise local-energy inequality -/
section
set_option maxHeartbeats 1000000
set_option maxRecDepth 10000
noncomputable section
open MeasureTheory Finset Numerics

structure Pt where (k t : ℕ) (p : ℝ × ℝ) (x y : ℝ)
def Pt.ok (A : Pt) : Prop := A.k < 3 ∧ A.t < top + 1 ∧ Sq A.p
def P0 : Pt := ⟨0, top + 1, 0, 0, 0⟩
section
variable (u : ℝ) (d : ℕ) (A B : Pt)
def Zq := QF (fun r => E2 7 (mom A.p) (zz d A.k A.t r)) u A.x A.y
def gx := A.x - aa A.t * (A.p.1 - A.p.2 / 2) * u
def gy := A.y - aa A.t * (A.p.2 - A.p.1 / 2) * u
def Bq (k t m k2 : ℕ) (q : ℝ × ℝ) (a i j : ℕ) := E2 7 (mom q) fun i2 j2 => bb d k t m k2 a i2 j2 i j
def Sd (m k2 : ℕ) (q : ℝ × ℝ) := Zq u d A + Dv (Bq d A.k A.t m k2 q) A.p u (gx u A) (gy u A)
def L3 (c : ℕ → ℝ) := c 0 * u ^ 2 + c 1 * (u * A.x) + c 2 * (u * A.y)
def W3 (P : Mo) := E2 7 P (zz d A.k A.t 3) * A.x ^ 2 + E2 7 P (zz d A.k A.t 4) * (A.x * A.y) + E2 7 P (zz d A.k A.t 5) * A.y ^ 2
def fe (w a : ℕ) := E2 4 (mom A.p) (ft w a A.k A.t)
def Kq (w : ℕ) := ∑ a ∈ range (nn w), ∑ b ∈ range (nn w), if df w a b = d then gm w a b * (fw w A.t * fe A w a * (fw w B.t * fe B w b)) else 0
def MM (a b : ℕ) := E2 7 (mom A.p) (sM A.k A.t a b)
def Ph := ∑ a ∈ range (nn 1), if od 1 a = d then L3 u A (fun r => MM A r (3 + a)) * fe B 1 a +
  u ^ 2 * ∑ b ∈ range (nn 1), (if od 1 a = od 1 b then MM A (3 + a) (3 + b) * (fe B 1 a * fe B 1 b) else 0) else 0
def Kt := u ^ 2 * (Kq d A B 0 + Kq d A B 1) + om A.t * (om B.t * Ph u d A B - om B.t * Ph u d P0 B)
def Aq := QF (fun r => E2 7 (mom A.p) (sA A.k A.t r)) u A.x A.y

lemma fp_ev (w a) : E2 7 (mom A.p) (fp w a A.k A.t) = fe A w a := E2_pad ..
lemma ff_ev (a b) : E2 7 (mom A.p) (ff a b A.k A.t) = if od 1 a = od 1 b then fe A 1 a * fe A 1 b else 0 := by
  unfold ff; rw [E2_ite, E2_dg]; /-> ⊢ (if od 1 a = od 1 b then E4 4 (mom A.p) (mom A.p) fun i2 j2 i1 j1 => ft 1 a A.k A.t i1 j1 * ft 1 b A.k A.t i2 j2 else E2 7 (mom A.p) fun i j => 0) = … -/ simp [E4, fe]
lemma pin_eq (k t a k2 t2 i2 j2 i j) : pin k t a k2 t2 i2 j2 i j = ∑ b ∈ range (nn 1), if od 1 a = od 1 b then sM k t (3 + a) (3 + b) i j * ff a b k2 t2 i2 j2 else 0 := by
  rw [pin, ite_eq_right_iff, snz, sum_eq_zero_iff]
  --> ⊢ (∀ i_1 ∈ range (nn 1), (if od 1 a ≠ od 1 i_1 ∨ sM k t (3 + a) (3 + i_1) i j = 0 then 0 else 1) = 0) → 0 = …
  refine fun h => (sum_eq_zero fun b hb => ?_).symm
  --> h : ∀ i_1 ∈ range (nn 1), (if od 1 a ≠ od 1 i_1 ∨ sM k t (3 + a) (3 + i_1) i j = 0 then 0 else 1) = 0
  --> b : ℕ;  hb : b ∈ range (nn 1)
  --> ⊢ (if od 1 a = od 1 b then sM k t (3 + a) (3 + b) i j * ff a b k2 t2 i2 j2 else 0) = 0
  have := h b hb
  --> this : (if od 1 a ≠ od 1 b ∨ sM k t (3 + a) (3 + b) i j = 0 then 0 else 1) = 0
  simp only [ite_eq_left_iff, one_ne_zero, imp_false, not_not] at this
  --> this : od 1 a ≠ od 1 b ∨ sM k t (3 + a) (3 + b) i j = 0
  rcases this with e | e <;> simp [e]
lemma phi_ev (r) : E4 7 (mom A.p) (mom B.p) (phi d A.k A.t B.k B.t r) = ∑ a ∈ range (nn 1), if od 1 a = d then MM A r (3 + a) * fe B 1 a +
    (if r = 0 then ∑ b ∈ range (nn 1), (if od 1 a = od 1 b then MM A (3 + a) (3 + b) * (fe B 1 a * fe B 1 b) else 0) else 0) else 0 := by
  unfold E4 phi; simp only [pin_eq, E2_sum, E2_ite, E2_add, E2_mul, E2_mul', E2_zero, fp_ev, ff_ev, MM]
  simp +contextual only [if_true]
lemma Ph_eq : Ph u d A B = L3 u A fun r => E4 7 (mom A.p) (mom B.p) (phi d A.k A.t B.k B.t r) := by
  simp only [phi_ev, L3, Ph, sum_mul, ← sum_add_distrib]
  refine rcongr fun a _ => ?_
  --> a : ℕ;  x✝ : a < nn 1  ⊢ (long)
  by_cases h : od 1 a = d <;> simp [h]; ring
lemma Ph0_eq : Ph u d P0 B = E2 7 (mom B.p) (phi0 d B.k B.t) * u ^ 2 := by
  unfold phi0; /-> ⊢ Ph u d P0 B = (E2 7 (mom B.p) fun i2 j2 => phi d 0 (top + 1) B.k B.t 0 i2 j2 0 0) * u ^ 2 -/ simp [Ph_eq, L3, P0, E4]
lemma kk_ev : E4 4 (mom A.p) (mom B.p) (kk d A.k A.t B.k B.t) = Kq d A B 0 + Kq d A B 1 := by
  trans ∑ w ∈ range 2, Kq d A B w
  swap; /-> ⊢ ∑ w ∈ range 2, Kq d A B w = Kq d A B 0 + Kq d A B 1 -/ simp [sum_range_succ]
  --> ⊢ E4 4 (mom A.p) (mom B.p) (kk d A.k A.t B.k B.t) = ∑ w ∈ range 2, Kq d A B w
  unfold E4 kk gf; simp only [E2_sum, E2_ite, E2_mul, E2_mul', E2_zero]
  --> ⊢ (∑ x ∈ range 2, fw x A.t * fw x B.t * ∑ x_1 ∈ range (nn x), E2 4 (mom A.p) (ft x x_1 A.k A.t) * ∑ x_2 ∈ range (nn x), if df x x_1 x_2 = d then gm x x_1 x_2 * E2 4 (mom B.p) (ft x x_2 B.k B.t) else 0) = ∑ w ∈ range 2, Kq d A B w
  simp only [mul_sum, Kq, fe]
  --> ⊢ ∑ x ∈ range 2, ∑ x_1 ∈ range (nn x), ∑ i ∈ range (nn x), fw x A.t * fw x B.t * (E2 4 (mom A.p) (ft x x_1 A.k A.t) * if df x x_1 i = d then gm x x_1 i * E2 4 (mom B.p) (ft x i B.k B.t) else 0) = ∑ w ∈ range 2, ∑ a ∈ range (nn w), ∑ b ∈ range (nn w), if df w a b = d then gm w a b * (fw w A.t * E2 4 (mom A.p) (ft w a A.k A.t) * (fw w B.t * E2 4 (mom B.p) (ft w b B.k B.t))) else 0
  refine rcongr fun w _ => rcongr fun a _ => rcongr fun b _ => ?_
  --> w : ℕ;  x✝² : w < 2;  a : ℕ;  x✝¹ : a < nn w;  b : ℕ;  x✝ : b < nn w
  --> ⊢ fw w A.t * fw w B.t * (E2 4 (mom A.p) (ft w a A.k A.t) * if df w a b = d then gm w a b * E2 4 (mom B.p) (ft w b B.k B.t) else 0) = …
  split_ifs <;> ring
lemma Kt_eq : Kt u d A B = L3 u A fun r => E4 7 (mom A.p) (mom B.p) (kt d A.k A.t B.k B.t r) := by
  have (a b : ℝ) : (if a = 0 then 0 else a * b) = a * b := by split_ifs with h <;> simp [h]
  rw [Kt, Ph0_eq, Ph_eq, ← kk_ev]
  --> ⊢ u ^ 2 * E4 4 (mom A.p) (mom B.p) (kk d A.k A.t B.k B.t) + om A.t * ((om B.t * L3 u A fun r => E4 7 (mom A.p) (mom B.p) (phi d A.k A.t B.k B.t r)) - om B.t * (E2 7 (mom B.p) (phi0 d B.k B.t) * u ^ 2)) = …
  unfold kt; simp only [this]; simp [L3, E4]; ring

variable {d A B}
lemma Sd_eq (H : Fa1) (hd : d < 19) (hA : A.ok) {m k2} (hm : m < top + 1) (hk : k2 < 3) (q) :
    Sd u d A m k2 q = L3 u A (fun r => E4 7 (mom A.p) (mom q) (side d A.k A.t m k2 r)) + W3 d A (mom A.p) := by
  have e : E4 7 (mom A.p) (mom q) (side d A.k A.t m k2 0) = E2 7 (mom q) fun i j =>
      (if i = 0 ∧ j = 0 then E2 7 (mom A.p) (zz d A.k A.t 0) else 0) + E2 7 (dm1 A.p) (bb d A.k A.t m k2 0 i j) + E2 7 (dm2 A.p) (bb d A.k A.t m k2 1 i j)
      - aa A.t * ((2 * A.p.1 - A.p.2) * E2 7 (mom A.p) (bb d A.k A.t m k2 0 i j) + (2 * A.p.2 - A.p.1) * E2 7 (mom A.p) (bb d A.k A.t m k2 1 i j)) := by
    refine E2_congr fun i hi j hj => ?_
    --> i : ℕ;  hi : i < 7;  j : ℕ;  hj : j < 7  ⊢ E2 7 (mom A.p) (side d A.k A.t m k2 0 i j) = …
    have z (a ha l hl) := (H.b d hd _ hA.1 _ hA.2.1 m hm k2 hk i hi j hj l hl).1 a ha
    --> z : ∀ a < 2, ∀ l < 7, bb d A.k A.t m k2 a i j 6 l = 0 ∧ bb d A.k A.t m k2 a i j l 6 = 0
    have z1 (a ha) := E2_s1 (bb d A.k A.t m k2 a i j) A.p fun l hl => (z a ha l hl).1
    --> z1 : ∀ a < 2, (E2 7 (mom A.p) fun i_1 j_1 => if 0 < i_1 then bb d A.k A.t m k2 a i j (i_1 - 1) j_1 else 0) = A.p.1 * E2 7 (mom A.p) (bb d A.k A.t m k2 a i j)
    have z2 (a ha) := E2_s2 (bb d A.k A.t m k2 a i j) A.p fun l hl => (z a ha l hl).2
    --> z2 : ∀ a < 2, (E2 7 (mom A.p) fun i_1 j_1 => if 0 < j_1 then bb d A.k A.t m k2 a i j i_1 (j_1 - 1) else 0) = A.p.2 * E2 7 (mom A.p) (bb d A.k A.t m k2 a i j)
    unfold side; simp [-mul_ite, E2_d1, E2_d2, z1, z2]; ring
  simp only [L3, e]
  unfold Sd Dv Bq side; simp only [E2_comm]; simp [E4, Zq, QF, W3, gx, gy]; ring

lemma empty_ok (H : Fa1) (hd : d < 19) (hA : A.ok) (h : d = 0 → A.t = 0) : 0 ≤ Sd u d A 0 0 0 := by
  refine (ctl (m := 8) (by omega) hA.2.2 (fun P => QF (fun r => E2 7 P (ec d A.k A.t r)) u A.x A.y) (by simp only [QF]; /-> ⊢ Aff fun P => E2 7 P (ec d A.k A.t 0) * u ^ 2 + E2 7 P (ec d A.k A.t 1) * (u * A.x) + E2 7 P (ec d A.k A.t 2) * (u * A.y) + E2 7 P (ec d A.k A.t 3) * A.x ^ 2 + E2 7 P (ec d A.k A.t 4) * (A.x * A.y) + E2 7 P (ec d A.k A.t 5) * A.y ^ 2 -/ affine)
    fun p hp q hq => bad3_ok ((H.e d hd _ hA.1 _ hA.2.1 p hp q hq).resolve_left (by tauto)) u A.x A.y).trans_eq ?_
  --> ⊢ QF (fun r => E2 7 (mom A.p) (ec d A.k A.t r)) u A.x A.y = Sd u d A 0 0 0
  rw [Sd_eq u H hd hA (by omega) (by omega)]
  --> ⊢ … = (L3 u A fun r => E4 7 (mom A.p) (mom 0) (side d A.k A.t 0 0 r)) + W3 d A (mom A.p)
  unfold ec; simp [QF, L3, W3, E4]; ring

lemma pair_ok0 (H : Fa1) (hl : ¬ng d < d) (hd : d < 19) (hA : A.ok) (hB : B.ok) {c c2} (hc : c < top + 2) (hc2 : c2 < top + 2) (e : min c top = A.t) (e2 : min c2 top = B.t)
    (h : d = 0 → c = c2 ∧ c ≠ 0) : 0 ≤ lam * vs (qv (bl d A.k B.k) A.p B.p) * u ^ 2 - Kt u d A B - Kt u (ng d) B A
      + uu d c2 * Sd u d A (min (B.t + min d 1) top) B.k B.p + uu d c * Sd u (ng d) B (min (A.t + min (ng d) 1) top) A.k A.p := by
  obtain ⟨m, m2, k⟩ := H.p d hd _ hA.1 _ hB.1 c hc c2 hc2
  --> m : 0 < pm d c c2;  m2 : 0 < pm d c2 c;  k : pres d A.k B.k c c2 = 0
  rw [pres, if_neg (by omega)] at k
  --> k : pbad d A.k B.k c c2 (pm d c c2) (pm d c2 c) = 0
  simp only [pbad, sum_eq_zero_iff, mem_range, e, e2, ctt] at k
  let T (P Q r) := E4 7 P Q (pc d A.k B.k c c2 r)
  let F (P Q) := L3 u A (T P Q) + T P Q 3 * (u * B.x) + T P Q 4 * (u * B.y) + uu d c2 * W3 d A P + uu d c * W3 (ng d) B Q
  have K := ctl m2 hB.2.2 (F (mom A.p)) (by simp only [F, T, L3, W3]; affine) fun p2 h1 q2 h2 =>
    ctl m hA.2.2 (F · _) (by simp only [F, T, L3, W3]; affine) fun p h3 q h4 => by
      --> p2 : ℕ;  h1 : p2 < 7 * pm d c2 c;  q2 : ℕ;  h2 : q2 < 7 * pm d c2 c;  p : ℕ;  h3 : p < 7 * pm d c c2
      --> q : ℕ;  h4 : q < 7 * pm d c c2
      --> ⊢ 0 ≤ F (ct (pm d c c2) p, ct (pm d c c2) q) (ct (pm d c2 c) p2, ct (pm d c2 c) q2)
      have := bad5_ok (k p2 h1 q2 h2 p h3 q h4) u A.x A.y B.x B.y
      simp only [F, T, L3, W3, ← E2_comm]; simp only [E2]; linear_combination this
  --> K : 0 ≤ F (mom A.p) (mom B.p)
  clear k
  obtain ⟨k1, k2⟩ := H.kap d hd _ hA.1 _ hB.1 c hc c2 hc2
  --> k1 : ∑ r ∈ range 5, kap d A.k B.k c c2 r ≤ 1
  --> k2 : ∀ r < 5, 0 ≤ kap d A.k B.k c c2 r ∧ vg d A.k B.k c c2 r / 4 < nv ∧ ∀ a < 5, ∀ b < 5, qf (vlx (vg d A.k B.k c c2 r) 0 a) (vlx (vg d A.k B.k c c2 r) 1 a) (vlx (vg d A.k B.k c c2 r) 0 b) (vlx (vg d A.k B.k c c2 r) 1 b) = qf (bl d A.k B.k 0 a) (bl d A.k B.k 1 a) (bl d A.k B.k 0 b) (bl d A.k B.k 1 b)
  have V : ∑ x ∈ range 5, kap d A.k B.k c c2 x * E4 7 (mom A.p) (mom B.p) (vtx (vg d A.k B.k c c2 x)) ≤ vs (qv (bl d A.k B.k) A.p B.p) := by
    refine le_trans ?_ (mul_le_of_le_one_left (vs_nn _) k1)
    --> ⊢ … ≤ (∑ r ∈ range 5, kap d A.k B.k c c2 r) * vs (qv (bl d A.k B.k) A.p B.p)
    rw [sum_mul]; refine sum_le_sum fun x hx => ?_
    --> x : ℕ;  hx : x ∈ range 5  ⊢ … ≤ kap d A.k B.k c c2 x * vs (qv (bl d A.k B.k) A.p B.p)
    obtain ⟨a, b, c⟩ := k2 x (mem_range.1 hx)
    --> hc : c✝ < top + 2;  e : min c✝ top = A.t;  h : d = 0 → c✝ = c2 ∧ c✝ ≠ 0;  m : 0 < pm d c✝ c2
    --> m2 : 0 < pm d c2 c✝;  k1 : ∑ r ∈ range 5, kap d A.k B.k c✝ c2 r ≤ 1
    --> k2 : ∀ r < 5, 0 ≤ kap d A.k B.k c✝ c2 r ∧ vg d A.k B.k c✝ c2 r / 4 < nv ∧ ∀ a < 5, ∀ b < 5, qf (vlx (vg d A.k B.k c✝ c2 r) 0 a) (vlx (vg d A.k B.k c✝ c2 r) 1 a) (vlx (vg d A.k B.k c✝ c2 r) 0 b) (vlx (vg d A.k B.k c✝ c2 r) 1 b) = …
    --> a : 0 ≤ kap d A.k B.k c✝ c2 x;  b : vg d A.k B.k c✝ c2 x / 4 < nv
    --> c : ∀ a < 5, ∀ b < 5, qf (vlx (vg d A.k B.k c✝ c2 x) 0 a) (vlx (vg d A.k B.k c✝ c2 x) 1 a) (vlx (vg d A.k B.k c✝ c2 x) 0 b) (vlx (vg d A.k B.k c✝ c2 x) 1 b) = qf (bl d A.k B.k 0 a) (bl d A.k B.k 1 a) (bl d A.k B.k 0 b) (bl d A.k B.k 1 b)
    --> ⊢ kap d A.k B.k c✝ c2 x * E4 7 (mom A.p) (mom B.p) (vtx (vg d A.k B.k c✝ c2 x)) ≤ kap d A.k B.k c✝ c2 x * vs (qv (bl d A.k B.k) A.p B.p)
    exact mul_le_mul_of_nonneg_left ((vtx_le H b hA.2.2 hB.2.2).trans_eq (congrArg vs (rcongr fun i hi => rcongr fun j hj => by rw [c i hi j hj]))) a
  rw [Sd_eq u H hd hA (by omega) hB.1, Sd_eq u H (H.d.2.2 d hd).2.2.1 hB (by omega) hA.1, Kt_eq, Kt_eq]
  --> ⊢ 0 ≤ ((… - L3 u A fun r => E4 7 (mom A.p) (mom B.p) (kt d A.k A.t B.k B.t r)) - L3 u B fun r => E4 7 (mom B.p) (mom A.p) (kt (ng d) B.k B.t A.k A.t r)) + uu d c2 * ((L3 u A fun r => E4 7 (mom A.p) (mom B.p) (side d A.k A.t (min (B.t + min d 1) top) B.k r)) + W3 d A (mom A.p)) + uu d c * ((L3 u B fun r => E4 7 (mom B.p) (mom A.p) (side (ng d) B.k B.t (min (A.t + min (ng d) 1) top) A.k r)) + W3 (ng d) B (mom B.p))
  have t (r) : T (mom A.p) (mom B.p) r = (if r = 0 then lam * ∑ x ∈ range 5, kap d A.k B.k c c2 x * E4 7 (mom A.p) (mom B.p) (vtx (vg d A.k B.k c c2 x)) else 0) +
      (if r < 3 then E4 7 (mom A.p) (mom B.p) (half d A.k A.t B.k B.t (uu d c2) r) else 0) +
      (if r = 0 ∨ 2 < r then E4 7 (mom B.p) (mom A.p) (half (ng d) B.k B.t A.k A.t (uu d c) (r - 2)) else 0) := by
    rw [← E2_comm 7 (mom B.p)]; unfold T pc
    simp only [E4, e, e2, E2_sum, E2_ite, E2_add, E2_mul, E2_zero]
  have hf (P Q d k t k2 t2 u r) : E4 7 P Q (half d k t k2 t2 u r) = u * E4 7 P Q (side d k t (min (t2 + min d 1) top) k2 r) - E4 7 P Q (kt d k t k2 t2 r) := by
    unfold half; /-> ⊢ (E4 7 P Q fun i2 j2 i j => u * side d k t (min (t2 + min d 1) top) k2 r i2 j2 i j - kt d k t k2 t2 r i2 j2 i j) = … -/ simp only [E4, E2_sub, E2_mul]
  simp [F, L3, t, hf] at K
  have := H.om.2.1
  --> this : 0 ≤ lam
  generalize vs _ = v at V ⊢
  --> v : ℝ
  --> V : ∑ x ∈ range 5, kap d A.k B.k c c2 x * E4 7 (mom A.p) (mom B.p) (vtx (vg d A.k B.k c c2 x)) ≤ v
  --> ⊢ 0 ≤ ((lam * v * u ^ 2 - …) - …) + … + …
  simp only [L3]; linear_combination K + lam * u ^ 2 * V

lemma pair_ok (H : Fa1) (hd : d < 19) (hA : A.ok) (hB : B.ok) {c c2} (hc : c < top + 2) (hc2 : c2 < top + 2) (e : min c top = A.t) (e2 : min c2 top = B.t)
    (h : d = 0 → c = c2 ∧ c ≠ 0) : 0 ≤ lam * vs (qv (bl d A.k B.k) A.p B.p) * u ^ 2 - Kt u d A B - Kt u (ng d) B A
      + uu d c2 * Sd u d A (min (B.t + min d 1) top) B.k B.p + uu d c * Sd u (ng d) B (min (A.t + min (ng d) 1) top) A.k A.p := by
  by_cases l : ng d < d
  swap; /-> l : ¬ng d < d -/ exact pair_ok0 u H l hd hA hB hc hc2 e e2 h
  --> l : ng d < d
  obtain ⟨_, _, n, x, y, i⟩ := H.d.2.2 d hd
  --> left✝¹ : dx d ≤ 6;  left✝ : dy d ≤ 6;  n : ng d < 19;  x : dx (ng d) + dx d = 6
  --> y : dy (ng d) + dy d = 6;  i : ∀ e < 19, d = e ∨ dx d ≠ dx e ∨ dy d ≠ dy e
  obtain ⟨_, _, n2, x2, y2, _⟩ := H.d.2.2 _ n
  --> left✝¹ : dx (ng d) ≤ 6;  left✝ : dy (ng d) ≤ 6;  n2 : ng (ng d) < 19
  --> x2 : dx (ng (ng d)) + dx (ng d) = 6;  y2 : dy (ng (ng d)) + dy (ng d) = 6
  --> right✝ : ∀ e < 19, ng d = e ∨ dx (ng d) ≠ dx e ∨ dy (ng d) ≠ dy e
  have a : ng (ng d) = d := by have := i _ n2; /-> this : d = ng (ng d) ∨ dx d ≠ dx (ng (ng d)) ∨ dy d ≠ dy (ng (ng d)) -/ omega
  have b : ng d ≠ 0 := fun z => by
    --> z : ng d = 0  ⊢ False
    have := i 0 (by omega); have := H.d.1; have := H.d.2.1
    --> this✝¹ : d = 0 ∨ dx d ≠ dx 0 ∨ dy d ≠ dy 0;  this✝ : dx 0 = 3;  this : dy 0 = 3
    rw [z] at x y; /-> x : dx 0 + dx d = 6;  y : dy 0 + dy d = 6 -/ omega
  have := pair_ok0 u H (by omega) n hB hA hc2 hc e2 e fun z => (b z).elim
  --> this : 0 ≤ lam * vs (qv (bl (ng d) B.k A.k) B.p A.p) * u ^ 2 - Kt u (ng d) B A - Kt u (ng (ng d)) A B + uu (ng d) c * Sd u (ng d) B (min (A.t + min (ng d) 1) top) A.k A.p + uu (ng d) c2 * Sd u (ng (ng d)) A (min (B.t + min (ng (ng d)) 1) top) B.k B.p
  have v : uu (ng d) = uu d := by unfold uu; /-> ⊢ (fun c => if top < c then 0 else 1 / ↑(c + min (ng d) 1)) = fun c => if top < c then 0 else 1 / ↑(c + min d 1) -/ rw [show min (ng d) 1 = min d 1 by omega]
  have q : qv (bl (ng d) B.k A.k) B.p A.p = qv (bl d A.k B.k) A.p B.p := by
    rify at x y
    --> x : ↑(dx (ng d)) + ↑(dx d) = 6;  y : ↑(dy (ng d)) + ↑(dy d) = 6
    simp [qv, sum_range_succ, xv, bl, qf, eq_sub_of_add_eq x, eq_sub_of_add_eq y]; ring
  rw [a, v, q] at this
  --> this : 0 ≤ lam * vs (qv (bl d A.k B.k) A.p B.p) * u ^ 2 - Kt u (ng d) B A - Kt u d A B + uu d c * … + uu d c2 * Sd u d A (min (B.t + min d 1) top) B.k B.p
  generalize vs _ = w at this ⊢
  --> w : ℝ;  this : 0 ≤ lam * w * u ^ 2 - Kt u (ng d) B A - Kt u d A B + … + …
  --> ⊢ 0 ≤ lam * w * u ^ 2 - Kt u d A B - Kt u (ng d) B A + … + …
  linear_combination this

lemma one_ok2 (H : Fa1) (hA : A.ok) : (∑ d ∈ range 19, Zq u d A) + om A.t * (Aq u A - Aq u P0) + u ^ 2 * (∑ a ∈ range (nn 0), gl a * fe A 0 a)
    + u ^ 2 * (Kq 0 A A 0 + Kq 0 A A 1) + ∑ d ∈ range 19, om A.t * Ph u d P0 A ≤
    2 / 10.85 ^ 2 * (gx u A ^ 2 + gx u A * gy u A + gy u A ^ 2) + (Vloc A.p - mu) * u ^ 2 := by
  have := one_ok H hA.1 hA.2.1 hA.2.2 u A.x A.y
  --> this : 0 ≤ Vloc A.p * u ^ 2 + QF (fun r => E2 7 (mom A.p) (oc A.k A.t r)) u A.x A.y
  have e : Aq u P0 = sM 0 (top + 1) 0 0 0 0 * u ^ 2 := by simp [Aq, P0, QF, sA, sum_range_succ]
  unfold oc selfc kin at this
  simp only [E2_sub, E2_ite, E2_add, E2_dg] at this
  simp [QF, fp_ev, kk_ev] at this
  rw [e]
  --> ⊢ ∑ d ∈ range 19, Zq u d A + om A.t * (Aq u A - sM 0 (top + 1) 0 0 0 0 * u ^ 2) + … + u ^ 2 * (Kq 0 A A 0 + Kq 0 A A 1) + … ≤ …
  simp only [Zq, Aq, QF, Ph0_eq, sum_add_distrib, ← mul_sum, ← sum_mul, gx, gy]
  linear_combination this
end

variable {ι : Type} [Fintype ι] [DecidableEq ι]

lemma jensen {n} {D : ℕ → ℕ → ℝ} (h : psd n D) (w : ι → ℝ) (w0 : ∀ i, 0 ≤ w i) (w1 : ∑ i, w i ≤ 1) (f : ι → ℕ → ℝ) :
    ∑ a ∈ range n, ∑ b ∈ range n, (∑ i, w i * f i a) * D a b * (∑ i, w i * f i b) ≤ ∑ i, w i * ∑ a ∈ range n, ∑ b ∈ range n, f i a * D a b * f i b := by
  let m (a) := ∑ i, w i * f i a
  refine sub_nonneg.1 ((add_nonneg (sum_nonneg (s := univ) fun i _ => mul_nonneg (w0 i) (h fun a => f i a - m a)) (mul_nonneg (sub_nonneg.2 w1) (h m))).trans_eq ?_)
  --> ⊢ ∑ i, w i * ∑ i_1 ∈ range n, ∑ j ∈ range n, (f i i_1 - m i_1) * D i_1 j * (f i j - m j) + (1 - ∑ i, w i) * ∑ i ∈ range n, ∑ j ∈ range n, m i * D i j * m j = … - ∑ a ∈ range n, ∑ b ∈ range n, (∑ i, w i * f i a) * D a b * ∑ i, w i * f i b
  simp only [mul_sum (range n), sum_comm (s := (univ : Finset ι)) (t := range n), ← sum_add_distrib, ← sum_sub_distrib]
  --> ⊢ ∑ x ∈ range n, ∑ x_1 ∈ range n, (∑ x_2, w x_2 * ((f x_2 x - m x) * D x x_1 * (f x_2 x_1 - m x_1)) + (1 - ∑ i, w i) * (m x * D x x_1 * m x_1)) = ∑ x ∈ range n, ∑ x_1 ∈ range n, (∑ x_2, w x_2 * (f x_2 x * D x x_1 * f x_2 x_1) - (∑ i, w i * f i x) * D x x_1 * ∑ i, w i * f i x_1)
  refine rcongr fun a _ => rcongr fun b _ => ?_
  --> a : ℕ;  x✝¹ : a < n;  b : ℕ;  x✝ : b < n
  --> ⊢ ∑ x, w x * ((f x a - m a) * D a b * (f x b - m b)) + (1 - ∑ i, w i) * (m a * D a b * m b) = ∑ x, w x * (f x a * D a b * f x b) - (∑ i, w i * f i a) * D a b * ∑ i, w i * f i b
  have (i : _) : w i * ((f i a - m a) * D a b * (f i b - m b)) = w i * (f i a * D a b * f i b) - w i * f i a * (D a b * m b) - w i * f i b * (D a b * m a) + w i * (m a * D a b * m b) := by ring
  simp only [this, sum_add_distrib, sum_sub_distrib, ← sum_mul]; simp only [m]; /-> ⊢ ∑ x, w x * (f x a * D a b * f x b) - (∑ i, w i * f i a) * (D a b * ∑ i, w i * f i b) - (∑ i, w i * f i b) * (D a b * ∑ i, w i * f i a) + (∑ i, w i) * ((∑ i, w i * f i a) * D a b * ∑ i, w i * f i b) + (1 - ∑ i, w i) * ((∑ i, w i * f i a) * D a b * ∑ i, w i * f i b) = … -/ ring

lemma star_ok (H : Fa1) (u : ℝ) {A : Pt} (hk : A.k < 3) (ht : A.t < top + 2) (hp : Sq A.p) (B : ι → Pt) (w : ℕ → ι → ℝ) (w0 : ∀ d i, 0 ≤ w d i) (w1 : ∀ d, ∑ i, w d i ≤ 1)
    (M : ℕ → ℝ) (hM : ∀ a, M a = ∑ j, w (od 1 a) j * fe (B j) 1 a) :
    0 ≤ Aq u A + (∑ d ∈ range 19, ∑ j, w d j * Ph u d A (B j)) + u ^ 2 * ∑ a ∈ range (nn 1), ∑ b ∈ range (nn 1), gm 1 a b * (M a * M b) := by
  obtain ⟨m, k⟩ := H.s _ hk _ ht
  --> m : 0 < sm A.t
  --> k : ∀ p < 7 * sm A.t, ∀ q < 7 * sm A.t, psd (3 + nn 1) fun a b => ∑ j ∈ range 7, ctt (sm A.t) q j * ∑ i ∈ range 7, ctt (sm A.t) p i * sM A.k A.t a b i j
  have P : psd (3 + nn 1) (MM A) := fun x => by
    simpa [MM] using ctl m hp _ (.e2 fun i j => ∑ a ∈ range (3 + nn 1), ∑ b ∈ range (3 + nn 1), x a * sM A.k A.t a b i j * x b)
      fun p hp q hq => by simp only [E2_sum, E2_mul, E2_mul']; exact k p hp q hq x
  have s (a ha) := (H.s2 a ha).2 _ hk _ ht
  --> s : ∀ a < nn 1, ∀ i < 7, ∀ j < 7, (∀ r < 3, sM A.k A.t (3 + a) r i j = 0) ∧ ∀ b < nn 1, od 1 a = od 1 b ∧ gm 1 a b = 0 ∨ od 1 a ≠ od 1 b ∧ sM A.k A.t (3 + a) (3 + b) i j = if i = 0 ∧ j = 0 then gm 1 a b else 0
  have P2 (z v : ℕ → ℝ) : 0 ≤ (∑ a ∈ range 3, ∑ b ∈ range 3, z a * MM A a b * z b) + (∑ b ∈ range (nn 1), ∑ a ∈ range 3, z a * MM A a (3 + b) * v b)
      + ∑ a ∈ range (nn 1), ∑ b ∈ range (nn 1), v a * MM A (3 + a) (3 + b) * v b := by
    refine (P fun a => if a < 3 then z a else v (a - 3)).trans_eq ?_
    --> ⊢ (∑ i ∈ range (3 + nn 1), ∑ j ∈ range (3 + nn 1), (if i < 3 then z i else v (i - 3)) * MM A i j * if j < 3 then z j else v (j - 3)) = …
    simp only [sum_range_add _ 3 (nn 1)]; congr 1
    --> ⊢ ∑ x ∈ range 3, ((∑ j ∈ range 3, (if x < 3 then z x else v (x - 3)) * MM A x j * if j < 3 then z j else v (j - 3)) + ∑ x_1 ∈ range (nn 1), (if x < 3 then z x else v (x - 3)) * MM A x (3 + x_1) * if 3 + x_1 < 3 then z (3 + x_1) else v (3 + x_1 - 3)) = …
    · simp [sum_range_succ, sum_add_distrib]
    --> ⊢ ∑ x ∈ range (nn 1), ((∑ j ∈ range 3, (if 3 + x < 3 then z (3 + x) else v (3 + x - 3)) * MM A (3 + x) j * if j < 3 then z j else v (j - 3)) + ∑ x_1 ∈ range (nn 1), (if 3 + x < 3 then z (3 + x) else v (3 + x - 3)) * MM A (3 + x) (3 + x_1) * if 3 + x_1 < 3 then z (3 + x_1) else v (3 + x_1 - 3)) = …
    refine rcongr fun a ha => ?_
    --> a : ℕ;  ha : a < nn 1
    --> ⊢ ((∑ j ∈ range 3, (if 3 + a < 3 then z (3 + a) else v (3 + a - 3)) * MM A (3 + a) j * if j < 3 then z j else v (j - 3)) + ∑ x ∈ range (nn 1), (if 3 + a < 3 then z (3 + a) else v (3 + a - 3)) * MM A (3 + a) (3 + x) * if 3 + x < 3 then z (3 + x) else v (3 + x - 3)) = …
    have (r : _) (hr : r < 3) : MM A (3 + a) r = 0 := (E2_congr fun i hi j hj => (s a ha i hi j hj).1 r hr).trans (E2_zero ..)
    simp [sum_range_succ, this]
  let Z (d) (f : ℕ → ℝ) := ∑ a ∈ range (nn 1), if od 1 a = d then ∑ b ∈ range (nn 1), (if od 1 a = od 1 b then MM A (3 + a) (3 + b) * (f a * f b) else 0) else 0
  have hZ (d f) : Z d f = ∑ a ∈ range (nn 1), ∑ b ∈ range (nn 1), (if od 1 a = d then f a else 0) * MM A (3 + a) (3 + b) * (if od 1 b = d then f b else 0) := by
    refine rcongr fun a _ => ?_
    --> a : ℕ;  x✝ : a < nn 1
    --> ⊢ (if od 1 a = d then ∑ b ∈ range (nn 1), if od 1 a = od 1 b then MM A (3 + a) (3 + b) * (f a * f b) else 0 else 0) = …
    split_ifs with h
    --> h : od 1 a = d
    --> ⊢ (∑ b ∈ range (nn 1), …) = ∑ x ∈ range (nn 1), f a * MM A (3 + a) (3 + x) * if od 1 x = d then f x else 0
    · exact rcongr fun b _ => by split_ifs <;> first | omega | ring
    --> h : ¬od 1 a = d  ⊢ 0 = ∑ x ∈ range (nn 1), 0 * MM A (3 + a) (3 + x) * if od 1 x = d then f x else 0
    · simp
  have e (d a) : (if od 1 a = d then M a else 0) = ∑ j, w d j * if od 1 a = d then fe (B j) 1 a else 0 := by split_ifs with h <;> simp [hM, h]
  let L (d) (f : ℕ → ℝ) := ∑ a ∈ range (nn 1), L3 u A (fun r => MM A r (3 + a)) * if od 1 a = d then f a else 0
  have J (d) : L d M + u ^ 2 * Z d M ≤ ∑ j, w d j * Ph u d A (B j) := by
    have a : Z d M ≤ ∑ j, w d j * Z d (fe (B j) 1) := by
      simp only [hZ, e]; /-> ⊢ (∑ x ∈ range (nn 1), ∑ x_1 ∈ range (nn 1), (∑ j, w d j * if od 1 x = d then fe (B j) 1 x else 0) * MM A (3 + x) (3 + x_1) * ∑ j, w d j * if od 1 x_1 = d then fe (B j) 1 x_1 else 0) ≤ ∑ x, w d x * ∑ a ∈ range (nn 1), ∑ b ∈ range (nn 1), (if od 1 a = d then fe (B x) 1 a else 0) * MM A (3 + a) (3 + b) * if od 1 b = d then fe (B x) 1 b else 0 -/ exact jensen (fun v => by simpa using P2 0 v) _ (w0 d) (w1 d) _
    have b : L d M = ∑ j, w d j * L d (fe (B j) 1) := by
      simp only [L, e, mul_sum]; rw [sum_comm]; /-> ⊢ ∑ y, ∑ x ∈ range (nn 1), (L3 u A fun r => MM A r (3 + x)) * (w d y * if od 1 x = d then fe (B y) 1 x else 0) = ∑ x, ∑ i ∈ range (nn 1), w d x * ((L3 u A fun r => MM A r (3 + i)) * if od 1 i = d then fe (B x) 1 i else 0) -/ simp only [mul_left_comm]
    have c (j) : Ph u d A (B j) = L d (fe (B j) 1) + u ^ 2 * Z d (fe (B j) 1) := by
      simp only [L, Z]; rw [mul_sum, ← sum_add_distrib]; /-> ⊢ Ph u d A (B j) = ∑ x ∈ range (nn 1), (((L3 u A fun r => MM A r (3 + x)) * if od 1 x = d then fe (B j) 1 x else 0) + u ^ 2 * if od 1 x = d then ∑ b ∈ range (nn 1), if od 1 x = od 1 b then MM A (3 + x) (3 + b) * (fe (B j) 1 x * fe (B j) 1 b) else 0 else 0) -/ exact rcongr fun a _ => by split_ifs <;> simp
    simp only [c, mul_add, sum_add_distrib, mul_left_comm _ (u ^ 2), ← mul_sum]; /-> ⊢ L d M + u ^ 2 * Z d M ≤ ∑ x, w d x * L d (fe (B x) 1) + u ^ 2 * ∑ i, w d i * Z d (fe (B i) 1) -/ linear_combination b + u ^ 2 * a
  grw [← sum_le_sum fun d _ => J d]
  --> ⊢ 0 ≤ Aq u A + ∑ i ∈ range 19, (L i M + u ^ 2 * Z i M) + …
  refine (P2 (fun r => if r = 0 then u else if r = 1 then A.x else A.y) fun a => u * M a).trans_eq ?_
  --> ⊢ (∑ a ∈ range 3, ∑ b ∈ range 3, (if a = 0 then u else if a = 1 then A.x else A.y) * MM A a b * if b = 0 then u else if b = 1 then A.x else A.y) + ∑ b ∈ range (nn 1), ∑ a ∈ range 3, (if a = 0 then u else if a = 1 then A.x else A.y) * MM A a (3 + b) * (u * M b) + ∑ a ∈ range (nn 1), ∑ b ∈ range (nn 1), u * M a * MM A (3 + a) (3 + b) * (u * M b) = …
  rw [add_assoc, add_assoc]; congr 1
  --> ⊢ (∑ a ∈ range 3, ∑ b ∈ range 3, (if a = 0 then u else if a = 1 then A.x else A.y) * MM A a b * if b = 0 then u else if b = 1 then A.x else A.y) = Aq u A
  · unfold Aq sA; simp [QF, sum_range_succ, MM]; ring
  --> ⊢ ∑ b ∈ range (nn 1), ∑ a ∈ range 3, (if a = 0 then u else if a = 1 then A.x else A.y) * MM A a (3 + b) * (u * M b) + ∑ a ∈ range (nn 1), ∑ b ∈ range (nn 1), u * M a * MM A (3 + a) (3 + b) * (u * M b) = ∑ i ∈ range 19, (L i M + u ^ 2 * Z i M) + u ^ 2 * ∑ a ∈ range (nn 1), ∑ b ∈ range (nn 1), gm 1 a b * (M a * M b)
  simp only [L, Z, mul_sum, ← sum_add_distrib]
  rw [sum_comm (s := range 19), ← sum_add_distrib]
  refine rcongr fun a ha => ?_
  --> a : ℕ;  ha : a < nn 1
  --> ⊢ ∑ a_1 ∈ range 3, (if a_1 = 0 then u else if a_1 = 1 then A.x else A.y) * MM A a_1 (3 + a) * (u * M a) + … = ∑ x ∈ range 19, (((L3 u A fun r => MM A r (3 + a)) * if od 1 a = x then M a else 0) + u ^ 2 * if od 1 a = x then ∑ b ∈ range (nn 1), if od 1 a = od 1 b then MM A (3 + a) (3 + b) * (M a * M b) else 0 else 0) + ∑ i ∈ range (nn 1), u ^ 2 * (gm 1 a i * (M a * M i))
  simp only [sum_add_distrib, mul_ite, mul_zero, sum_ite_eq, mem_range, (H.od 1 (by omega) a ha).1, if_true, add_assoc]
  --> ⊢ … = (L3 u A fun r => MM A r (3 + a)) * M a + ((u ^ 2 * …) + …)
  congr 1
  --> ⊢ ∑ a_1 ∈ range 3, (if a_1 = 0 then u else if a_1 = 1 then A.x else A.y) * MM A a_1 (3 + a) * (u * M a) = (L3 u A fun r => MM A r (3 + a)) * M a
  · simp [sum_range_succ, L3]; /-> ⊢ u * MM A 0 (3 + a) * (u * M a) + A.x * MM A 1 (3 + a) * (u * M a) + A.y * MM A 2 (3 + a) * (u * M a) = (MM A 0 (3 + a) * u ^ 2 + MM A 1 (3 + a) * (u * A.x) + MM A 2 (3 + a) * (u * A.y)) * M a -/ ring
  --> ⊢ ∑ b ∈ range (nn 1), u * M a * MM A (3 + a) (3 + b) * (u * M b) = (u ^ 2 * ∑ b ∈ range (nn 1), if od 1 a = od 1 b then MM A (3 + a) (3 + b) * (M a * M b) else 0) + ∑ i ∈ range (nn 1), u ^ 2 * (gm 1 a i * (M a * M i))
  rw [mul_sum, ← sum_add_distrib]; refine rcongr fun b hb => ?_
  --> b : ℕ;  hb : b < nn 1  ⊢ … = (u ^ 2 * …) + u ^ 2 * (gm 1 a b * (M a * M b))
  split_ifs with h
  --> h : od 1 a = od 1 b
  --> ⊢ … = u ^ 2 * (MM A (3 + a) (3 + b) * (M a * M b)) + u ^ 2 * (gm 1 a b * (M a * M b))
  · rw [(((s a ha 0 (by omega) 0 (by omega)).2 b hb).resolve_right (fun x => x.1 h)).2]; /-> ⊢ … = … + u ^ 2 * (0 * (M a * M b)) -/ ring
  --> h : ¬od 1 a = od 1 b
  --> ⊢ u * M a * MM A (3 + a) (3 + b) * (u * M b) = u ^ 2 * 0 + u ^ 2 * (gm 1 a b * (M a * M b))
  · rw [MM, E2_congr fun i hi j hj => (((s a ha i hi j hj).2 b hb).resolve_left (fun x => h x.1)).2]; simp; /-> ⊢ u * M a * gm 1 a b * (u * M b) = u ^ 2 * (gm 1 a b * (M a * M b)) -/ ring

def dv (d : ℕ) : Z2 := (dx d - 3, dy d - 3)
lemma dv0 (H : Fa1) : dv 0 = 0 := by simp [dv, H.d.1, H.d.2.1]
lemma dv_inj (H : Fa1) {d e} (hd : d < 19) (he : e < 19) : dv d = dv e ↔ d = e :=
  ⟨fun h => by have := (H.d.2.2 d hd).2.2.2.2.2 e he; simp [dv] at h; omega, congrArg dv⟩
lemma dv_z (H : Fa1) {d} (hd : d < 19) : dv d = 0 ↔ d = 0 := by rw [← dv0 H, dv_inj H hd (by omega)]
lemma dv_ng (H : Fa1) {d} (hd : d < 19) : ng d < 19 ∧ dv (ng d) = -dv d := by
  obtain ⟨_, _, _, _, _, _⟩ := H.d.2.2 d hd; simp [dv]; /-> left✝⁴ : dx d ≤ 6;  left✝³ : dy d ≤ 6;  left✝² : ng d < 19;  left✝¹ : dx (ng d) + dx d = 6;  left✝ : dy (ng d) + dy d = 6;  right✝ : ∀ e < 19, d = e ∨ dx d ≠ dx e ∨ dy d ≠ dy e  ⊢ ng d < 19 ∧ ↑(dx (ng d)) - 3 = 3 - ↑(dx d) ∧ ↑(dy (ng d)) - 3 = 3 - ↑(dy d) -/ omega

def oth (c : ι → Z2) (i : ι) (z : Z2) : Finset ι := (univ.filter fun j => c j = z).erase i
lemma mem_oth {c : ι → Z2} {i j z} : j ∈ oth c i z ↔ j ≠ i ∧ c j = z := by simp [oth]
lemma sum_oth (H : Fa1) (c : ι → Z2) (i) (f : ℕ → ι → ℝ) : ∑ d ∈ range 19, ∑ j ∈ oth c i (c i + dv d), f d j =
    (∑ d ∈ range 19, ∑ j, if c j = c i + dv d then f d j else 0) - f 0 i := by
  trans ∑ d ∈ range 19, ((∑ j, if c j = c i + dv d then f d j else 0) - if d = 0 then f d i else 0)
  swap; /-> ⊢ ∑ d ∈ range 19, ((∑ j, …) - if d = 0 then f d i else 0) = (∑ d ∈ range 19, ∑ j, if c j = c i + dv d then f d j else 0) - f 0 i -/ simp
  --> ⊢ … = ∑ d ∈ range 19, ((∑ j, …) - if d = 0 then f d i else 0)
  refine rcongr fun d hd => ?_
  --> d : ℕ;  hd : d < 19
  --> ⊢ ∑ j ∈ oth c i (c i + dv d), f d j = (∑ j, if c j = c i + dv d then f d j else 0) - if d = 0 then f d i else 0
  rw [← sum_filter, oth]; split_ifs with h
  --> h : d = 0  ⊢ ∑ j ∈ {j | c j = c i + dv d}.erase i, f d j = ∑ j with c j = c i + dv d, f d j - f d i
  · exact sum_erase_eq_sub (by simp [h, dv0 H])
  --> h : ¬d = 0  ⊢ ∑ j ∈ {j | c j = c i + dv d}.erase i, f d j = ∑ j with c j = c i + dv d, f d j - 0
  · rw [erase_eq_of_notMem (by simp [dv_z H hd, h]), sub_zero]
lemma card_oth (c : ι → Z2) (i j) : #(oth c i (c j)) = #(oth c j (c j)) + if c i = c j then 0 else 1 := by
  have : 0 < #(univ.filter fun l => c l = c j) := card_pos.2 ⟨j, by simp⟩
  simp only [oth, card_erase_eq_ite, mem_filter_univ]; /-> ⊢ (if c i = c j then #{j_1 | c j_1 = c j} - 1 else #{j_1 | c j_1 = c j}) = (if True then #{j_1 | c j_1 = c j} - 1 else #{j_1 | c j_1 = c j}) + if c i = c j then 0 else 1 -/ split_ifs <;> omega

def av (k : ι → ℕ) (p : ι → ℝ × ℝ) (S : Finset ι) (F : ℕ → ℕ → ℝ × ℝ → ℝ) : ℝ :=
  (if S = ∅ then 1 else 0) * F 0 0 0 + ∑ j ∈ S, (#S : ℝ)⁻¹ * F (min #S top) (k j) (p j)

lemma interp (H : Fa1) (d n) {R X : ℝ} (h : ∀ c < top + 2, min c top = min n top → 0 ≤ R + uu d c * X) : 0 ≤ R + ((n + min d 1 : ℕ) : ℝ)⁻¹ * X := by
  have := H.om.1
  --> this : 0 < top
  by_cases l : top < n
  --> l : top < n
  · have a := h top (by omega) (by omega); have b := h (top + 1) (by omega) (by omega)
    --> a : 0 ≤ R + uu d top * X;  b : 0 ≤ R + uu d (top + 1) * X
    simp [uu] at b
    --> b : 0 ≤ R
    rw [uu, if_neg (by omega), one_div] at a
    --> a : 0 ≤ R + (↑(top + min d 1))⁻¹ * X
    rcases le_total 0 X with x | x
    --> x : 0 ≤ X
    · positivity
    --> x : X ≤ 0
    · exact a.trans (add_le_add le_rfl (mul_le_mul_of_nonpos_right (by gcongr) x))
  --> l : ¬top < n
  · simpa only [uu, if_neg l, one_div] using h n (by omega) rfl

section
variable (H : Fa1) (u : ℝ) (c : ι → Z2) (A : ι → Pt) (hA : ∀ i, (A i).ok) (ht : ∀ i, (A i).t = min #(oth c i (c i)) top)
  (Λ : Finset Z2) (hΛ : ∀ i, ∀ d < 19, c i - dv d ∈ Λ)

include H hA ht in
lemma pair_sum (v : ι → ι → ℝ) (v0 : ∀ i j, 0 ≤ v i j) (hv : ∀ i j d, c j = c i + dv d → v i j = vs (qv (bl d (A i).k (A j).k) (A i).p (A j).p)) :
    ∑ i, ∑ d ∈ range 19, ∑ j ∈ oth c i (c i + dv d), Kt u d (A i) (A j) ≤ lam * u ^ 2 / 2 * (∑ i, ∑ j ∈ univ.erase i, v i j) +
    ∑ i, ∑ d ∈ range 19, av (fun j => (A j).k) (fun j => (A j).p) (oth c i (c i + dv d)) (Sd u d (A i)) := by
  let S (f : ι → ℕ → ι → ℝ) := ∑ i, ∑ d ∈ range 19, ∑ j ∈ oth c i (c i + dv d), f i d j
  let X (i d j) := (#(oth c i (c i + dv d)) : ℝ)⁻¹ * Sd u d (A i) (min #(oth c i (c i + dv d)) top) (A j).k (A j).p
  have sw (f) : S (fun i d j => f j (ng d) i) = S f := by
    simp only [S]; rw [sum_comm, sum_comm (s := univ)]
    --> ⊢ ∑ y ∈ range 19, ∑ x, ∑ x_1 ∈ oth c x (c x + dv y), f x_1 (ng y) x = ∑ y ∈ range 19, ∑ x, ∑ j ∈ oth c x (c x + dv y), f x y j
    have a (d) (hd : d ∈ range 19) : ng d ∈ range 19 := mem_range.2 (dv_ng H (mem_range.1 hd)).1
    have b (d) (hd : d ∈ range 19) : ng (ng d) = d := by
      have x := dv_ng H (mem_range.1 hd); have y := dv_ng H x.1
      --> x : ng d < 19 ∧ dv (ng d) = -dv d;  y : ng (ng d) < 19 ∧ dv (ng (ng d)) = -dv (ng d)
      rw [← dv_inj H y.1 (mem_range.1 hd), y.2, x.2, neg_neg]
    refine sum_nbij' ng ng a a b b fun d hd => sum_comm' fun i j => ?_
    --> d : ℕ;  hd : d ∈ range 19;  i j : ι
    --> ⊢ i ∈ univ ∧ j ∈ oth c i (c i + dv d) ↔ i ∈ oth c j (c j + dv (ng d)) ∧ j ∈ univ
    simp only [mem_oth, (dv_ng H (mem_range.1 hd)).2, mem_univ, eq_add_neg_iff_add_eq]; /-> ⊢ True ∧ j ≠ i ∧ c j = c i + dv d ↔ (i ≠ j ∧ c i + dv d = c j) ∧ True -/ tauto
  have k : 0 ≤ S fun i d j => lam * u ^ 2 * v i j - Kt u d (A i) (A j) - Kt u (ng d) (A j) (A i) + X i d j + X j (ng d) i := by
    refine sum_nonneg fun i _ => sum_nonneg fun d hd => sum_nonneg fun j hj => ?_
    --> i : ι;  x✝ : i ∈ univ;  d : ℕ;  hd : d ∈ range 19;  j : ι;  hj : j ∈ oth c i (c i + dv d)
    --> ⊢ 0 ≤ (fun i d j => …) i d j
    rw [mem_range] at hd
    --> hd : d < 19
    have e := (mem_oth.1 hj).2
    --> e : c j = c i + dv d
    obtain ⟨n1, n2⟩ := dv_ng H hd
    --> n1 : ng d < 19;  n2 : dv (ng d) = -dv d
    have tp := H.om.1
    --> tp : 0 < top
    have cp : 0 < #(oth c i (c j)) := card_pos.2 ⟨j, e ▸ hj⟩
    have e' : c j + dv (ng d) = c i := by simp [e, n2]
    have z : c i = c j ↔ d = 0 := by simp [e, dv_z H hd]
    have z' : ng d = 0 ↔ d = 0 := by rw [← dv_z H n1, n2, neg_eq_zero, dv_z H hd]
    have c1 : #(oth c i (c j)) = #(oth c j (c j)) + min d 1 := by rw [card_oth]; simp only [z]; /-> ⊢ (#(oth c j (c j)) + if d = 0 then 0 else 1) = #(oth c j (c j)) + min d 1 -/ split_ifs <;> omega
    have c2 : #(oth c j (c i)) = #(oth c i (c i)) + min d 1 := by rw [card_oth]; simp only [eq_comm.trans z]; /-> ⊢ (#(oth c i (c i)) + if d = 0 then 0 else 1) = #(oth c i (c i)) + min d 1 -/ split_ifs <;> omega
    have P (a ha b hb e1 e2 h) := pair_ok u H hd (hA i) (hA j) (c := a) (c2 := b) ha hb (Eq.trans e1 (ht i).symm) (Eq.trans e2 (ht j).symm) h
    --> P : ∀ a < top + 2, ∀ b < top + 2, min a top = min (#(oth c i (c i))) top → min b top = min (#(oth c j (c j))) top → (d = 0 → a = b ∧ a ≠ 0) → 0 ≤ lam * vs (qv (bl d (A i).k (A j).k) (A i).p (A j).p) * u ^ 2 - Kt u d (A i) (A j) - Kt u (ng d) (A j) (A i) + uu d b * Sd u d (A i) (min ((A j).t + min d 1) top) (A j).k (A j).p + uu d a * Sd u (ng d) (A j) (min ((A i).t + min (ng d) 1) top) (A i).k (A i).p
    rw [← hv i j d e, show min ((A j).t + min d 1) top = min #(oth c i (c j)) top by rw [ht]; /-> ⊢ min (min (#(oth c j (c j))) top + min d 1) top = min (#(oth c i (c j))) top -/ omega,
      show min ((A i).t + min (ng d) 1) top = min #(oth c j (c i)) top by rw [ht]; omega, mul_right_comm] at P
    --> P : ∀ a < top + 2, ∀ b < top + 2, … → … → (d = 0 → a = b ∧ a ≠ 0) → 0 ≤ lam * u ^ 2 * v i j - Kt u d (A i) (A j) - Kt u (ng d) (A j) (A i) + uu d b * Sd u d (A i) (min (#(oth c i (c j))) top) (A j).k (A j).p + uu d a * Sd u (ng d) (A j) (min (#(oth c j (c i))) top) (A i).k (A i).p
    simp only [X, ← e, e']
    --> ⊢ 0 ≤ … + (↑(#(oth c i (c j))))⁻¹ * Sd u d (A i) (min (#(oth c i (c j))) top) (A j).k (A j).p + (↑(#(oth c j (c i))))⁻¹ * Sd u (ng d) (A j) (min (#(oth c j (c i))) top) (A i).k (A i).p
    generalize Sd u d (A i) _ _ _ = x, Sd u (ng d) (A j) _ _ _ = y, lam * u ^ 2 * v i j - Kt u d (A i) (A j) - Kt u (ng d) (A j) (A i) = R at P ⊢
    --> x y R : ℝ
    --> P : ∀ a < top + 2, ∀ b < top + 2, … → … → (d = 0 → a = b ∧ a ≠ 0) → 0 ≤ R + uu d b * x + uu d a * y
    --> ⊢ 0 ≤ R + (↑(#(oth c i (c j))))⁻¹ * x + (↑(#(oth c j (c i))))⁻¹ * y
    rw [c1, c2]
    --> ⊢ 0 ≤ R + (↑(#(oth c j (c j)) + min d 1))⁻¹ * x + (↑(#(oth c i (c i)) + min d 1))⁻¹ * y
    by_cases d0 : d = 0
    --> d0 : d = 0
    · rw [show #(oth c i (c i)) = #(oth c j (c j)) by rw [z.2 d0]; omega, add_assoc, ← mul_add]
      --> ⊢ 0 ≤ R + (↑(#(oth c j (c j)) + min d 1))⁻¹ * (x + y)
      exact interp H _ _ fun a ha e => by linarith [P a ha a ha (by rw [z.2 d0]; omega) e fun _ => ⟨rfl, by omega⟩]
    --> d0 : ¬d = 0
    · refine interp H _ _ fun a ha e => ?_
      --> a : ℕ;  ha : a < top + 2;  e : min a top = min (#(oth c i (c i))) top
      --> ⊢ 0 ≤ R + (↑(#(oth c j (c j)) + min d 1))⁻¹ * x + uu d a * y
      rw [add_right_comm]
      --> ⊢ 0 ≤ R + uu d a * y + (↑(#(oth c j (c j)) + min d 1))⁻¹ * x
      exact interp H _ _ fun b hb f => by linarith [P a ha b hb e f fun h => (d0 h).elim]
  have k1 := sw X; have k2 := sw fun i d j => Kt u d (A i) (A j)
  --> k1 : (S fun i d j => X j (ng d) i) = S X
  --> k2 : (S fun i d j => (fun i d j => Kt u d (A i) (A j)) j (ng d) i) = S fun i d j => Kt u d (A i) (A j)
  have k3 : S X ≤ ∑ i, ∑ d ∈ range 19, av (fun j => (A j).k) (fun j => (A j).p) (oth c i (c i + dv d)) (Sd u d (A i)) := by
    refine sum_le_sum fun i _ => sum_le_sum fun d hd => le_add_of_nonneg_left ?_
    --> i : ι;  x✝ : i ∈ univ;  d : ℕ;  hd : d ∈ range 19
    --> ⊢ 0 ≤ (if oth c i (c i + dv d) = ∅ then 1 else 0) * Sd u d (A i) 0 0 0
    split_ifs with h <;> simp
    --> h : oth c i (c i + dv d) = ∅  ⊢ 0 ≤ Sd u d (A i) 0 0 0
    exact empty_ok u H (mem_range.1 hd) (hA i) fun e => by simp [e, dv0 H] at h; /-> e : d = 0;  h : oth c i (c i) = ∅  ⊢ (A i).t = 0 -/ simp [ht, h]
  have k4 : S (fun i _ j => v i j) ≤ ∑ i, ∑ j ∈ univ.erase i, v i j := by
    refine sum_le_sum fun i _ => ?_
    --> i : ι;  x✝ : i ∈ univ
    --> ⊢ ∑ d ∈ range 19, ∑ j ∈ oth c i (c i + dv d), (fun i x j => v i j) i d j ≤ ∑ j ∈ univ.erase i, v i j
    rw [← sum_biUnion]
    --> ⊢ ∑ x ∈ (range 19).biUnion fun d => oth c i (c i + dv d), v i x ≤ ∑ j ∈ univ.erase i, v i j
    · exact sum_le_sum_of_subset_of_nonneg (biUnion_subset.2 fun d _ => erase_subset_erase _ (subset_univ _)) fun _ _ _ => v0 _ _
    --> ⊢ (↑(range 19)).PairwiseDisjoint fun d => oth c i (c i + dv d)
    · exact fun d hd e he n => disjoint_left.2 fun j a b => n ((dv_inj H (mem_range.1 hd) (mem_range.1 he)).1 (add_left_cancel ((mem_oth.1 a).2.symm.trans (mem_oth.1 b).2)))
  --> k4 : (S fun i x j => v i j) ≤ ∑ i, ∑ j ∈ univ.erase i, v i j
  clear_value X
  simp only [S, sum_add_distrib, sum_sub_distrib, ← mul_sum] at k k1 k2 k3 k4
  --> k3 : ∑ i, ∑ d ∈ range 19, ∑ j ∈ oth c i (c i + dv d), X i d j ≤ …
  --> k : 0 ≤ lam * u ^ 2 * ∑ i, ∑ i_1 ∈ range 19, ∑ i_2 ∈ oth c i (c i + dv i_1), v i i_2 - ∑ x, ∑ x_1 ∈ range 19, ∑ x_2 ∈ oth c x (c x + dv x_1), Kt u x_1 (A x) (A x_2) - ∑ x, ∑ x_1 ∈ range 19, ∑ x_2 ∈ oth c x (c x + dv x_1), Kt u (ng x_1) (A x_2) (A x) + ∑ x, ∑ x_1 ∈ range 19, ∑ x_2 ∈ oth c x (c x + dv x_1), X x x_1 x_2 + ∑ x, ∑ x_1 ∈ range 19, ∑ x_2 ∈ oth c x (c x + dv x_1), X x_2 (ng x_1) x
  --> k1 : ∑ x, ∑ x_1 ∈ range 19, ∑ x_2 ∈ oth c x (c x + dv x_1), X x_2 (ng x_1) x = ∑ i, ∑ d ∈ range 19, ∑ j ∈ oth c i (c i + dv d), X i d j
  --> k2 : ∑ x, ∑ x_1 ∈ range 19, ∑ x_2 ∈ oth c x (c x + dv x_1), Kt u (ng x_1) (A x_2) (A x) = ∑ x, ∑ x_1 ∈ range 19, ∑ x_2 ∈ oth c x (c x + dv x_1), Kt u x_1 (A x) (A x_2)
  --> k4 : ∑ x, ∑ x_1 ∈ range 19, ∑ x_2 ∈ oth c x (c x + dv x_1), v x x_2 ≤ ∑ i, ∑ j ∈ univ.erase i, v i j
  have := H.om.2.1
  --> this : 0 ≤ lam
  linear_combination (k + k1 - k2) / 2 + k3 + lam * u ^ 2 / 2 * k4

def Mc (w : ℕ) (z : Z2) (a : ℕ) := ∑ j, if c j = z + dv (od w a) then fw w (A j).t * fe (A j) w a else 0
def Cq (w : ℕ) (z : Z2) := ∑ a ∈ range (nn w), ∑ b ∈ range (nn w), gm w a b * (Mc c A w z a * Mc c A w z b)

include hΛ in
lemma cell_sum {d} (hd : d < 19) (f : Z2 → ι → ℝ) : (∑ z ∈ Λ, ∑ j, if c j = z + dv d then f z j else 0) = ∑ j, f (c j - dv d) j := by
  rw [sum_comm]; /-> ⊢ (∑ y, ∑ x ∈ Λ, if c y = x + dv d then f x y else 0) = ∑ j, f (c j - dv d) j -/ simp [← sub_eq_iff_eq_add, hΛ _ d hd]

include H hΛ in
lemma Cq_sum {w} (hw : w < 2) : ∑ z ∈ Λ, Cq c A w z = ∑ i, ((∑ d ∈ range 19, ∑ j ∈ oth c i (c i + dv d), Kq d (A i) (A j) w) + Kq 0 (A i) (A i) w) := by
  simp only [sum_oth H, sub_add_cancel, Cq]
  --> ⊢ ∑ z ∈ Λ, ∑ a ∈ range (nn w), ∑ b ∈ range (nn w), gm w a b * (Mc c A w z a * Mc c A w z b) = ∑ x, ∑ d ∈ range 19, ∑ j, if c j = c x + dv d then Kq d (A x) (A j) w else 0
  simp only [← sum_filter]
  --> ⊢ … = ∑ x, ∑ x_1 ∈ range 19, ∑ a with c a = c x + dv x_1, Kq x_1 (A x) (A a) w
  simp only [Kq, ← sum_product' (range (nn w)) (range (nn w))]
  --> ⊢ ∑ x ∈ Λ, ∑ x_1 ∈ range (nn w) ×ˢ range (nn w), gm w x_1.1 x_1.2 * (Mc c A w x x_1.1 * Mc c A w x x_1.2) = ∑ x, ∑ x_1 ∈ range 19, ∑ a with c a = c x + dv x_1, ∑ x_2 ∈ range (nn w) ×ˢ range (nn w), if df w x_2.1 x_2.2 = x_1 then gm w x_2.1 x_2.2 * (fw w (A x).t * fe (A x) w x_2.1 * (fw w (A a).t * fe (A a) w x_2.2)) else 0
  simp only [sum_comm (t := range (nn w) ×ˢ range (nn w))]
  --> ⊢ ∑ y ∈ range (nn w) ×ˢ range (nn w), ∑ x ∈ Λ, gm w y.1 y.2 * (Mc c A w x y.1 * Mc c A w x y.2) = ∑ y ∈ range (nn w) ×ˢ range (nn w), ∑ x, ∑ x_1 ∈ range 19, ∑ x_2 with c x_2 = c x + dv x_1, if df w y.1 y.2 = x_1 then gm w y.1 y.2 * (fw w (A x).t * fe (A x) w y.1 * (fw w (A x_2).t * fe (A x_2) w y.2)) else 0
  refine sum_congr rfl fun ⟨a, b⟩ h => ?_
  --> x✝ : ℕ × ℕ;  a b : ℕ;  h : (a, b) ∈ range (nn w) ×ˢ range (nn w)
  --> ⊢ ∑ x ∈ Λ, gm w (a, b).1 (a, b).2 * (Mc c A w x (a, b).1 * Mc c A w x (a, b).2) = ∑ x, ∑ x_1 ∈ range 19, ∑ x_2 with c x_2 = c x + dv x_1, if df w (a, b).1 (a, b).2 = x_1 then gm w (a, b).1 (a, b).2 * (fw w (A x).t * fe (A x) w (a, b).1 * (fw w (A x_2).t * fe (A x_2) w (a, b).2)) else 0
  simp only [mem_product, mem_range] at h
  --> h : a < nn w ∧ b < nn w
  obtain ⟨o, k⟩ := H.od w hw a h.1
  --> o : od w a < 19
  --> k : ∀ b < nn w, df w a b < 19 ∧ (gm w a b = 0 ∨ dx (df w a b) + dx (od w a) = dx (od w b) + 3 ∧ dy (df w a b) + dy (od w a) = dy (od w b) + 3)
  obtain ⟨d, k | k⟩ := k b h.2
  --> d : df w a b < 19;  k : gm w a b = 0
  · simp [k]
  --> d : df w a b < 19
  --> k : dx (df w a b) + dx (od w a) = dx (od w b) + 3 ∧ dy (df w a b) + dy (od w a) = dy (od w b) + 3
  have e (z : Z2) : z - dv (od w a) + dv (od w b) = z + dv (df w a b) := by ext <;> simp [dv] <;> omega
  simp only [sum_ite_irrel, sum_const_zero, sum_ite_eq, mem_range, d, if_true, ← mul_sum]
  --> ⊢ gm w a b * ∑ i ∈ Λ, Mc c A w i a * Mc c A w i b = gm w a b * ∑ i, fw w (A i).t * fe (A i) w a * ∑ i with c i = c i + dv (df w a b), fw w (A i).t * fe (A i) w b
  congr 1
  --> ⊢ ∑ i ∈ Λ, Mc c A w i a * Mc c A w i b = ∑ i, fw w (A i).t * fe (A i) w a * ∑ i with c i = c i + dv (df w a b), fw w (A i).t * fe (A i) w b
  simp only [Mc, sum_mul, ite_mul, zero_mul, cell_sum c Λ hΛ o, e, sum_filter]

include H hA ht hΛ in
lemma sos_sum : 0 ≤ (∑ i, ∑ d ∈ range 19, ∑ j ∈ oth c i (c i + dv d), Kt u d (A i) (A j)) + (∑ i, (om (A i).t * (Aq u (A i) - Aq u P0) + u ^ 2 * (∑ a ∈ range (nn 0), gl a * fe (A i) 0 a)
    + u ^ 2 * (Kq 0 (A i) (A i) 0 + Kq 0 (A i) (A i) 1) + ∑ d ∈ range 19, om (A i).t * Ph u d P0 (A i))) + #Λ * (g0 + sM 0 (top + 1) 0 0 0 0) * u ^ 2 := by
  have G : 0 ≤ ∑ z ∈ Λ, (Cq c A 0 z + ((∑ a ∈ range (nn 0), gl a * Mc c A 0 z a) + g0)) := sum_nonneg fun z _ => by
    --> z : Z2;  x✝ : z ∈ Λ  ⊢ 0 ≤ Cq c A 0 z + (∑ a ∈ range (nn 0), gl a * Mc c A 0 z a + g0)
    have := H.g fun a => if a = 0 then 1 else Mc c A 0 z (a - 1)
    --> this : 0 ≤ ∑ i ∈ range (nn 0 + 1), ∑ j ∈ range (nn 0 + 1), (if i = 0 then 1 else Mc c A 0 z (i - 1)) * (fun a b => gmat a b) i j * if j = 0 then 1 else Mc c A 0 z (j - 1)
    simpa [sum_range_succ', gmat, Cq, mul_assoc, mul_left_comm] using this
  have G2 : ∑ z ∈ Λ, ∑ a ∈ range (nn 0), gl a * Mc c A 0 z a = ∑ i, ∑ a ∈ range (nn 0), gl a * fe (A i) 0 a := by
    simp only [sum_comm (t := range (nn 0)), ← mul_sum]
    --> ⊢ ∑ x ∈ range (nn 0), gl x * ∑ i ∈ Λ, Mc c A 0 i x = ∑ x ∈ range (nn 0), gl x * ∑ i, fe (A i) 0 x
    exact rcongr fun a ha => by simp [Mc, cell_sum c Λ hΛ (H.od 0 (by omega) a ha).1, fw]
  let w (z j) := if c j = z then om (A j).t else 0
  have w0 (z j) : 0 ≤ w z j := ite_nonneg (H.om.2.2.2 _ (hA j).2.1).1 le_rfl
  have w1 (z) : ∑ j, w z j ≤ 1 := by
    simp only [w]
    --> ⊢ (∑ x, if c x = z then om (A x).t else 0) ≤ 1
    rw [← sum_filter, sum_eq_card_nsmul (b := om (min (#{j | c j = z} - 1) top)) fun j hj => by rw [ht, oth, (mem_filter.1 hj).2, card_erase_of_mem hj]]
    --> ⊢ #{a | c a = z} • om (min (#{j | c j = z} - 1) top) ≤ 1
    rcases #{j | c j = z} with _ | n
    --> ⊢ 0 • om (min (0 - 1) top) ≤ 1
    · simp
    --> n : ℕ  ⊢ (n + 1) • om (min (n + 1 - 1) top) ≤ 1
    rcases le_total n top with h | h
    --> h : n ≤ top
    · simpa [h, mul_comm] using (H.om.2.2.2 n (by omega)).2
    --> h : top ≤ n
    · simp [h, H.om.2.2.1]
  let X (P z) := Aq u P + (∑ d ∈ range 19, ∑ j, if c j = z + dv d then om (A j).t * Ph u d P (A j) else 0) + u ^ 2 * Cq c A 1 z
  have X0 (P : Pt) (z) (a : P.k < 3) (b : P.t < top + 2) (d : Sq P.p) : 0 ≤ X P z := by
    simpa only [X, Cq, w, ite_mul, zero_mul] using star_ok H u a b d A (fun d => w (z + dv d)) (fun _ => w0 _) (fun _ => w1 _) (Mc c A 1 z) fun a => by simp [Mc, w, fw]
  have S : 0 ≤ ∑ z ∈ Λ, (X P0 z + ∑ i, if c i = z + dv 0 then om (A i).t * (X (A i) z - X P0 z) else 0) := sum_nonneg fun z _ => by
    --> z : Z2;  x✝ : z ∈ Λ
    --> ⊢ 0 ≤ X P0 z + ∑ i, if c i = z + dv 0 then om (A i).t * (X (A i) z - X P0 z) else 0
    have a := mul_nonneg (sub_nonneg.2 (w1 z)) (X0 P0 z (by simp [P0]) (by simp [P0]) (by simp [P0, Sq]))
    --> a : 0 ≤ (1 - ∑ j, w z j) * X P0 z
    have b := sum_nonneg (s := univ) fun i _ => mul_nonneg (w0 z i) (X0 (A i) z (hA i).1 (by have := (hA i).2.1; omega) (hA i).2.2)
    --> b : 0 ≤ ∑ i, w z i * X (A i) z
    have (i x : _) : (if c i = z + dv 0 then om (A i).t * x else 0) = w z i * x := by simp [w, dv0 H]
    simp only [this]; simp only [mul_sub, sum_sub_distrib, ← sum_mul]; /-> ⊢ 0 ≤ X P0 z + (∑ x, w z x * X (A x) z - (∑ i, w z i) * X P0 z) -/ linarith
  have p0 (P Q) : Ph u 0 P Q = 0 := sum_eq_zero fun a ha => if_neg (H.s2 a (mem_range.1 ha)).1
  have e1 (i) : om (A i).t * (X (A i) (c i) - X P0 (c i)) = om (A i).t * (Aq u (A i) - Aq u P0) +
      om (A i).t * ∑ d ∈ range 19, ∑ j ∈ oth c i (c i + dv d), (om (A j).t * Ph u d (A i) (A j) - om (A j).t * Ph u d P0 (A j)) := by
    simp only [sum_sub_distrib]; simp only [sum_oth H, p0, X]; ring
  have e2 : ∑ z ∈ Λ, X P0 z = #Λ * (sM 0 (top + 1) 0 0 0 0 * u ^ 2) + (∑ i, ∑ d ∈ range 19, om (A i).t * Ph u d P0 (A i)) + u ^ 2 * ∑ z ∈ Λ, Cq c A 1 z := by
    simp only [X, sum_add_distrib, mul_sum, sum_comm (t := range 19)]; congr 2
    --> ⊢ ∑ x ∈ Λ, Aq u P0 = ↑(#Λ) * (sM 0 (top + 1) 0 0 0 0 * u ^ 2)
    · simp [Aq, P0, QF, sA, sum_range_succ]
    --> ⊢ (∑ y ∈ range 19, ∑ x ∈ Λ, ∑ j, if c j = x + dv y then om (A j).t * Ph u y P0 (A j) else 0) = ∑ y ∈ range 19, ∑ x, om (A x).t * Ph u y P0 (A x)
    · exact rcongr fun d hd => cell_sum c Λ hΛ hd _
  rw [sum_add_distrib, cell_sum c Λ hΛ (by omega), e2, Cq_sum H c A Λ hΛ (by omega)] at S
  --> S : 0 ≤ ↑(#Λ) * (sM 0 (top + 1) 0 0 0 0 * u ^ 2) + ∑ i, ∑ d ∈ range 19, om (A i).t * Ph u d P0 (A i) + u ^ 2 * ∑ i, (∑ d ∈ range 19, ∑ j ∈ oth c i (c i + dv d), Kq d (A i) (A j) 1 + Kq 0 (A i) (A i) 1) + ∑ j, om (A j).t * (X (A j) (c j - dv 0) - X P0 (c j - dv 0))
  rw [sum_add_distrib, sum_add_distrib, G2, Cq_sum H c A Λ hΛ (by omega), sum_const, nsmul_eq_mul] at G
  --> G : 0 ≤ ∑ i, (∑ d ∈ range 19, ∑ j ∈ oth c i (c i + dv d), Kq d (A i) (A j) 0 + Kq 0 (A i) (A i) 0) + (∑ i, ∑ a ∈ range (nn 0), gl a * fe (A i) 0 a + ↑(#Λ) * g0)
  simp only [dv0 H, sub_zero, e1] at S
  --> S : 0 ≤ … + ∑ x, (om (A x).t * (Aq u (A x) - Aq u P0) + om (A x).t * ∑ d ∈ range 19, ∑ j ∈ oth c x (c x + dv d), (om (A j).t * Ph u d (A x) (A j) - om (A j).t * Ph u d P0 (A j)))
  simp only [Kt, sum_add_distrib, ← mul_sum] at S G ⊢
  --> S : 0 ≤ … + ∑ x, om (A x).t * ∑ i ∈ range 19, Ph u i P0 (A x) + u ^ 2 * (∑ x, ∑ d ∈ range 19, ∑ j ∈ oth c x (c x + dv d), Kq d (A x) (A j) 1 + ∑ x, Kq 0 (A x) (A x) 1) + (∑ x, om (A x).t * (Aq u (A x) - Aq u P0) + ∑ x, …)
  --> G : 0 ≤ ∑ x, ∑ d ∈ range 19, ∑ j ∈ oth c x (c x + dv d), Kq d (A x) (A j) 0 + ∑ x, Kq 0 (A x) (A x) 0 + …
  --> ⊢ (long)
  linear_combination S + u ^ 2 * G
end

def Fld (i : ι) (τ : ι → Tile) (p : ι → ℝ × ℝ) (σ : Tile) (a x y : ℕ) : ℝ :=
  ∑ d ∈ range 19, av (fun j => (τ j).2) p (oth (fun j => (τ j).1) i (σ.1 + dv d))
    fun m k2 q => Bq d σ.2 (min #(oth (fun j => (τ j).1) i σ.1) top) m k2 q a x y

lemma Fld_match (H : Fa1) (i : ι) (τ p) : Match (Fld i τ p) := by
  rintro ⟨z, k⟩ j hj
  --> z : Z2;  k : Fin 3;  j : ℕ;  hj : j < 7
  --> ⊢ Fld i τ p (z, k) 0 0 j = -Fld i τ p ((z, k) + (0, 1)) 1 j 0 ∧ ∑ i_1 ∈ range 7, Fld i τ p (z, k) 0 i_1 j = -∑ i_1 ∈ range 7, Fld i τ p ((z, k) + (dl (z, k).2, 1)) 1 j i_1
  have cg (S) {f g : ℕ → ℕ → ℕ → ℕ → ℝ} (h : ∀ m < top + 1, ∀ k < 3, ∀ i < 7, ∀ j < 7, f m k i j = -g m k i j) :
      av (fun j => (τ j).2) p S (fun m k q => E2 7 (mom q) (f m k)) = -av (fun j => (τ j).2) p S (fun m k q => E2 7 (mom q) (g m k)) := by
    have e (m hm k hk P) := E2_congr (P := P) (h m hm k hk)
    --> e : ∀ m < top + 1, ∀ k < 3, ∀ (P : Mo), E2 7 P (f m k) = E2 7 P fun i j => -g m k i j
    simp only [av, e 0 (by omega) 0 (by omega), e (min #S top) (by omega) _ (Fin.isLt _), E2_neg, mul_neg, sum_neg_distrib, neg_add]
  have su (S) (f : ℕ → ℕ → ℕ → ℝ × ℝ → ℝ) : ∑ i ∈ range 7, av (fun j => (τ j).2) p S (f i) = av (fun j => (τ j).2) p S fun m k q => ∑ i ∈ range 7, f i m k q := by
    simp only [av, sum_add_distrib, mul_sum]; /-> ⊢ ∑ x ∈ range 7, (if S = ∅ then 1 else 0) * f x 0 0 0 + ∑ x ∈ range 7, ∑ x_1 ∈ S, (↑(#S))⁻¹ * f x (min (#S) top) (↑(τ x_1).2) (p x_1) = ∑ i ∈ range 7, (if S = ∅ then 1 else 0) * f i 0 0 0 + ∑ x ∈ S, ∑ i ∈ range 7, (↑(#S))⁻¹ * f i (min (#S) top) (↑(τ x).2) (p x) -/ rw [sum_comm]
  have k1 : (k + 1).val = (k.val + 1) % 3 := rfl
  have b (d hd n m hm k2 hk i2 hi j2 hj2) := (H.b d hd k k.2 (min n top) (by omega) m hm k2 hk i2 hi j2 hj2 j hj).2
  --> b : ∀ d < 19, ∀ (n m : ℕ), m < top + 1 → ∀ k2 < 3, ∀ i2 < 7, ∀ j2 < 7, bb d (↑k) (min n top) m k2 0 i2 j2 0 j = -bb d ((↑k + 1) % 3) (min n top) m k2 1 i2 j2 j 0 ∧ (∀ t2 < top + 1, ed d (↑k) (min n top) m k2 i2 j2 j = -∑ i ∈ range 7, bb (nx (↑k) d) ((↑k + 1) % 3) t2 m k2 1 i2 j2 j i) ∧ (dx (nx (↑k) d) + (↑k + 2) % 3 = dx d + 1 ∧ dy (nx (↑k) d) + (↑k + 1) % 3 = dy d + 1 ∨ ed d (↑k) (min n top) m k2 i2 j2 j = 0)
  simp only [Fld, Prod.mk_add_mk, add_zero, k1, sum_comm (t := range 19), su, Bq, ← E2_sum]
  rw [← sum_neg_distrib, ← sum_neg_distrib]
  refine ⟨rcongr fun d hd => cg _ fun m hm k2 hk i2 hi j2 hj2 => (b d hd _ m hm k2 hk i2 hi j2 hj2).1, ?_⟩
  have mp : Set.MapsTo (nx k) (range 19) (range 19) := fun d hd => mem_range.2 (H.nx k k.2 d (mem_range.1 hd)).1
  have ij : Set.InjOn (nx k) (range 19) := fun d hd e he h => ((H.nx k k.2 d (mem_range.1 hd)).2 e (mem_range.1 he)).resolve_right (· h)
  refine sum_nbij (nx k) mp ij (surjOn_of_injOn_of_card_le _ mp ij le_rfl) fun d hd => ?_
  --> d : ℕ;  hd : d ∈ range 19  ⊢ (long)
  replace b := b d (mem_range.1 hd) #(oth (fun j => (τ j).1) i z)
  --> b : ∀ m < top + 1, ∀ k2 < 3, ∀ i2 < 7, ∀ j2 < 7, bb d (↑k) (min (#(oth (fun j => (τ j).1) i z)) top) m k2 0 i2 j2 0 j = -bb d ((↑k + 1) % 3) (min (#(oth (fun j => (τ j).1) i z)) top) m k2 1 i2 j2 j 0 ∧ (∀ t2 < top + 1, ed d (↑k) (min (#(oth (fun j => (τ j).1) i z)) top) m k2 i2 j2 j = …) ∧ (… ∨ ed d (↑k) (min (#(oth (fun j => (τ j).1) i z)) top) m k2 i2 j2 j = 0)
  --> ⊢ (long)
  by_cases h : dx (nx k d) + (k.val + 2) % 3 = dx d + 1 ∧ dy (nx k d) + (k.val + 1) % 3 = dy d + 1
  --> h : dx (nx (↑k) d) + (↑k + 2) % 3 = dx d + 1 ∧ dy (nx (↑k) d) + (↑k + 1) % 3 = dy d + 1  ⊢ (long)
  · rw [show z + dl k + dv (nx k d) = z + dv d by ext <;> simp [dl, dv] <;> omega]
    --> ⊢ (av (fun j => ↑(τ j).2) p (oth (fun j => (τ j).1) i (z + dv d)) fun m k_1 q => E2 7 (mom q) fun i_1 j_1 => ∑ a ∈ range 7, bb d (↑k) (min (#(oth (fun j => (τ j).1) i z)) top) m k_1 0 i_1 j_1 a j) = -av (fun j => ↑(τ j).2) p (oth (fun j => (τ j).1) i (z + dv d)) fun m k_1 q => E2 7 (mom q) fun i_1 j_1 => ∑ a ∈ range 7, bb (nx (↑k) d) ((↑k + 1) % 3) (min (#(oth (fun j => (τ j).1) i (z + dl k))) top) m k_1 1 i_1 j_1 j a
    exact cg _ fun m hm k2 hk i2 hi j2 hj2 => (b m hm k2 hk i2 hi j2 hj2).2.1 _ (by omega)
  --> h : ¬(dx (nx (↑k) d) + (↑k + 2) % 3 = dx d + 1 ∧ dy (nx (↑k) d) + (↑k + 1) % 3 = dy d + 1)  ⊢ (long)
  · refine (cg (g := fun _ _ _ _ => 0) _ fun m hm k2 hk i2 hi j2 hj2 => ?_).trans (Eq.trans (by simp [av]) (cg (f := fun _ _ _ _ => 0) _ fun m hm k2 hk i2 hi j2 hj2 => ?_))
    --> m : ℕ;  hm : m < top + 1;  k2 : ℕ;  hk : k2 < 3;  i2 : ℕ;  hi : i2 < 7;  j2 : ℕ;  hj2 : j2 < 7
    --> ⊢ ∑ a ∈ range 7, bb d (↑k) (min (#(oth (fun j => (τ j).1) i z)) top) m k2 0 i2 j2 a j = -0
    all_goals obtain ⟨_, x, y⟩ := b m hm k2 hk i2 hi j2 hj2; have y := y.resolve_left h
    --> left✝ : bb d (↑k) (min (#(oth (fun j => (τ j).1) i z)) top) m k2 0 i2 j2 0 j = -bb d ((↑k + 1) % 3) (min (#(oth (fun j => (τ j).1) i z)) top) m k2 1 i2 j2 j 0
    --> x : ∀ t2 < top + 1, ed d (↑k) (min (#(oth (fun j => (τ j).1) i z)) top) m k2 i2 j2 j = -∑ i ∈ range 7, bb (nx (↑k) d) ((↑k + 1) % 3) t2 m k2 1 i2 j2 j i
    --> y✝ : dx (nx (↑k) d) + (↑k + 2) % 3 = dx d + 1 ∧ dy (nx (↑k) d) + (↑k + 1) % 3 = dy d + 1 ∨ ed d (↑k) (min (#(oth (fun j => (τ j).1) i z)) top) m k2 i2 j2 j = 0
    --> y : ed d (↑k) (min (#(oth (fun j => (τ j).1) i z)) top) m k2 i2 j2 j = 0
    · exact y.trans neg_zero.symm
    --> left✝ : bb d (↑k) (min (#(oth (fun j => (τ j).1) i z)) top) m k2 0 i2 j2 0 j = -bb d ((↑k + 1) % 3) (min (#(oth (fun j => (τ j).1) i z)) top) m k2 1 i2 j2 j 0
    --> x : ∀ t2 < top + 1, ed d (↑k) (min (#(oth (fun j => (τ j).1) i z)) top) m k2 i2 j2 j = -∑ i ∈ range 7, bb (nx (↑k) d) ((↑k + 1) % 3) t2 m k2 1 i2 j2 j i
    --> y✝ : dx (nx (↑k) d) + (↑k + 2) % 3 = dx d + 1 ∧ dy (nx (↑k) d) + (↑k + 1) % 3 = dy d + 1 ∨ ed d (↑k) (min (#(oth (fun j => (τ j).1) i z)) top) m k2 i2 j2 j = 0
    --> y : ed d (↑k) (min (#(oth (fun j => (τ j).1) i z)) top) m k2 i2 j2 j = 0
    --> ⊢ 0 = -∑ a ∈ range 7, bb (nx (↑k) d) ((↑k + 1) % 3) (min (#(oth (fun j => (τ j).1) i (z + dl k))) top) m k2 1 i2 j2 j a
    · exact y.symm.trans (x _ (by omega))

lemma Fld_int (H : Fa1) {F : (ι → Space) → ℝ} (t : Test F) (i : ι) : HasI (fun x => DvN (Fld i) F i (fun j => tile (x j)) x) 0 := by
  refine fluxN t i (Fld_match H i) (fun _ _ _ _ _ => by unfold Fld av Bq E2 mom; fun_prop) fun τ σ p q h => ?_
  --> τ σ : ι → Tile;  p q : ι → ℝ × ℝ;  h : ∀ (j : ι), j ≠ i → τ j = σ j ∧ p j = q j
  --> ⊢ Fld i τ p = Fld i σ q
  have e : oth (fun j => (τ j).1) i = oth (fun j => (σ j).1) i := by
    ext z j; simp only [mem_oth]; /-> z : Z2;  j : ι  ⊢ j ≠ i ∧ (τ j).1 = z ↔ j ≠ i ∧ (σ j).1 = z -/ exact and_congr_right fun n => by rw [(h j n).1]
  unfold Fld av; rw [e]; ext
  --> x✝³ : Tile;  x✝² x✝¹ x✝ : ℕ  ⊢ (long)
  refine rcongr fun d _ => congrArg _ (sum_congr rfl fun j hj => ?_)
  --> d : ℕ;  x✝ : d < 19;  j : ι;  hj : j ∈ oth (fun j => (σ j).1) i (x✝⁴.1 + dv d)  ⊢ (long)
  simp only [h j (mem_oth.1 hj).1]

lemma pointwise (H : Fa1) (F : (ι → Space) → ℝ) (x : ι → Space) (Λ : Finset Z2) (hΛ : ∀ i, ∀ d < 19, (tile (x i)).1 - dv d ∈ Λ) :
    0 ≤ (∑ i, oneD mu F i x) + (∑ i, DvN (Fld i) F i (fun j => tile (x j)) x) + lam * F x ^ 2 / 2 * (∑ i, ∑ j ∈ univ.erase i, vs (‖x i - x j‖ ^ 2))
      + #Λ * (g0 + sM 0 (top + 1) 0 0 0 0) * F x ^ 2 := by
  let c (i) := (tile (x i)).1
  let t (i) := min #(oth c i (c i)) top
  let g (i v) := fderiv ℝ F x (Pi.single i (emb (lk (tile (x i)).2 v)))
  let A (i) : Pt := ⟨(tile (x i)).2, t i, loc (x i), g i (1, 0) + aa (t i) * ((loc (x i)).1 - (loc (x i)).2 / 2) * F x, g i (0, 1) + aa (t i) * ((loc (x i)).2 - (loc (x i)).1 / 2) * F x⟩
  have hA (i) : (A i).ok := ⟨Fin.isLt _, by simp only [A, t]; omega, loc_sq _⟩
  have g1 (i) : gx (F x) (A i) = g i (1, 0) := add_sub_cancel_right ..
  have g2 (i) : gy (F x) (A i) = g i (0, 1) := add_sub_cancel_right ..
  have a := pair_sum H (F x) c A hA (fun _ => rfl) (fun i j => vs (‖x i - x j‖ ^ 2)) (fun _ _ => vs_nn _) fun i j d h => congrArg vs (by
    --> i j : ι;  d : ℕ;  h : c j = c i + dv d  ⊢ ‖x i - x j‖ ^ 2 = qv (bl d (A i).k (A j).k) (A i).p (A j).p
    conv_lhs => rw [← Ch_loc (x i), ← Ch_loc (x j), Ch_ap, Ch_ap, ← map_sub, emb_n]
    simp only [c] at h
    --> h : (tile (x j)).1 = (tile (x i)).1 + dv d  ⊢ (long)
    simp [h, qv, sum_range_succ, xv, bl, A, lk_ap, ctr, dv, qf]; ring)
  --> a : ∑ i, ∑ d ∈ range 19, ∑ j ∈ oth c i (c i + dv d), Kt (F x) d (A i) (A j) ≤ lam * F x ^ 2 / 2 * ∑ i, ∑ j ∈ univ.erase i, vs (‖x i - x j‖ ^ 2) + ∑ i, ∑ d ∈ range 19, av (fun j => (A j).k) (fun j => (A j).p) (oth c i (c i + dv d)) (Sd (F x) d (A i))
  have b := sos_sum H (F x) c A hA (fun _ => rfl) Λ hΛ
  --> b : 0 ≤ ∑ i, ∑ d ∈ range 19, ∑ j ∈ oth c i (c i + dv d), Kt (F x) d (A i) (A j) + ∑ i, (om (A i).t * (Aq (F x) (A i) - Aq (F x) P0) + F x ^ 2 * ∑ a ∈ range (nn 0), gl a * fe (A i) 0 a + F x ^ 2 * (Kq 0 (A i) (A i) 0 + Kq 0 (A i) (A i) 1) + ∑ d ∈ range 19, om (A i).t * Ph (F x) d P0 (A i)) + ↑(#Λ) * (g0 + sM 0 (top + 1) 0 0 0 0) * F x ^ 2
  have d := sum_le_sum (s := univ) fun i _ => (one_ok2 (F x) H (hA i)).trans_eq (c := oneD mu F i x) (by
    --> i : ι;  x✝ : i ∈ univ
    --> ⊢ 2 / 10.85 ^ 2 * (gx (F x) (A i) ^ 2 + gx (F x) (A i) * gy (F x) (A i) + gy (F x) (A i) ^ 2) + (Vloc (A i).p - mu) * F x ^ 2 = oneD mu F i x
    rw [g1, g2, ← moire_Ch (tile (x i)), Ch_loc, oneD]; congr 1
    --> ⊢ 2 / 10.85 ^ 2 * (g i (1, 0) ^ 2 + g i (1, 0) * g i (0, 1) + g i (0, 1) ^ 2) = 1 / 2 * ∑ k, (fderiv ℝ F x) (Pi.single i (EuclideanSpace.single k 1)) ^ 2
    exact (kin_eq ((fderiv ℝ F x).toLinearMap ∘ₗ LinearMap.single ℝ (fun _ => Space) i) _).symm)
  --> d : ∑ i, (∑ d ∈ range 19, Zq (F x) d (A i) + om (A i).t * (Aq (F x) (A i) - Aq (F x) P0) + F x ^ 2 * ∑ a ∈ range (nn 0), gl a * fe (A i) 0 a + F x ^ 2 * (Kq 0 (A i) (A i) 0 + Kq 0 (A i) (A i) 1) + ∑ d ∈ range 19, om (A i).t * Ph (F x) d P0 (A i)) ≤ ∑ i, oneD mu F i x
  have e (i) : ∑ d ∈ range 19, av (fun j => (A j).k) (fun j => (A j).p) (oth c i (c i + dv d)) (Sd (F x) d (A i)) =
      (∑ d ∈ range 19, Zq (F x) d (A i)) + DvN (Fld i) F i (fun j => tile (x j)) x := by
    have s {α : Type} (s : Finset α) (B : α → ℕ → ℕ → ℕ → ℝ) (p u x y) : Dv (fun a i j => ∑ d ∈ s, B d a i j) p u x y = ∑ d ∈ s, Dv (B d) p u x y := by
      simp [Dv, sum_add_distrib, ← sum_mul]
    have m (r) (B : ℕ → ℕ → ℕ → ℝ) (p u x y) : Dv (fun a i j => r * B a i j) p u x y = r * Dv B p u x y := by simp [Dv]; /-> ⊢ (r * E2 7 (dm1 p) (B 0) + r * E2 7 (dm2 p) (B 1)) * u ^ 2 + r * E2 7 (mom p) (B 0) * (2 * u * x) + r * E2 7 (mom p) (B 1) * (2 * u * y) = r * ((E2 7 (dm1 p) (B 0) + E2 7 (dm2 p) (B 1)) * u ^ 2 + E2 7 (mom p) (B 0) * (2 * u * x) + E2 7 (mom p) (B 1) * (2 * u * y)) -/ ring
    have ad (B C : ℕ → ℕ → ℕ → ℝ) (p u x y) : Dv (fun a i j => B a i j + C a i j) p u x y = Dv B p u x y + Dv C p u x y := by simp [Dv]; ring
    have z (k p) (S : Finset ι) (r f) : av k p S (fun m k q => r + f m k q) = r + av k p S f := by
      by_cases h : S = ∅ <;> simp [av, h, mul_add, sum_add_distrib]
    unfold Sd; simp only [z, sum_add_distrib]; congr 1
    --> ⊢ (∑ x_1 ∈ range 19, av (fun j => (A j).k) (fun j => (A j).p) (oth c i (c i + dv x_1)) fun m k q => Dv (Bq x_1 (A i).k (A i).t m k q) (A i).p (F x) (gx (F x) (A i)) (gy (F x) (A i))) = …
    unfold DvN Fld; simp only [av, s, m, ad, g1, g2]; rfl
  simp only [e, sum_add_distrib] at a b d
  --> a : … ≤ … + (∑ x_1, ∑ d ∈ range 19, Zq (F x) d (A x_1) + ∑ x_1, DvN (Fld x_1) F x_1 (fun j => tile (x j)) x)
  --> b : 0 ≤ … + (∑ x_1, om (A x_1).t * (Aq (F x) (A x_1) - Aq (F x) P0) + ∑ x_1, F x ^ 2 * ∑ a ∈ range (nn 0), gl a * fe (A x_1) 0 a + ∑ x_1, F x ^ 2 * (Kq 0 (A x_1) (A x_1) 0 + Kq 0 (A x_1) (A x_1) 1) + ∑ x_1, ∑ d ∈ range 19, om (A x_1).t * Ph (F x) d P0 (A x_1)) + …
  --> d : ∑ x_1, ∑ d ∈ range 19, Zq (F x) d (A x_1) + ∑ x_1, om (A x_1).t * (Aq (F x) (A x_1) - Aq (F x) P0) + ∑ x_1, F x ^ 2 * ∑ a ∈ range (nn 0), gl a * fe (A x_1) 0 a + ∑ x_1, F x ^ 2 * (Kq 0 (A x_1) (A x_1) 0 + Kq 0 (A x_1) (A x_1) 1) + ∑ x_1, ∑ d ∈ range 19, om (A x_1).t * Ph (F x) d P0 (A x_1) ≤ ∑ i, oneD mu F i x
  linear_combination a + b + d
end
end

/-! ## The long-range part of the repulsion -/
section
noncomputable section
open MeasureTheory Finset Numerics Filter Topology

lemma HasI.re {X : Type} [MeasureSpace X] {f : X → ℂ} {a} (h : HasI f a) : HasI (fun x => (f x).re) a.re := ⟨h.i.re, h.e ▸ integral_re h.i⟩
lemma HasI.cx {X : Type} [MeasureSpace X] {f : X → ℝ} {a} (h : HasI f a) : HasI (fun x => (f x : ℂ)) a := ⟨h.i.ofReal, h.e ▸ integral_ofReal⟩
lemma HasI.ne {X : Type} [MeasureSpace X] {f : X → ℝ} {a} (h : ∫ x, f x = a) (n : a ≠ 0) : HasI f a := ⟨.of_integral_ne_zero (h ▸ n), h⟩
lemma HasI.sh {f : ℝ → ℝ} {a} (h : HasI f a) (c : ℝ) : HasI (fun x => f (x - c)) a := ⟨h.i.comp_sub_right c, (integral_sub_right_eq_self f c).trans h.e⟩
lemma HasI.sp {K : Type} [RCLike K] {f g : ℝ → K} {a b} (h : HasI f a) (k : HasI g b) : HasI (fun x : Space => f (x 0) * g (x 1)) (a * b) := by
  have m := (EuclideanSpace.volume_preserving_symm_measurableEquiv_toLp (Fin 2)).trans (volume_preserving_finTwoArrow ℝ)
  --> m : MeasurePreserving (⇑((MeasurableEquiv.toLp 2 (Fin 2 → ℝ)).symm.trans MeasurableEquiv.finTwoArrow)) volume volume
  exact ⟨m.integrable_comp_of_integrable (h.i.mul_prod k.i), (m.integral_comp' fun z => f z.1 * g z.2).trans ((integral_prod_mul f g).trans (by rw [h.e, k.e]))⟩
lemma gauss {a : ℝ} (h : 0 < a) (c : ℝ) : HasI (fun x => Real.exp (-a * (x - c) ^ 2)) √(Real.pi / a) :=
  (HasI.ne (integral_gaussian a) (by positivity)).sh c

def lap (q t : ℝ) := 2 / √Real.pi * ((1 - Real.exp (-100 * t ^ 2)) * Real.exp (-t ^ 2 * q))
lemma lap_c (q) : Continuous (lap q) := by unfold lap; /-> ⊢ Continuous fun t => 2 / √Real.pi * ((1 - Real.exp (-100 * t ^ 2)) * Real.exp (-t ^ 2 * q)) -/ fun_prop
lemma lap0 (t : ℝ) : 0 ≤ 1 - Real.exp (-100 * t ^ 2) := by simp; /-> ⊢ 0 ≤ t ^ 2 -/ positivity
lemma lap_nn (q t) : 0 ≤ lap q t := by have := lap0 t; unfold lap; /-> this : 0 ≤ 1 - Real.exp (-100 * t ^ 2)  ⊢ 0 ≤ 2 / √Real.pi * ((1 - Real.exp (-100 * t ^ 2)) * Real.exp (-t ^ 2 * q)) -/ positivity
lemma lap_int {r : ℝ} (h : 0 < r) : IntegrableOn (lap (r ^ 2)) (Set.Ioi 0) ∧ ∫ t in Set.Ioi 0, lap (r ^ 2) t = pair r := by
  have e : lap (r ^ 2) = fun t => 2 / √Real.pi * (Real.exp (-r ^ 2 * t ^ 2) - Real.exp (-(r ^ 2 + 10 ^ 2) * t ^ 2)) := by
    ext t; rw [lap, sub_mul, ← Real.exp_add]; /-> t : ℝ  ⊢ 2 / √Real.pi * (1 * Real.exp (-t ^ 2 * r ^ 2) - Real.exp (-100 * t ^ 2 + -t ^ 2 * r ^ 2)) = … -/ ring_nf
  have a := (integrable_exp_neg_mul_sq (b := r ^ 2) (by positivity)).integrableOn (s := Set.Ioi 0)
  --> a : IntegrableOn (fun x => Real.exp (-r ^ 2 * x ^ 2)) (Set.Ioi 0) volume
  have b := (integrable_exp_neg_mul_sq (b := r ^ 2 + 10 ^ 2) (by positivity)).integrableOn (s := Set.Ioi 0)
  --> b : IntegrableOn (fun x => Real.exp (-(r ^ 2 + 10 ^ 2) * x ^ 2)) (Set.Ioi 0) volume
  rw [e]; refine ⟨(a.sub b).const_mul _, ?_⟩
  --> ⊢ ∫ (t : ℝ) in Set.Ioi 0, (fun t => 2 / √Real.pi * (Real.exp (-r ^ 2 * t ^ 2) - Real.exp (-(r ^ 2 + 10 ^ 2) * t ^ 2))) t = pair r
  rw [integral_const_mul, integral_sub a b]
  --> ⊢ 2 / √Real.pi * ((∫ (a : ℝ) in Set.Ioi 0, Real.exp (-r ^ 2 * a ^ 2)) - ∫ (a : ℝ) in Set.Ioi 0, Real.exp (-(r ^ 2 + 10 ^ 2) * a ^ 2)) = pair r
  simp only [integral_gaussian_Ioi, Real.sqrt_div Real.pi_pos.le, Real.sqrt_sq h.le, pair]; /-> ⊢ 2 / √Real.pi * (√Real.pi / r / 2 - √Real.pi / √(r ^ 2 + 10 ^ 2) / 2) = 1 / r - 1 / √(r ^ 2 + 10 ^ 2) -/ field_simp

lemma gsum_le {r : ℝ} (h : 0 < r) (m n) : gsum 0 m 0 (r ^ 2) + gsum m n 0 (r ^ 2) ≤ pair r := by
  trans gsum 0 (m + n) 0 (r ^ 2)
  --> ⊢ gsum 0 m 0 (r ^ 2) + gsum m n 0 (r ^ 2) ≤ gsum 0 (m + n) 0 (r ^ 2)
  · simp [gsum, sum_range_add]
  --> ⊢ gsum 0 (m + n) 0 (r ^ 2) ≤ pair r
  trans ∫ t in tk 0..tk (m + n), lap (r ^ 2) t
  --> ⊢ gsum 0 (m + n) 0 (r ^ 2) ≤ ∫ (t : ℝ) in tk 0..tk (m + n), lap (r ^ 2) t
  · rw [← intervalIntegral.sum_integral_adjacent_intervals fun _ _ => (lap_c _).intervalIntegrable _ _]
    --> ⊢ gsum 0 (m + n) 0 (r ^ 2) ≤ ∑ k ∈ range (m + n), ∫ (x : ℝ) in tk k..tk (k + 1), lap (r ^ 2) x
    refine sum_le_sum fun k _ => le_trans ?_ (intervalIntegral.integral_mono_on (tk_le k)
      (intervalIntegrable_const (c := 2 / √Real.pi * ((1 - Real.exp (-100 * tk k ^ 2)) * Real.exp (-ak k * r ^ 2)))) ((lap_c _).intervalIntegrable _ _) fun t ⟨a, b⟩ => ?_)
    --> k : ℕ;  x✝ : k ∈ range (m + n)
    --> ⊢ ck (0 + k) * (-ak (0 + k)) ^ 0 * Real.exp (-ak (0 + k) * r ^ 2) ≤ ∫ (u : ℝ) in tk k..tk (k + 1), 2 / √Real.pi * ((1 - Real.exp (-100 * tk k ^ 2)) * Real.exp (-ak k * r ^ 2))
    · simp only [intervalIntegral.integral_const, zero_add, ck, smul_eq_mul]; apply le_of_eq; /-> ⊢ 2 / √Real.pi * ((tk (k + 1) - tk k) * (1 - Real.exp (-100 * tk k ^ 2))) * (-ak k) ^ 0 * Real.exp (-ak k * r ^ 2) = (tk (k + 1) - tk k) * (2 / √Real.pi * …) -/ ring
    --> k : ℕ;  x✝¹ : k ∈ range (m + n);  t : ℝ;  x✝ : t ∈ Set.Icc (tk k) (tk (k + 1));  a : tk k ≤ t
    --> b : t ≤ tk (k + 1)
    --> ⊢ 2 / √Real.pi * ((1 - Real.exp (-100 * tk k ^ 2)) * Real.exp (-ak k * r ^ 2)) ≤ lap (r ^ 2) t
    · have p := (tk_pos k).le; have := p.trans a; have := lap0 t
      --> p : 0 ≤ tk k;  this✝ : 0 ≤ t;  this : 0 ≤ 1 - Real.exp (-100 * t ^ 2)
      simp only [lap, ak, neg_mul] at this ⊢; /-> this : 0 ≤ 1 - Real.exp (-(100 * t ^ 2))  ⊢ 2 / √Real.pi * ((1 - Real.exp (-(100 * tk k ^ 2))) * Real.exp (-(tk (k + 1) ^ 2 * r ^ 2))) ≤ 2 / √Real.pi * ((1 - Real.exp (-(100 * t ^ 2))) * Real.exp (-(t ^ 2 * r ^ 2))) -/ gcongr
  --> ⊢ ∫ (t : ℝ) in tk 0..tk (m + n), lap (r ^ 2) t ≤ pair r
  · rw [← (lap_int h).2, intervalIntegral.integral_of_le (monotone_nat_of_le_succ tk_le (by omega))]
    --> ⊢ ∫ (x : ℝ) in Set.Ioc (tk 0) (tk (m + n)), lap (r ^ 2) x ∂volume ≤ ∫ (t : ℝ) in Set.Ioi 0, lap (r ^ 2) t
    exact setIntegral_mono_set (lap_int h).1 (.of_forall (lap_nn _)) (.of_forall fun x hx => (tk_pos 0).trans hx.1)

def Asy (F : ∀ N, (Fin N → Space) → ℝ) (m C : ℝ) : Prop := ∀ η > 0, ∀ᶠ n : ℕ in atTop, ∀ (N : ℕ) (x : Fin N → Space), (∀ i, x i ∈ _root_.box n) → (m - η) * N - (C + η) * n ^ 2 ≤ F N x
lemma Asy.sum {F : ℕ → ∀ N, (Fin N → Space) → ℝ} {m C c : ℕ → ℝ} (h : ∀ k, Asy (F k) (m k) (C k)) (c0 : ∀ k, 0 ≤ c k) (s : Finset ℕ) :
    Asy (fun N x => ∑ k ∈ s, c k * F k N x) (∑ k ∈ s, c k * m k) (∑ k ∈ s, c k * C k) := by
  intro η hη
  --> η : ℝ;  hη : η > 0
  --> ⊢ ∀ᶠ (n : ℕ) in atTop, ∀ (N : ℕ) (x : Fin N → Space), (∀ (i : Fin N), x i ∈ _root_.box n) → (∑ k ∈ s, c k * m k - η) * ↑N - (∑ k ∈ s, c k * C k + η) * ↑n ^ 2 ≤ (fun N x => ∑ k ∈ s, c k * F k N x) N x
  obtain ⟨δ, d0, d⟩ := exists_pos_mul_lt hη (∑ k ∈ s, c k)
  --> δ : ℝ;  d0 : 0 < δ;  d : (∑ k ∈ s, c k) * δ < η
  filter_upwards [s.eventually_all.2 fun k _ => h k δ d0] with n hn N x hx
  --> n : ℕ
  --> hn : ∀ i ∈ s, ∀ (N : ℕ) (x : Fin N → Space), (∀ (i : Fin N), x i ∈ _root_.box n) → (m i - δ) * ↑N - (C i + δ) * ↑n ^ 2 ≤ F i N x
  --> N : ℕ;  x : Fin N → Space;  hx : ∀ (i : Fin N), x i ∈ _root_.box n
  --> ⊢ (∑ k ∈ s, c k * m k - η) * ↑N - (∑ k ∈ s, c k * C k + η) * ↑n ^ 2 ≤ ∑ k ∈ s, c k * F k N x
  refine le_trans ?_ (sum_le_sum fun k hk => mul_le_mul_of_nonneg_left (hn k hk N x hx) (c0 k))
  --> ⊢ … ≤ ∑ i ∈ s, c i * ((m i - δ) * ↑N - (C i + δ) * ↑n ^ 2)
  simp only [mul_sub, ← mul_assoc, mul_add, sum_sub_distrib, sum_add_distrib, ← sum_mul]; /-> ⊢ … ≤ (∑ x ∈ s, c x * m x - (∑ i ∈ s, c i) * δ) * ↑N - (∑ x ∈ s, c x * C x + (∑ i ∈ s, c i) * δ) * ↑n ^ 2 -/ gcongr

lemma ev_quad (C a b : ℝ) {η : ℝ} (h : 0 < η) : ∀ᶠ n : ℕ in atTop, C * ((n + a) * (n + b)) ≤ (C + η) * n ^ 2 := by
  have := (((tendsto_const_div_atTop_nhds_zero_nat a).const_add 1).mul ((tendsto_const_div_atTop_nhds_zero_nat b).const_add 1)).const_mul C
  --> this : Tendsto (fun x => C * ((1 + a / ↑x) * (1 + b / ↑x))) atTop (𝓝 (C * ((1 + 0) * (1 + 0))))
  filter_upwards [this.eventually_le_const (u := C + η) (by simpa), eventually_gt_atTop 0] with n hn n0
  --> n : ℕ;  hn : C * ((1 + a / ↑n) * (1 + b / ↑n)) ≤ C + η;  n0 : 0 < n
  refine le_trans (le_of_eq ?_) (mul_le_mul_of_nonneg_right hn (sq_nonneg _)); /-> ⊢ C * ((↑n + a) * (↑n + b)) = C * ((1 + a / ↑n) * (1 + b / ↑n)) * ↑n ^ 2 -/ field_simp

lemma onsager {a : ℝ} (h : 0 < a) : Asy (fun N x => ∑ i, ∑ j ∈ univ.erase i, Real.exp (-a * ‖x i - x j‖ ^ 2))
    (2 * (Real.pi / a / (10.85 * (5.425 * √3))) - 1) (Real.pi / a / (10.85 * (5.425 * √3))) := by
  intro η hη
  --> η : ℝ;  hη : η > 0
  --> ⊢ ∀ᶠ (n : ℕ) in atTop, ∀ (N : ℕ) (x : Fin N → Space), (∀ (i : Fin N), x i ∈ _root_.box n) → (… - 1 - η) * ↑N - (Real.pi / a / (10.85 * (5.425 * √3)) + η) * ↑n ^ 2 ≤ (fun N x => ∑ i, ∑ j ∈ univ.erase i, Real.exp (-a * ‖x i - x j‖ ^ 2)) N x
  unfold _root_.box
  --> ⊢ ∀ᶠ (n : ℕ) in atTop, ∀ (N : ℕ) (x : Fin N → Space), (∀ (i : Fin N), x i ∈ {r | r.ofLp 0 ∈ Set.Icc 0 (10.85 * ↑n) ∧ r.ofLp 1 ∈ Set.Icc 0 (5.425 * √3 * ↑n)}) → …
  have X0 : (0:ℝ) < 10.85 := by norm_num
  have Y0 : (0:ℝ) < 5.425 * √3 := by positivity
  generalize (10.85 : ℝ) = X, 5.425 * √3 = Y at *
  --> X Y : ℝ;  X0 : 0 < X;  Y0 : 0 < Y
  --> ⊢ ∀ᶠ (n : ℕ) in atTop, ∀ (N : ℕ) (x : Fin N → Space), (∀ (i : Fin N), x i ∈ {r | r.ofLp 0 ∈ Set.Icc 0 (X * ↑n) ∧ r.ofLp 1 ∈ Set.Icc 0 (Y * ↑n)}) → (2 * (Real.pi / a / (X * Y)) - 1 - η) * ↑N - (Real.pi / a / (X * Y) + η) * ↑n ^ 2 ≤ …
  let g (c x : ℝ) := Real.exp (-(2 * a) * (x - c) ^ 2)
  have gi (c) : HasI (g c) _ := gauss (by positivity) c
  --> gi : ∀ (c : ℝ), HasI (g c) √(Real.pi / (2 * a))
  have T := intervalIntegral_tendsto_integral (gi 0).i tendsto_neg_atTop_atBot tendsto_id
  --> T : Tendsto (fun i => ∫ (x : ℝ) in -i..id i, g 0 x) atTop (𝓝 (∫ (x : ℝ), g 0 x ∂volume))
  rw [(gi 0).e] at T
  --> T : Tendsto (fun i => ∫ (x : ℝ) in -i..id i, g 0 x) atTop (𝓝 √(Real.pi / (2 * a)))
  obtain ⟨R, hR, R0⟩ := ((((T.pow 2).const_mul (4 / (X * Y))).eventually_const_le (u := 2 * (Real.pi / a / (X * Y)) - η) (by
    --> ⊢ 2 * (Real.pi / a / (X * Y)) - η < 4 / (X * Y) * √(Real.pi / (2 * a)) ^ 2
    rw [Real.sq_sqrt (by positivity)]; linear_combination hη)).and (eventually_ge_atTop 0)).exists
  --> R : ℝ;  hR : 2 * (Real.pi / a / (X * Y)) - η ≤ 4 / (X * Y) * (∫ (x : ℝ) in -R..id R, g 0 x) ^ 2
  --> R0 : 0 ≤ R
  filter_upwards [ev_quad (Real.pi / a / (X * Y)) (2 * R / X) (2 * R / Y) hη] with n hn N x hx
  --> n : ℕ
  --> hn : Real.pi / a / (X * Y) * ((↑n + 2 * R / X) * (↑n + 2 * R / Y)) ≤ (Real.pi / a / (X * Y) + η) * ↑n ^ 2
  --> N : ℕ;  x : Fin N → Space
  --> hx : ∀ (i : Fin N), (x i).ofLp 0 ∈ Set.Icc 0 (X * ↑n) ∧ (x i).ofLp 1 ∈ Set.Icc 0 (Y * ↑n)
  --> ⊢ (2 * (Real.pi / a / (X * Y)) - 1 - η) * ↑N - (Real.pi / a / (X * Y) + η) * ↑n ^ 2 ≤ ∑ i, ∑ j ∈ univ.erase i, Real.exp (-a * ‖x i - x j‖ ^ 2)
  let I (L : ℝ) := (Set.Ioc (-R) (L + R)).indicator fun _ => (1:ℝ)
  have gg (c d) : HasI (fun x => g c x * g d x) (Real.exp (-a * (c - d) ^ 2) * √(Real.pi / (4 * a))) :=
    ((gauss (a := 4 * a) (by positivity) ((c + d) / 2)).mul _).cg (fun x => by simp only [g, ← Real.exp_add]; congr 1; ring) rfl
  have II (L) (l : 0 ≤ L) : HasI (fun x => I L x * I L x) (L + 2 * R) := by
    refine HasI.cg (f := I L) (Integrable.hasI ((integrableOn_const (by simp)).integrable_indicator measurableSet_Ioc)) (fun x => by simp only [I, Set.indicator_apply]; split_ifs <;> simp) ?_
    --> ⊢ L + 2 * R = ∫ (x : ℝ), I L x
    simp [I, integral_indicator]; rw [max_eq_left (by positivity)]; /-> ⊢ L + 2 * R = L + R + R -/ ring
  have gI (L c) : HasI (fun x => g c x * I L x) (∫ x in Set.Ioc (-R) (L + R), g c x) :=
    ((gi c).i.indicator measurableSet_Ioc).hasI.cg (fun x => by simp [I, Set.indicator_apply]) (integral_indicator measurableSet_Ioc).symm
  have lo (L c) (hc : c ∈ Set.Icc 0 L) : ∫ x in -R..R, g 0 x ≤ ∫ x in Set.Ioc (-R) (L + R), g c x := by
    trans ∫ x in -R + c..R + c, g c x
    --> ⊢ ∫ (x : ℝ) in -R..R, g 0 x ≤ ∫ (x : ℝ) in -R + c..R + c, g c x
    · rw [← intervalIntegral.integral_comp_add_right]; /-> ⊢ ∫ (x : ℝ) in -R..R, g 0 x ≤ ∫ (x : ℝ) in -R..R, g c (x + c) -/ simp [g]
    --> ⊢ ∫ (x : ℝ) in -R + c..R + c, g c x ≤ ∫ (x : ℝ) in Set.Ioc (-R) (L + R), g c x
    rw [intervalIntegral.integral_of_le (by linarith)]
    --> ⊢ ∫ (x : ℝ) in Set.Ioc (-R + c) (R + c), g c x ∂volume ≤ ∫ (x : ℝ) in Set.Ioc (-R) (L + R), g c x
    exact setIntegral_mono_set (gi c).i.integrableOn (.of_forall fun _ => (Real.exp_pos _).le) (.of_forall (Set.Ioc_subset_Ioc (by linarith [hc.1]) (by linarith [hc.2])))
  have p : 0 ≤ ∫ x in -R..R, g 0 x := intervalIntegral.integral_nonneg (by linarith) fun _ _ => (Real.exp_pos _).le
  have K := ((HasI.sum univ fun i => (gI (X * n) (x i 0)).sp (gI (Y * n) (x i 1))).mul (1 / (X * Y) * (Real.pi / a))).le
    ((HasI.sum univ fun i => HasI.sum univ fun j => (gg (x i 0) (x j 0)).sp (gg (x i 1) (x j 1))).add
      (((II (X * n) (by positivity)).sp (II (Y * n) (by positivity))).mul ((Real.pi / a / (X * Y) / 2) ^ 2))) (.of_forall fun z => by
    --> z : Space
    --> ⊢ 1 / (X * Y) * (Real.pi / a) * ∑ i, g ((x i).ofLp 0) (z.ofLp 0) * I (X * ↑n) (z.ofLp 0) * (g ((x i).ofLp 1) (z.ofLp 1) * I (Y * ↑n) (z.ofLp 1)) ≤ ∑ i, ∑ i_1, g ((x i).ofLp 0) (z.ofLp 0) * g ((x i_1).ofLp 0) (z.ofLp 0) * (g ((x i).ofLp 1) (z.ofLp 1) * g ((x i_1).ofLp 1) (z.ofLp 1)) + (Real.pi / a / (X * Y) / 2) ^ 2 * (I (X * ↑n) (z.ofLp 0) * I (X * ↑n) (z.ofLp 0) * (I (Y * ↑n) (z.ofLp 1) * I (Y * ↑n) (z.ofLp 1)))
    simp only [mul_mul_mul_comm (g _ (z 0)) _ (g _ (z 1)), ← mul_sum, ← sum_mul]
    --> ⊢ 1 / (X * Y) * (Real.pi / a) * ((∑ i, g ((x i).ofLp 0) (z.ofLp 0) * g ((x i).ofLp 1) (z.ofLp 1)) * (I (X * ↑n) (z.ofLp 0) * I (Y * ↑n) (z.ofLp 1))) ≤ (∑ i, g ((x i).ofLp 0) (z.ofLp 0) * g ((x i).ofLp 1) (z.ofLp 1)) * ∑ i, g ((x i).ofLp 0) (z.ofLp 0) * g ((x i).ofLp 1) (z.ofLp 1) + …
    linear_combination sq_nonneg ((∑ i, g (x i 0) (z 0) * g (x i 1) (z 1)) - Real.pi / a / (X * Y) / 2 * (I (X * n) (z 0) * I (Y * n) (z 1))))
  --> K : 1 / (X * Y) * (Real.pi / a) * ∑ i, (∫ (x_1 : ℝ) in Set.Ioc (-R) (X * ↑n + R), g ((x i).ofLp 0) x_1) * ∫ (x_1 : ℝ) in Set.Ioc (-R) (Y * ↑n + R), g ((x i).ofLp 1) x_1 ≤ ∑ i, ∑ i_1, Real.exp (-a * ((x i).ofLp 0 - (x i_1).ofLp 0) ^ 2) * √(Real.pi / (4 * a)) * (Real.exp (-a * ((x i).ofLp 1 - (x i_1).ofLp 1) ^ 2) * √(Real.pi / (4 * a))) + (Real.pi / a / (X * Y) / 2) ^ 2 * ((X * ↑n + 2 * R) * (Y * ↑n + 2 * R))
  have L := sum_le_sum (s := univ) fun i _ => mul_le_mul (lo _ _ (hx i).1) (lo _ _ (hx i).2) p (p.trans (lo _ _ (hx i).1))
  --> L : ∑ i, (∫ (x : ℝ) in -R..R, g 0 x) * ∫ (x : ℝ) in -R..R, g 0 x ≤ ∑ i, (∫ (x_1 : ℝ) in Set.Ioc (-R) (X * ↑n + R), g ((x i).ofLp 0) x_1) * ∫ (x_1 : ℝ) in Set.Ioc (-R) (Y * ↑n + R), g ((x i).ofLp 1) x_1
  have e (i j) : Real.exp (-a * (x i 0 - x j 0) ^ 2) * √(Real.pi / (4 * a)) * (Real.exp (-a * (x i 1 - x j 1) ^ 2) * √(Real.pi / (4 * a))) = Real.exp (-a * ‖x i - x j‖ ^ 2) * (Real.pi / (4 * a)) := by
    rw [mul_mul_mul_comm, Real.mul_self_sqrt (by positivity), ← Real.exp_add, nsq, mul_add]; /-> ⊢ Real.exp (-a * ((x i).ofLp 0 - (x j).ofLp 0) ^ 2 + -a * ((x i).ofLp 1 - (x j).ofLp 1) ^ 2) * (Real.pi / (4 * a)) = Real.exp (-a * (x i - x j).ofLp 0 ^ 2 + -a * (x i - x j).ofLp 1 ^ 2) * (Real.pi / (4 * a)) -/ rfl
  simp only [e, ← sum_mul] at K
  --> K : 1 / (X * Y) * (Real.pi / a) * ∑ x_1, (∫ (x_2 : ℝ) in Set.Ioc (-R) (X * ↑n + R), g ((x x_1).ofLp 0) x_2) * ∫ (x_2 : ℝ) in Set.Ioc (-R) (Y * ↑n + R), g ((x x_1).ofLp 1) x_2 ≤ (∑ i, ∑ i_1, Real.exp (-a * ‖x i - x i_1‖ ^ 2)) * (Real.pi / (4 * a)) + …
  rw [show (X * n + 2 * R) * (Y * n + 2 * R) = X * Y * ((n + 2 * R / X) * (n + 2 * R / Y)) by field_simp, ← mul_assoc (_ ^ 2),
    show (Real.pi / a / (X * Y) / 2) ^ 2 * (X * Y) = Real.pi / a / (X * Y) * (Real.pi / (4 * a)) by field_simp; norm_num] at K
  --> K : … ≤ … + Real.pi / a / (X * Y) * (Real.pi / (4 * a)) * ((↑n + 2 * R / X) * (↑n + 2 * R / Y))
  simp only [sum_erase_eq_sub (mem_univ _), sub_self, norm_zero, zero_pow two_ne_zero, mul_zero, Real.exp_zero, sum_sub_distrib, sum_const, card_univ, Fintype.card_fin, nsmul_eq_mul, id] at L hR ⊢
  --> hR : 2 * (Real.pi / a / (X * Y)) - η ≤ 4 / (X * Y) * (∫ (x : ℝ) in -R..R, g 0 x) ^ 2
  --> L : ↑N * ((∫ (x : ℝ) in -R..R, g 0 x) * ∫ (x : ℝ) in -R..R, g 0 x) ≤ …
  --> ⊢ … ≤ ∑ x_1, ∑ j, Real.exp (-a * ‖x x_1 - x j‖ ^ 2) - ↑N * 1
  refine le_of_mul_le_mul_left ?_ (show 0 < Real.pi / (4 * a) by positivity)
  --> ⊢ Real.pi / (4 * a) * (… - …) ≤ Real.pi / (4 * a) * (… - ↑N * 1)
  linear_combination K + 1 / (X * Y) * (Real.pi / a) * L + Real.pi / (4 * a) * (hn + (N:ℝ) * hR)

lemma ex_cells (n : ℕ) : ∃ Λ : Finset Z2, #Λ = (n + 21) * (n + 21) ∧ ∀ x ∈ _root_.box n, ∀ a b : ℕ, a ≤ 6 → b ≤ 6 → (tile x).1 - ((a - 3, b - 3) : Z2) ∈ Λ := by
  refine ⟨(range (n + 21) ×ˢ range (n + 21)).image fun p : ℕ × ℕ => (p.1 - 10, p.2 - 5 - p.1 / 2), ?_, fun x ⟨⟨x0, x1⟩, y0, y1⟩ a b ha hb => ?_⟩
  --> ⊢ #(image (fun p => (↑p.1 - 10, ↑p.2 - 5 - ↑p.1 / 2)) (range (n + 21) ×ˢ range (n + 21))) = (n + 21) * (n + 21)
  · rw [card_image_of_injective _ fun p q h => by simp at h; ext <;> omega]; /-> ⊢ #(range (n + 21) ×ˢ range (n + 21)) = (n + 21) * (n + 21) -/ simp
  --> x : Space;  x✝ : x ∈ _root_.box n;  a b : ℕ;  ha : a ≤ 6;  hb : b ≤ 6;  x0 : 0 ≤ x.ofLp 0
  --> x1 : x.ofLp 0 ≤ 10.85 * ↑n;  y0 : 0 ≤ x.ofLp 1;  y1 : x.ofLp 1 ≤ 5.425 * √3 * ↑n
  --> ⊢ (tile x).1 - (↑a - 3, ↑b - 3) ∈ image (fun p => (↑p.1 - 10, ↑p.2 - 5 - ↑p.1 / 2)) (range (n + 21) ×ˢ range (n + 21))
  obtain ⟨u, v, hu, hv, e, f⟩ := tile_near x
  --> u v : ℝ;  hu : |u| ≤ 1;  hv : |v| ≤ 1;  e : x.ofLp 0 = 5.425 * (↑(tile x).1.1 + 2 * ↑(tile x).1.2 + u)
  --> f : x.ofLp 1 = 5.425 * √3 * (↑(tile x).1.1 + v)
  rw [f] at y0 y1; rw [abs_le] at hu hv
  --> y1 : 5.425 * √3 * (↑(tile x).1.1 + v) ≤ 5.425 * √3 * ↑n;  y0 : 0 ≤ 5.425 * √3 * (↑(tile x).1.1 + v)
  --> hu : -1 ≤ u ∧ u ≤ 1;  hv : -1 ≤ v ∧ v ≤ 1
  norm_num at y0 y1
  --> y0 : 0 ≤ ↑(tile x).1.1 + v;  y1 : ↑(tile x).1.1 + v ≤ ↑n
  generalize (tile x).1 = c at *
  --> c : Z2;  e : x.ofLp 0 = 5.425 * (↑c.1 + 2 * ↑c.2 + u);  f : x.ofLp 1 = 5.425 * √3 * (↑c.1 + v)
  --> y0 : 0 ≤ ↑c.1 + v;  y1 : ↑c.1 + v ≤ ↑n
  --> ⊢ c - (↑a - 3, ↑b - 3) ∈ image (fun p => (↑p.1 - 10, ↑p.2 - 5 - ↑p.1 / 2)) (range (n + 21) ×ˢ range (n + 21))
  have : -1 ≤ c.1 ∧ c.1 ≤ n + 1 ∧ -1 ≤ c.1 + 2 * c.2 ∧ c.1 + 2 * c.2 ≤ 2 * n + 1 := by
    rify; /-> ⊢ -1 ≤ ↑c.1 ∧ ↑c.1 ≤ ↑n + 1 ∧ -1 ≤ ↑c.1 + 2 * ↑c.2 ∧ ↑c.1 + 2 * ↑c.2 ≤ 2 * ↑n + 1 -/ and_intros <;> linarith [hu.1, hu.2, hv.1, hv.2]
  refine mem_image.2 ⟨((c.1 - a + 13).toNat, (c.2 - b + 8 + (c.1 - a + 13) / 2).toNat), ?_, ?_⟩
  --> ⊢ ((c.1 - ↑a + 13).toNat, (c.2 - ↑b + 8 + (c.1 - ↑a + 13) / 2).toNat) ∈ range (n + 21) ×ˢ range (n + 21)
  · simp only [mem_product, mem_range]; /-> ⊢ (c.1 - ↑a + 13).toNat < n + 21 ∧ (c.2 - ↑b + 8 + (c.1 - ↑a + 13) / 2).toNat < n + 21 -/ omega
  --> ⊢ (↑((c.1 - ↑a + 13).toNat, (c.2 - ↑b + 8 + (c.1 - ↑a + 13) / 2).toNat).1 - 10, ↑((c.1 - ↑a + 13).toNat, (c.2 - ↑b + 8 + (c.1 - ↑a + 13) / 2).toNat).2 - 5 - ↑((c.1 - ↑a + 13).toNat, (c.2 - ↑b + 8 + (c.1 - ↑a + 13) / 2).toNat).1 / 2) = c - (↑a - 3, ↑b - 3)
  · ext <;> simp only [Prod.fst_sub, Prod.snd_sub] <;> omega
end
end

/-! ## The lower energy bound -/
section
noncomputable section
open MeasureTheory Finset Numerics Filter Topology

lemma lower_main (H : Fa1) (K : ℕ) (hK : K = 561262) : Lower lam (mu + lam / 2 * ∑ k ∈ range K, ck k * (2 * (Real.pi / ak k / (10.85 * (5.425 * √3))) - 1))
    (g0 + sM 0 (top + 1) 0 0 0 0 + lam / 2 * ∑ k ∈ range K, ck k * (Real.pi / ak k / (10.85 * (5.425 * √3)))) := by
  intro η hη
  --> η : ℝ;  hη : η > 0
  --> ⊢ ∀ᶠ (n : ℕ) in atTop, ∀ (N up : ℕ) (ψ : (Fin N → Space) → ℝ), IsState n N up ψ → (mu + … - η) * ↑N - (g0 + sM 0 (top + 1) 0 0 0 0 + … + η) * ↑n ^ 2 ≤ E1 0 ψ + lam * EW ψ
  obtain ⟨δ, d0, d⟩ := exists_pos_mul_lt (half_pos hη) (lam / 2)
  --> δ : ℝ;  d0 : 0 < δ;  d : lam / 2 * δ < η / 2
  filter_upwards [Asy.sum (fun k => onsager (a := ak k) (pow_pos (tk_pos _) 2)) ck_nn (range K) δ d0,
    ev_quad (g0 + sM 0 (top + 1) 0 0 0 0) 21 21 (half_pos hη)] with n h1 h2 N up ψ s
  --> n : ℕ
  --> h1 : ∀ (N : ℕ) (x : Fin N → Space), (∀ (i : Fin N), x i ∈ _root_.box n) → (∑ k ∈ range K, ck k * (2 * (Real.pi / ak k / (10.85 * (5.425 * √3))) - 1) - δ) * ↑N - (∑ k ∈ range K, ck k * (Real.pi / ak k / (10.85 * (5.425 * √3))) + δ) * ↑n ^ 2 ≤ ∑ k ∈ range K, ck k * ∑ i, ∑ j ∈ univ.erase i, Real.exp (-ak k * ‖x i - x j‖ ^ 2)
  --> h2 : (g0 + sM 0 (top + 1) 0 0 0 0) * ((↑n + 21) * (↑n + 21)) ≤ (g0 + sM 0 (top + 1) 0 0 0 0 + η / 2) * ↑n ^ 2
  --> N up : ℕ;  ψ : (Fin N → Space) → ℝ;  s : IsState n N up ψ
  generalize ∑ k ∈ range K, ck k * (2 * _ - 1) = m, ∑ k ∈ range K, ck k * (Real.pi / _ / _) = C at *
  --> m C : ℝ
  --> h1 : ∀ (N : ℕ) (x : Fin N → Space), (∀ (i : Fin N), x i ∈ _root_.box n) → (m - δ) * ↑N - (C + δ) * ↑n ^ 2 ≤ …
  --> ⊢ (mu + lam / 2 * m - η) * ↑N - (g0 + sM 0 (top + 1) 0 0 0 0 + lam / 2 * C + η) * ↑n ^ 2 ≤ E1 0 ψ + lam * EW ψ
  obtain ⟨Λ, c, hΛ⟩ := ex_cells n
  --> Λ : Finset Z2;  c : #Λ = (n + 21) * (n + 21)
  --> hΛ : ∀ x ∈ _root_.box n, ∀ (a b : ℕ), a ≤ 6 → b ≤ 6 → (tile x).1 - (↑a - 3, ↑b - 3) ∈ Λ
  have l := H.om.2.1
  --> l : 0 ≤ lam
  have := (s.hn.mul (lam / 2 * ((m - δ) * N - (C + δ) * n ^ 2) - #Λ * (g0 + sM 0 (top + 1) 0 0 0 0))).le
    (((s.t.hE1 mu).add (.sum univ (Fld_int H s.t))).add (s.t.hEW.mul lam)) ?_
  --> this : (lam / 2 * ((m - δ) * ↑N - (C + δ) * ↑n ^ 2) - ↑(#Λ) * (g0 + sM 0 (top + 1) 0 0 0 0)) * 1 ≤ E1 mu ψ + ∑ i, 0 + lam * EW ψ
  · rw [s.e1, c, sum_const_zero] at this; push_cast at this
    --> this : (… - (↑n + 21) * (↑n + 21) * (g0 + sM 0 (top + 1) 0 0 0 0)) * 1 ≤ E1 0 ψ - mu * ↑N + 0 + lam * EW ψ
    have p : 0 ≤ η / 2 * N := by positivity
    linear_combination this + h2 + (N + (n:ℝ) ^ 2) * d.le + p
  --> ⊢ ∀ᵐ (x : Fin N → Space), (lam / 2 * ((m - δ) * ↑N - (C + δ) * ↑n ^ 2) - ↑(#Λ) * (g0 + sM 0 (top + 1) 0 0 0 0)) * ψ x ^ 2 ≤ ∑ i, oneD mu ψ i x + ∑ i, DvN (Fld i) ψ i (fun j => tile (x j)) x + lam * ∑ i, ∑ j, twoD ψ i j x
  filter_upwards [ae_distinct] with x hx
  --> x : Fin N → Space;  hx : ∀ (i j : Fin N), i ≠ j → 0 < ‖x i - x j‖
  by_cases z : ψ x = 0
  --> z : ψ x = 0
  · simp [oneD, DvN, Dv, twoD, z]; /-> ⊢ 0 ≤ ∑ i, 2⁻¹ * ((fderiv ℝ ψ x) (Pi.single i (EuclideanSpace.single 0 1)) ^ 2 + (fderiv ℝ ψ x) (Pi.single i (EuclideanSpace.single 1 1)) ^ 2) -/ positivity
  --> z : ¬ψ x = 0
  have a := pointwise H ψ x Λ fun i d hd => hΛ _ (s.2.2.1 x z i) _ _ (H.d.2.2 d hd).1 (H.d.2.2 d hd).2.1
  --> a : 0 ≤ ∑ i, oneD mu ψ i x + ∑ i, DvN (Fld i) ψ i (fun j => tile (x j)) x + lam * ψ x ^ 2 / 2 * ∑ i, ∑ j ∈ univ.erase i, vs (‖x i - x j‖ ^ 2) + ↑(#Λ) * (g0 + sM 0 (top + 1) 0 0 0 0) * ψ x ^ 2
  have b := h1 N x (s.2.2.1 x z)
  --> b : (m - δ) * ↑N - (C + δ) * ↑n ^ 2 ≤ ∑ k ∈ range K, ck k * ∑ i, ∑ j ∈ univ.erase i, Real.exp (-ak k * ‖x i - x j‖ ^ 2)
  have e (i) : ∑ j, twoD ψ i j x = ψ x ^ 2 / 2 * ∑ j ∈ univ.erase i, pair ‖x i - x j‖ := by
    rw [← filter_ne, sum_filter, mul_sum]; refine sum_congr rfl fun j _ => ?_
    --> j : Fin N;  x✝ : j ∈ univ  ⊢ twoD ψ i j x = ψ x ^ 2 / 2 * if i ≠ j then pair ‖x i - x j‖ else 0
    by_cases h : i = j <;> simp [twoD, h]; /-> h : ¬i = j  ⊢ 2⁻¹ * (pair ‖x i - x j‖ * ψ x ^ 2) = ψ x ^ 2 / 2 * pair ‖x i - x j‖ -/ ring
  have v (q) : gsum K 240000 0 q = vs q := by rw [hK, vs]
  have f := sum_le_sum (s := univ) fun i _ => sum_le_sum (s := univ.erase i) fun j hj => gsum_le (hx i j (ne_of_mem_erase hj).symm) K 240000
  --> f : ∑ i, ∑ i_1 ∈ univ.erase i, (gsum 0 K 0 (‖x i - x i_1‖ ^ 2) + gsum K 240000 0 (‖x i - x i_1‖ ^ 2)) ≤ ∑ i, ∑ i_1 ∈ univ.erase i, pair ‖x i - x i_1‖
  simp only [v, sum_add_distrib] at f
  --> f : ∑ x_1, ∑ x_2 ∈ univ.erase x_1, gsum 0 K 0 (‖x x_1 - x x_2‖ ^ 2) + ∑ x_1, ∑ x_2 ∈ univ.erase x_1, vs (‖x x_1 - x x_2‖ ^ 2) ≤ …
  simp only [gsum, sum_comm (t := range K), zero_add, pow_zero, mul_one, ← mul_sum] at f
  --> f : ∑ x_1 ∈ range K, ck x_1 * ∑ i, ∑ i_1 ∈ univ.erase i, Real.exp (-ak x_1 * ‖x i - x i_1‖ ^ 2) + … ≤ …
  simp only [e, ← mul_sum]
  --> ⊢ … ≤ … + lam * (ψ x ^ 2 / 2 * ∑ i, ∑ j ∈ univ.erase i, pair ‖x i - x j‖)
  linear_combination a + lam * ψ x ^ 2 / 2 * (b + f)
end
end

/-! ## Antisymmetrised trial states and their density matrices -/
section
set_option maxHeartbeats 1000000
noncomputable section
open MeasureTheory Finset ComplexConjugate ComplexOrder

variable {ι σ : Type} [Fintype ι] [DecidableEq ι] [Fintype σ] [DecidableEq σ]

def RR (Ψ : (ι → σ) → ℂ) (S : Finset ι) (G : (ι → σ) → (ι → σ) → ℂ) : ℂ :=
  ∑ s, ∑ t, (if ∀ m ∉ S, s m = t m then conj (Ψ s) * Ψ t else 0) * G s t
section
variable (Ψ : (ι → σ) → ℂ) (S : Finset ι) (G K : (ι → σ) → (ι → σ) → ℂ) (c : ℂ)
lemma RR_add : RR Ψ S (fun s t => G s t + K s t) = RR Ψ S G + RR Ψ S K := by simp only [RR, mul_add, sum_add_distrib]
lemma RR_sub : RR Ψ S (fun s t => G s t - K s t) = RR Ψ S G - RR Ψ S K := by simp only [RR, mul_sub, sum_sub_distrib]
lemma RR_mul : RR Ψ S (fun s t => c * G s t) = c * RR Ψ S G := by simp only [RR, mul_sum, mul_left_comm]
lemma RR_sum {α : Type} (T : Finset α) (G : α → (ι → σ) → (ι → σ) → ℂ) : RR Ψ S (fun s t => ∑ a ∈ T, G a s t) = ∑ a ∈ T, RR Ψ S (G a) := by
  simp only [RR, mul_sum, sum_comm (t := T)]
lemma RR_nn (A : (ι → σ) → ℂ) : 0 ≤ RR Ψ S fun s t => conj (A s) * A t := by
  refine (sum_nonneg (s := univ) fun (r : {m // m ∉ S} → σ) _ => star_mul_self_nonneg (∑ s : ι → σ, if (fun m => s m.1) = r then Ψ s * A s else 0)).trans_eq ?_
  --> ⊢ (∑ i, star (∑ s, if (fun m => s ↑m) = i then Ψ s * A s else 0) * ∑ s, if (fun m => s ↑m) = i then Ψ s * A s else 0) = …
  simp only [star_sum, sum_mul_sum]; rw [sum_comm]; refine sum_congr rfl fun s _ => ?_
  --> s : ι → σ;  x✝ : s ∈ univ
  --> ⊢ (∑ x, ∑ j, star (if (fun m => s ↑m) = x then Ψ s * A s else 0) * if (fun m => j ↑m) = x then Ψ j * A j else 0) = ∑ t, (if ∀ m ∉ S, s m = t m then (starRingEnd ℂ) (Ψ s) * Ψ t else 0) * (fun s t => (starRingEnd ℂ) (A s) * A t) s t
  rw [sum_comm]; refine sum_congr rfl fun t _ => ?_
  --> t : ι → σ;  x✝ : t ∈ univ  ⊢ (∑ x, … * if (fun m => t ↑m) = x then Ψ t * A t else 0) = …
  simp only [mul_ite, mul_zero, sum_ite_eq, mem_univ, if_true]
  --> ⊢ star (if (fun m => s ↑m) = fun m => t ↑m then Ψ s * A s else 0) * (Ψ t * A t) = … * ((starRingEnd ℂ) (A s) * A t)
  simp only [funext_iff, Subtype.forall]; split_ifs <;> simp; /-> h✝ : ∀ a ∉ S, s a = t a  ⊢ (starRingEnd ℂ) (Ψ s) * (starRingEnd ℂ) (A s) * (Ψ t * A t) = (starRingEnd ℂ) (Ψ s) * Ψ t * ((starRingEnd ℂ) (A s) * A t) -/ ring
end

abbrev PS (ι σ : Type) := Equiv.Perm ι × (ι → σ)
def TT (p : PS ι σ) (k : ι) : ι × σ := (p.1 k, p.2 (p.1 k))
def sg (π : Equiv.Perm ι) : ℂ := (π.sign : ℤ)
def ww (Ψ : (ι → σ) → ℂ) (p : PS ι σ) : ℂ := sg p.1 * Ψ p.2
lemma ww_mul (Ψ : (ι → σ) → ℂ) (π s t) : conj (ww Ψ (π, s)) * ww Ψ (π, t) = conj (Ψ s) * Ψ t := by
  rcases Int.units_eq_one_or (Equiv.Perm.sign π) with h | h <;> simp [ww, sg, h]
lemma ww_swap (Ψ : (ι → σ) → ℂ) (π s) {k l : ι} (h : k ≠ l) : ww Ψ (π * Equiv.swap k l, s) = -ww Ψ (π, s) := by simp [ww, sg, h]
def Bil (Ψ : (ι → σ) → ℂ) (S : Finset ι) (G : PS ι σ → PS ι σ → ℂ) (π ρ : Equiv.Perm ι) : ℂ :=
  ∑ s, ∑ t, conj (ww Ψ (π, s)) * ww Ψ (ρ, t) * (G (π, s) (ρ, t) * if ∀ m ∉ S, TT (π, s) m = TT (ρ, t) m then 1 else 0)

lemma Bil0 (Ψ : (ι → σ) → ℂ) (S G) {π ρ : Equiv.Perm ι} (h : ¬ ∀ m ∉ S, π m = ρ m) : Bil Ψ S G π ρ = 0 :=
  sum_eq_zero fun s _ => sum_eq_zero fun t _ => by rw [if_neg fun k => h fun m hm => congrArg Prod.fst (k m hm)]; /-> ⊢ (starRingEnd ℂ) (ww Ψ (π, s)) * ww Ψ (ρ, t) * (G (π, s) (ρ, t) * 0) = 0 -/ simp
lemma Bil1 (Ψ : (ι → σ) → ℂ) (S G) {π ρ : Equiv.Perm ι} (h : ∀ m ∉ S, π m = ρ m) (c : ℂ) (e : ∀ t, ww Ψ (ρ, t) = c * ww Ψ (π, t)) :
    Bil Ψ S G π ρ = c * RR Ψ (S.image π) fun s t => G (π, s) (ρ, t) := by
  rw [← RR_mul]; refine sum_congr rfl fun s _ => sum_congr rfl fun t _ => ?_
  --> s : ι → σ;  x✝¹ : s ∈ univ;  t : ι → σ;  x✝ : t ∈ univ
  --> ⊢ (starRingEnd ℂ) (ww Ψ (π, s)) * ww Ψ (ρ, t) * (G (π, s) (ρ, t) * if ∀ m ∉ S, TT (π, s) m = TT (ρ, t) m then 1 else 0) = (if ∀ m ∉ image (⇑π) S, s m = t m then (starRingEnd ℂ) (Ψ s) * Ψ t else 0) * (fun s t => c * G (π, s) (ρ, t)) s t
  have : (∀ m ∉ S, TT (π, s) m = TT (ρ, t) m) ↔ ∀ m ∉ S.image π, s m = t m := π.forall_congr fun m => by
    --> m : ι  ⊢ m ∉ S → TT (π, s) m = TT (ρ, t) m ↔ π m ∉ image (⇑π) S → s (π m) = t (π m)
    by_cases k : m ∈ S
    --> k : m ∈ S
    · simp [k]
    --> k : m ∉ S
    · simp [TT, k, ← h m k]
  simp only [this, e, ← ww_mul Ψ π]; /-> ⊢ (starRingEnd ℂ) (ww Ψ (π, s)) * (c * ww Ψ (π, t)) * (G (π, s) (ρ, t) * if ∀ m ∉ image (⇑π) S, s m = t m then 1 else 0) = (if ∀ m ∉ image (⇑π) S, s m = t m then (starRingEnd ℂ) (ww Ψ (π, s)) * ww Ψ (π, t) else 0) * (c * G (π, s) (ρ, t)) -/ split_ifs <;> ring
lemma perm_ext {π ρ : Equiv.Perm ι} (k) (h : ∀ m ≠ k, π m = ρ m) : ρ = π := by
  ext m; by_cases e : m = k
  --> m : ι;  e : m = k  ⊢ ρ m = π m
  · obtain ⟨l, hl⟩ := π.surjective (ρ m)
    --> l : ι;  hl : π l = ρ m
    by_cases f : l = k
    --> f : l = k
    · rw [← hl, e, f]
    --> f : ¬l = k
    · rw [← hl, ρ.injective ((h l f).symm.trans hl)]
  --> m : ι;  e : ¬m = k  ⊢ ρ m = π m
  · exact (h m e).symm

lemma alg0 (Ψ : (ι → σ) → ℂ) (π) : ∑ ρ, Bil Ψ ∅ (fun _ _ => 1) π ρ = RR Ψ ∅ fun _ _ => 1 := by
  rw [Fintype.sum_eq_single π fun ρ n => Bil0 _ _ _ fun h => n (Equiv.ext fun m => (h m (by simp)).symm), Bil1 _ _ _ (by simp) 1 (by simp)]; /-> ⊢ (1 * RR Ψ (image ⇑π ∅) fun s t => 1) = RR Ψ ∅ fun x x_1 => 1 -/ simp
lemma alg1 (Ψ : (ι → σ) → ℂ) (G : ι × σ → ι × σ → ℂ) (k π) : ∑ ρ, Bil Ψ {k} (fun p q => G (TT p k) (TT q k)) π ρ =
    RR Ψ {π k} fun s t => G (π k, s (π k)) (π k, t (π k)) := by
  rw [Fintype.sum_eq_single π fun ρ n => Bil0 _ _ _ fun h => n (perm_ext k (by simpa using h)), Bil1 _ _ _ (by simp) 1 (by simp)]; /-> ⊢ (1 * RR Ψ (image ⇑π {k}) fun s t => G (TT (π, s) k) (TT (π, t) k)) = … -/ simp [TT]
lemma alg2 (Ψ : (ι → σ) → ℂ) (G : ι × σ → ι × σ → ι × σ → ι × σ → ℂ) {k l} (n : k ≠ l) (π) : ∑ ρ, Bil Ψ {k, l} (fun p q => G (TT p k) (TT q k) (TT p l) (TT q l)) π ρ =
    RR Ψ {π k, π l} fun s t => G (π k, s (π k)) (π k, t (π k)) (π l, s (π l)) (π l, t (π l)) - G (π k, s (π k)) (π l, t (π l)) (π l, s (π l)) (π k, t (π k)) := by
  rw [Fintype.sum_eq_add π (π * Equiv.swap k l) (by simp [n]) fun ρ ne => Bil0 _ _ _ fun h => ?_, Bil1 _ _ _ (by simp) 1 (by simp),
    Bil1 _ _ _ (by simp +contextual [Equiv.swap_apply_def]) (-1) (by simp [ww_swap _ _ _ n])]
  --> ⊢ ((1 * RR Ψ (image ⇑π {k, l}) fun s t => G (TT (π, s) k) (TT (π, t) k) (TT (π, s) l) (TT (π, t) l)) + -1 * RR Ψ (image ⇑π {k, l}) fun s t => G (TT (π, s) k) (TT (π * Equiv.swap k l, t) k) (TT (π, s) l) (TT (π * Equiv.swap k l, t) l)) = …
  · rw [RR_sub]; /-> ⊢ … = (RR Ψ {π k, π l} fun s t => …) - RR Ψ {π k, π l} fun s t => … -/ simp [TT, sub_eq_add_neg]
  --> ρ : Equiv.Perm ι;  ne : ρ ≠ π ∧ ρ ≠ π * Equiv.swap k l;  h : ∀ m ∉ {k, l}, π m = ρ m  ⊢ False
  simp at h
  --> h : ∀ (m : ι), ¬m = k → ¬m = l → π m = ρ m
  obtain ⟨m, hm⟩ := π.surjective (ρ l)
  --> m : ι;  hm : π m = ρ l
  by_cases a : m = l
  --> a : m = l
  · exact ne.1 (perm_ext k fun x hx => by by_cases e : x = l; rw [e, ← hm, a]; /-> x : ι;  hx : x ≠ k;  e : ¬x = l  ⊢ π x = ρ x -/ exact h x hx e)
  --> a : ¬m = l
  by_cases b : m = k
  --> b : m = k
  · exact ne.2 (perm_ext k fun x hx => by by_cases e : x = l; simp [e, ← hm, b]; /-> x : ι;  hx : x ≠ k;  e : ¬x = l  ⊢ (π * Equiv.swap k l) x = ρ x -/ simp [Equiv.swap_apply_def, hx, e, h x hx e])
  --> b : ¬m = k
  exact a (ρ.injective ((h m b a).symm.trans hm))

lemma prod_one (k : ι) (u : Space → ℂ) (g : ι → Space → ℂ) (T : Finset ι) (hT : T = {k}ᶜ) :
    ∫ x : ι → Space, u (x k) * ∏ m ∈ T, g m (x m) = (∫ y, u y) * ∏ m ∈ T, ∫ y, g m y := by
  have := integral_fintype_prod_volume_eq_prod fun m => if m = k then u else g m
  --> this : ∫ (x : ι → Space), ∏ i, (if i = k then u else g i) (x i) = ∏ i, ∫ (x : Space), (if i = k then u else g i) x
  simp only [Fintype.prod_eq_mul_prod_compl k, if_true] at this
  --> this : ∫ (x : ι → Space), u (x k) * ∏ i ∈ {k}ᶜ, (if i = k then u else g i) (x i) = (∫ (x : Space), u x) * ∏ i ∈ {k}ᶜ, …
  subst hT
  --> ⊢ ∫ (x : ι → Space), u (x k) * ∏ m ∈ {k}ᶜ, g m (x m) = (∫ (y : Space), u y) * ∏ m ∈ {k}ᶜ, ∫ (y : Space), g m y
  have e (F : ι → (Space → ℂ) → ℂ) : ∏ m ∈ {k}ᶜ, F m (if m = k then u else g m) = ∏ m ∈ {k}ᶜ, F m (g m) :=
    prod_congr rfl fun m hm => by rw [if_neg (by simpa using hm)]
  simpa only [e fun _ f => ∫ y, f y, fun x : ι → Space => e fun m f => f (x m)] using this

def CC {X : Type} [TopologicalSpace X] (f : X → ℂ) : Prop := Continuous f ∧ HasCompactSupport f
lemma CC.i {X : Type} [TopologicalSpace X] [MeasureSpace X] [OpensMeasurableSpace X] [IsFiniteMeasureOnCompacts (volume : Measure X)]
    {f : X → ℂ} (h : CC f) : Integrable f := h.1.integrable_of_hasCompactSupport h.2
lemma CC.prod {g : ι → Space → ℂ} (h : ∀ m, CC (g m)) : CC fun x : ι → Space => ∏ m, g m (x m) :=
  ⟨continuous_finset_prod _ fun m _ => (h m).1.comp (continuous_apply m), .intro (isCompact_univ_pi fun m => (h m).2) fun x hx => by
    --> ⊢ ∏ m, g m (x m) = 0
    by_contra n; /-> n : ¬∏ m, g m (x m) = 0  ⊢ False -/ exact hx fun m _ => subset_tsupport _ (prod_ne_zero_iff.1 n m (mem_univ _))⟩
lemma CC.sum {X α : Type} [TopologicalSpace X] (s : Finset α) {g : α → X → ℂ} (h : ∀ m, CC (g m)) : CC fun x => ∑ m ∈ s, g m x := by
  rw [← Finset.sum_fn]; /-> ⊢ CC (∑ c ∈ s, g c) -/ exact sum_induction _ CC (fun _ _ a b => ⟨a.1.add b.1, a.2.add b.2⟩) ⟨continuous_const, .zero⟩ fun m _ => h m
lemma CC.ipair {f : (ι → Space) → ℂ} (h : CC f) (k l) : Integrable fun x => (pair ‖x k - x l‖ : ℂ) * f x :=
  (int_pair h.1.norm h.2.norm k l).mono (Measurable.aestronglyMeasurable (by have := h.1; fun_prop)) (.of_forall fun x => by simp)

def Jf (f g : Space → ℂ) : ℂ := ∫ z : Space × Space, (pair ‖z.1 - z.2‖ : ℂ) * (f z.1 * g z.2)
lemma Jf_i {f g} (a : CC f) (b : CC g) : HasI (fun z : Space × Space => (pair ‖z.1 - z.2‖ : ℂ) * (f z.1 * g z.2)) (Jf f g) := by
  refine ⟨?_, rfl⟩
  --> ⊢ Integrable (fun z => ↑(pair ‖z.1 - z.2‖) * (f z.1 * g z.2)) volume
  rw [← (volume_preserving_finTwoArrow Space).integrable_comp_emb (MeasurableEquiv.measurableEmbedding _)]
  --> ⊢ Integrable ((fun z => ↑(pair ‖z.1 - z.2‖) * (f z.1 * g z.2)) ∘ ⇑MeasurableEquiv.finTwoArrow) volume
  simpa [Function.comp_def] using (CC.prod (g := ![f, g]) (by simp [a, b])).ipair 0 1

lemma prod_two {g : ι → Space → ℂ} (h : ∀ m, CC (g m)) {k l} (n : k ≠ l) :
    HasI (fun x : ι → Space => (pair ‖x k - x l‖ : ℂ) * ∏ m, g m (x m)) (Jf (g k) (g l) * ∏ m ∈ {k, l}ᶜ, ∫ y, g m y) := by
  have I := (CC.prod h).ipair k l
  --> I : Integrable (fun x => ↑(pair ‖x k - x l‖) * ∏ m, g m (x m)) volume
  refine ⟨I, ?_⟩
  --> ⊢ ∫ (x : ι → Space), ↑(pair ‖x k - x l‖) * ∏ m, g m (x m) = Jf (g k) (g l) * ∏ m ∈ {k, l}ᶜ, ∫ (y : Space), g m y
  obtain ⟨m, hm, h1, h2⟩ := split_one k
  --> m : Space × ({ j // ¬j = k } → Space) ≃ᵐ (ι → Space)
  --> hm : MeasurePreserving (⇑m) (volume.prod volume) volume
  --> h1 : ∀ (p : Space × ({ j // ¬j = k } → Space)), m p k = p.1
  --> h2 : ∀ (p : Space × ({ j // ¬j = k } → Space)) (j : ι) (h : j ≠ k), m p j = p.2 ⟨j, h⟩
  rw [← hm.integral_comp', Jf, Measure.volume_eq_prod, integral_prod _ (Jf_i (h k) (h l)).i, ← integral_mul_const]
  --> ⊢ ∫ (x : Space × ({ j // ¬j = k } → Space)), ↑(pair ‖m x k - m x l‖) * ∏ m_1, g m_1 (m x m_1) ∂volume.prod volume = ∫ (a : Space), (∫ (y : Space), ↑(pair ‖(a, y).1 - (a, y).2‖) * (g k (a, y).1 * g l (a, y).2)) * ∏ m ∈ {k, l}ᶜ, ∫ (y : Space), g m y
  refine (integral_prod _ (hm.integrable_comp_of_integrable I)).trans ?_
  --> ⊢ ∫ (x : Space) (y : { j // ¬j = k } → Space), ((fun x => ↑(pair ‖x k - x l‖) * ∏ m, g m (x m)) ∘ ⇑m) (x, y) = …
  congr 1; ext y
  --> y : Space
  --> ⊢ ∫ (y_1 : { j // ¬j = k } → Space), … (y, y_1) = (∫ (y_1 : Space), ↑(pair ‖(y, y_1).1 - (y, y_1).2‖) * (g k (y, y_1).1 * g l (y, y_1).2)) * ∏ m ∈ {k, l}ᶜ, ∫ (y : Space), g m y
  convert prod_one (ι := {j // ¬ j = k}) ⟨l, n.symm⟩ (fun z => (pair ‖y - z‖ : ℂ) * (g k y * g l z)) (fun j => g j) _ rfl using 2
  --> ⊢ (fun y_1 => …) = fun x => ↑(pair ‖y - x ⟨l, ⋯⟩‖) * (g k y * g l (x ⟨l, ⋯⟩)) * ∏ m ∈ {⟨l, ⋯⟩}ᶜ, g (↑m) (x m)
  · ext z
    --> z : { j // ¬j = k } → Space
    --> ⊢ … (y, z) = ↑(pair ‖y - z ⟨l, ⋯⟩‖) * (g k y * g l (z ⟨l, ⋯⟩)) * ∏ m ∈ {⟨l, ⋯⟩}ᶜ, g (↑m) (z m)
    simp only [Function.comp]
    --> ⊢ ↑(pair ‖m (y, z) k - m (y, z) l‖) * ∏ m_1, g m_1 (m (y, z) m_1) = …
    rw [Fintype.prod_eq_mul_prod_subtype_ne _ k, Fintype.prod_eq_mul_prod_compl ⟨l, n.symm⟩]
    --> ⊢ ↑(pair ‖m (y, z) k - m (y, z) l‖) * (g k (m (y, z) k) * (g (↑⟨l, ⋯⟩) (m (y, z) ↑⟨l, ⋯⟩) * ∏ i ∈ {⟨l, ⋯⟩}ᶜ, g (↑i) (m (y, z) ↑i))) = …
    simp only [h1, h2 _ l n.symm, fun j : {j // ¬ j = k} => h2 (y, z) j j.2]; /-> ⊢ ↑(pair ‖y - z ⟨l, ⋯⟩‖) * (g k y * (g l (z ⟨l, ⋯⟩) * ∏ x ∈ {⟨l, ⋯⟩}ᶜ, g (↑x) (z ⟨↑x, ⋯⟩))) = … -/ ring
  --> ⊢ ∏ m ∈ {k, l}ᶜ, ∫ (y : Space), g m y = ∏ m ∈ {⟨l, ⋯⟩}ᶜ, ∫ (y : Space), g (↑m) y
  · symm; /-> ⊢ ∏ m ∈ {⟨l, ⋯⟩}ᶜ, ∫ (y : Space), g (↑m) y = ∏ m ∈ {k, l}ᶜ, ∫ (y : Space), g m y -/ refine prod_bij (fun j _ => j.1) ?_ ?_ ?_ ?_ <;> simp +contextual

variable {C : Type} [Fintype C]
def ip (f g : C → Space → ℂ) (x : Space) : ℂ := ∑ c, conj (f c x) * g c x
lemma CC.ip {f g : C → Space → ℂ} (a : ∀ c, CC (f c)) (b : ∀ c, CC (g c)) : CC (ip f g) :=
  CC.sum _ fun c => ⟨(a c).1.star.mul (b c).1, (b c).2.mul_left⟩
def pd {K : Type} [NormedAddCommGroup K] [NormedSpace ℝ K] (k : Fin 2) (f : C → Space → K) (c : C) (x : Space) : K := fderiv ℝ (f c) x (EuclideanSpace.single k 1)
def Orb (f : C → Space → ℂ) : Prop := ∀ c, ContDiff ℝ (⊤ : ℕ∞) (f c) ∧ HasCompactSupport (f c)
lemma Orb.c {f : C → Space → ℂ} (h : Orb f) (c) : CC (f c) := ⟨(h c).1.continuous, (h c).2⟩
lemma Orb.d {f : C → Space → ℂ} (h : Orb f) (k c) : CC (pd k f c) := ⟨((h c).1.continuous_fderiv (by simp)).clm_apply continuous_const, (h c).2.fderiv_apply ℝ _⟩
def hC (μ : ℝ) (f g : C → Space → ℂ) (x : Space) : ℂ := 1 / 2 * (∑ k, ip (pd k f) (pd k g) x) + (moire x - μ : ℝ) * ip f g x
lemma CC.v {f : Space → ℂ} (h : CC f) (μ : ℝ) : CC fun x => (moire x - μ : ℝ) * f x := ⟨by have := h.1; fun_prop, h.2.mul_left⟩
lemma hC_i (μ) {f g : C → Space → ℂ} (a : Orb f) (b : Orb g) : HasI (hC μ f g) (1 / 2 * (∑ k, ∫ x, ip (pd k f) (pd k g) x) + ∫ x, (moire x - μ : ℝ) * ip f g x) :=
  ((HasI.sum _ fun k => (CC.ip (a.d k) (b.d k)).i.hasI).mul _).add ((CC.ip a.c b.c).v μ).i.hasI

def Wv (Ψ : (ι → σ) → ℂ) (f : ι → ι × σ → C → Space → ℂ) (c : ι → C) (x : ι → Space) : ℂ := ∑ p, ww Ψ p * ∏ k, f k (TT p k) (c k) (x k)

lemma Wv_int (Ψ : (ι → σ) → ℂ) (f : ι → ι × σ → C → Space → ℂ) (u : (ι → Space) → ℝ) (S : Finset ι) (G : PS ι σ → PS ι σ → ℂ)
    (o : ∀ m ∉ S, ∀ a b, ∫ y, ip (f m a) (f m b) y = if a = b then 1 else 0)
    (h : ∀ p q, HasI (fun x => (u x : ℂ) * ∏ m, ip (f m (TT p m)) (f m (TT q m)) (x m)) (G p q * ∏ m ∈ Sᶜ, ∫ y, ip (f m (TT p m)) (f m (TT q m)) y)) :
    HasI (fun x => u x * ∑ c, Complex.normSq (Wv Ψ f c x)) (∑ π, ∑ ρ, Bil Ψ S G π ρ).re := by
  refine (HasI.sum univ fun p => HasI.sum univ fun q => (h p q).mul (conj (ww Ψ p) * ww Ψ q)).re.cg (fun x => ?_) (congrArg _ ?_)
  --> x : ι → Space
  --> ⊢ … = (∑ i, ∑ i_1, (starRingEnd ℂ) (ww Ψ i) * ww Ψ i_1 * (↑(u x) * ∏ m, ip (f m (TT i m)) (f m (TT i_1 m)) (x m))).re
  · rw [← Complex.ofReal_re (_ * _)]; congr 1
    --> ⊢ ↑(u x * ∑ c, Complex.normSq (Wv Ψ f c x)) = ∑ i, …
    push_cast [Complex.normSq_eq_conj_mul_self]
    --> ⊢ ↑(u x) * ∑ x_1, (starRingEnd ℂ) (Wv Ψ f x_1 x) * Wv Ψ f x_1 x = …
    simp only [mul_left_comm _ (u x : ℂ), ← mul_sum]; congr 1
    --> ⊢ … = ∑ i, ∑ i_1, (starRingEnd ℂ) (ww Ψ i) * ww Ψ i_1 * …
    simp only [Wv, map_sum, sum_mul_sum]; rw [sum_comm]; refine sum_congr rfl fun p _ => ?_
    --> p : PS ι σ;  x✝ : p ∈ univ
    --> ⊢ ∑ x_1, ∑ j, (starRingEnd ℂ) (ww Ψ p * ∏ k, f k (TT p k) (x_1 k) (x k)) * (ww Ψ j * ∏ k, f k (TT j k) (x_1 k) (x k)) = ∑ i, (starRingEnd ℂ) (ww Ψ p) * ww Ψ i * ∏ m, ip (f m (TT p m)) (f m (TT i m)) (x m)
    rw [sum_comm]; refine sum_congr rfl fun q _ => ?_
    --> q : PS ι σ;  x✝ : q ∈ univ
    --> ⊢ ∑ x_1, … * (ww Ψ q * ∏ k, f k (TT q k) (x_1 k) (x k)) = (starRingEnd ℂ) (ww Ψ p) * ww Ψ q * ∏ m, ip (f m (TT p m)) (f m (TT q m)) (x m)
    simp only [ip]; rw [Fintype.prod_sum, mul_sum]; refine sum_congr rfl fun c _ => ?_
    --> c : ι → C;  x✝ : c ∈ univ
    --> ⊢ (starRingEnd ℂ) (ww Ψ p * ∏ k, f k (TT p k) (c k) (x k)) * (ww Ψ q * ∏ k, f k (TT q k) (c k) (x k)) = (starRingEnd ℂ) (ww Ψ p) * ww Ψ q * ∏ i, (starRingEnd ℂ) (f i (TT p i) (c i) (x i)) * f i (TT q i) (c i) (x i)
    simp only [map_mul, map_prod, prod_mul_distrib]; /-> ⊢ ((starRingEnd ℂ) (ww Ψ p) * ∏ x_1, (starRingEnd ℂ) (f x_1 (TT p x_1) (c x_1) (x x_1))) * … = (starRingEnd ℂ) (ww Ψ p) * ww Ψ q * ((∏ x_1, (starRingEnd ℂ) (f x_1 (TT p x_1) (c x_1) (x x_1))) * ∏ k, f k (TT q k) (c k) (x k)) -/ ring
  --> ⊢ ∑ π, ∑ ρ, Bil Ψ S G π ρ = ∑ i, ∑ i_1, (starRingEnd ℂ) (ww Ψ i) * ww Ψ i_1 * (G i i_1 * ∏ m ∈ Sᶜ, ∫ (y : Space), ip (f m (TT i m)) (f m (TT i_1 m)) y)
  · simp only [Fintype.sum_prod_type, Bil]; refine sum_congr rfl fun π _ => ?_
    --> π : Equiv.Perm ι;  x✝ : π ∈ univ
    --> ⊢ ∑ ρ, ∑ s, ∑ t, (starRingEnd ℂ) (ww Ψ (π, s)) * ww Ψ (ρ, t) * (G (π, s) (ρ, t) * if ∀ m ∉ S, TT (π, s) m = TT (ρ, t) m then 1 else 0) = ∑ y, ∑ x, ∑ y_1, (starRingEnd ℂ) (ww Ψ (π, y)) * ww Ψ (x, y_1) * (G (π, y) (x, y_1) * ∏ m ∈ Sᶜ, ∫ (y_2 : Space), ip (f m (TT (π, y) m)) (f m (TT (x, y_1) m)) y_2)
    rw [sum_comm]; congr! 5
    --> x✝² : ι → σ;  a✝² : x✝² ∈ univ;  a✝¹ : x✝¹ ∈ univ;  x✝ : ι → σ;  a✝ : x✝ ∈ univ
    --> ⊢ (if ∀ m ∉ S, TT (π, x✝²) m = TT (x✝¹, x✝) m then 1 else 0) = ∏ m ∈ Sᶜ, ∫ (y : Space), ip (f m (TT (π, x✝²) m)) (f m (TT (x✝¹, x✝) m)) y
    rw [prod_congr rfl fun m hm => o m (mem_compl.1 hm) _ _, prod_boole]; /-> ⊢ … = if ∀ i ∈ Sᶜ, TT (π, x✝²) i = TT (x✝¹, x✝) i then 1 else 0 -/ simp

def En1 (Ψ : (ι → σ) → ℂ) (μ : ℝ) (φ : ι × σ → C → Space → ℂ) (i : ι) := RR Ψ {i} fun s t => ∫ x, hC μ (φ (i, s i)) (φ (i, t i)) x
def En2 (Ψ : (ι → σ) → ℂ) (φ : ι × σ → C → Space → ℂ) (i j : ι) := RR Ψ {i, j} fun s t =>
  Jf (ip (φ (i, s i)) (φ (i, t i))) (ip (φ (j, s j)) (φ (j, t j))) - Jf (ip (φ (i, s i)) (φ (j, t j))) (ip (φ (j, s j)) (φ (i, t i)))

section
variable (Ψ : (ι → σ) → ℂ) {φ : ι × σ → C → Space → ℂ} (hφ : ∀ a, Orb (φ a)) (o : ∀ a b, ∫ y, ip (φ a) (φ b) y = if a = b then 1 else 0)
include hφ o
lemma Wv0 : HasI (fun x => 1 * ∑ c, Complex.normSq (Wv Ψ (fun _ => φ) c x)) (∑ π : Equiv.Perm ι, RR Ψ ∅ fun _ _ => 1).re := by
  rw [← sum_congr rfl fun π _ => alg0 Ψ π]
  --> ⊢ HasI (fun x => 1 * ∑ c, Complex.normSq (Wv Ψ (fun x => φ) c x)) (∑ π, ∑ ρ, Bil Ψ ∅ (fun x x_1 => 1) π ρ).re
  exact Wv_int Ψ _ _ ∅ _ (fun _ _ => o) fun p q => HasI.mul ⟨(CC.prod fun m => CC.ip (hφ _).c (hφ _).c).i, by
    --> p q : PS ι σ
    --> ⊢ ∫ (x : ι → Space), ∏ m, ip (φ (TT p m)) (φ (TT q m)) (x m) = ∏ m ∈ ∅ᶜ, ∫ (y : Space), ip (φ (TT p m)) (φ (TT q m)) y
    rw [compl_empty]; exact integral_fintype_prod_volume_eq_prod _⟩ _
lemma Wv1 (f : ι × σ → C → Space → ℂ) (hf : ∀ a c, CC (f a c)) (k : ι) (u : Space → ℝ) (hu : Continuous u) :
    HasI (fun x => u (x k) * ∑ c, Complex.normSq (Wv Ψ (fun m => if m ∈ ({k} : Finset ι) then f else φ) c x))
    (∑ π : Equiv.Perm ι, RR Ψ {π k} fun s t => ∫ y, u y * ip (f (π k, s (π k))) (f (π k, t (π k))) y).re := by
  rw [← sum_congr rfl fun π _ => alg1 Ψ (fun a b => ∫ y, u y * ip (f a) (f b) y) k π]
  --> ⊢ HasI … (∑ π, ∑ ρ, Bil Ψ {k} (fun p q => ∫ (y : Space), ↑(u y) * ip (f (TT p k)) (f (TT q k)) y) π ρ).re
  refine Wv_int Ψ _ _ _ _ (fun m h => by rw [if_neg h]; exact o) fun p q => ?_
  --> p q : PS ι σ
  --> ⊢ HasI (fun x => ↑(u (x k)) * ∏ m, ip ((if m ∈ {k} then f else φ) (TT p m)) ((if m ∈ {k} then f else φ) (TT q m)) (x m)) ((∫ (y : Space), …) * ∏ m ∈ {k}ᶜ, ∫ (y : Space), ip ((if m ∈ {k} then f else φ) (TT p m)) ((if m ∈ {k} then f else φ) (TT q m)) y)
  have c (m a c) : CC ((if m ∈ ({k} : Finset ι) then f else φ) a c) := by split_ifs; /-> h✝ : m ∈ {k}  ⊢ CC (f a c) -/ exacts [hf a c, (hφ a).c c]
  have := CC.prod fun m => CC.ip (c m (TT p m)) (c m (TT q m))
  --> this : CC fun x => ∏ m, ip ((if m ∈ {k} then f else φ) (TT p m)) ((if m ∈ {k} then f else φ) (TT q m)) (x m)
  refine ⟨CC.i ⟨Continuous.mul (by fun_prop) this.1, this.2.mul_left⟩, ?_⟩
  --> ⊢ ∫ (x : ι → Space), … = … * …
  rw [← prod_one k _ _ _ rfl]; /-> ⊢ … = ∫ (x : ι → Space), ↑(u (x k)) * ip (f (TT p k)) (f (TT q k)) (x k) * ∏ m ∈ {k}ᶜ, ip … … (x m) -/ simp [Fintype.prod_eq_mul_prod_compl k, mul_assoc]
lemma Wv2 (f : ι × σ → C → Space → ℂ) (hf : ∀ a c, CC (f a c)) {k l : ι} (n : k ≠ l) :
    HasI (fun x => pair ‖x k - x l‖ * ∑ c, Complex.normSq (Wv Ψ (fun m => if m ∈ ({k, l} : Finset ι) then f else φ) c x))
    (∑ π : Equiv.Perm ι, En2 Ψ f (π k) (π l)).re := by
  unfold En2
  --> ⊢ HasI … (∑ π, RR Ψ {π k, π l} fun s t => Jf (ip (f (π k, s (π k))) (f (π k, t (π k)))) (ip (f (π l, s (π l))) (f (π l, t (π l)))) - Jf (ip (f (π k, s (π k))) (f (π l, t (π l)))) (ip (f (π l, s (π l))) (f (π k, t (π k))))).re
  rw [← sum_congr rfl fun π _ => alg2 Ψ (fun a b c d => Jf (ip (f a) (f b)) (ip (f c) (f d))) n π]
  --> ⊢ HasI … (∑ π, ∑ ρ, Bil Ψ {k, l} (fun p q => Jf (ip (f (TT p k)) (f (TT q k))) (ip (f (TT p l)) (f (TT q l)))) π ρ).re
  refine Wv_int Ψ _ _ _ _ (fun m h => by rw [if_neg h]; exact o) fun p q => ?_
  --> p q : PS ι σ
  --> ⊢ HasI (fun x => ↑(pair ‖x k - x l‖) * ∏ m, ip ((if m ∈ {k, l} then f else φ) (TT p m)) ((if m ∈ {k, l} then f else φ) (TT q m)) (x m)) (… * ∏ m ∈ {k, l}ᶜ, ∫ (y : Space), ip ((if m ∈ {k, l} then f else φ) (TT p m)) ((if m ∈ {k, l} then f else φ) (TT q m)) y)
  have c (m a c) : CC ((if m ∈ ({k, l} : Finset ι) then f else φ) a c) := by split_ifs; /-> h✝ : m ∈ {k, l}  ⊢ CC (f a c) -/ exacts [hf a c, (hφ a).c c]
  exact (prod_two (fun m => CC.ip (c m (TT p m)) (c m (TT q m))) n).cg (fun _ => rfl) (by simp)

omit o in
lemma Wv_d (c x) : ∃ L : (ι → Space) →L[ℝ] ℂ, HasFDerivAt (Wv Ψ (fun _ => φ) c) L x ∧ ∀ i k,
    L (Pi.single i (EuclideanSpace.single k 1)) = Wv Ψ (fun m => if m ∈ ({i} : Finset ι) then fun a => pd k (φ a) else φ) c x := by
  have d (a m) := ((hφ a (c m)).1.differentiable (by simp) (x m)).hasFDerivAt.comp x (hasFDerivAt_apply (𝕜 := ℝ) m x)
  --> d : ∀ (a : ι × σ) (m : ι), HasFDerivAt (φ a (c m) ∘ fun f => f m) (fderiv ℝ (φ a (c m)) (x m) ∘SL ContinuousLinearMap.proj m) x
  refine ⟨_, HasFDerivAt.fun_sum fun p _ => (HasFDerivAt.finset_prod fun m _ => d (TT p m) m).const_mul _, fun i k => ?_⟩
  --> i : ι;  k : Fin 2
  --> ⊢ (∑ i, ww Ψ i • ∑ i_1, (∏ j ∈ univ.erase i_1, (φ (TT i j) (c j) ∘ fun f => f j) x) • fderiv ℝ (φ (TT i i_1) (c i_1)) (x i_1) ∘SL ContinuousLinearMap.proj i_1) … = …
  simp only [ContinuousLinearMap.sum_apply, ContinuousLinearMap.smul_apply, smul_eq_mul]
  --> ⊢ ∑ x_1, ww Ψ x_1 * ∑ x_2, (∏ j ∈ univ.erase x_2, (φ (TT x_1 j) (c j) ∘ fun f => f j) x) * (fderiv ℝ (φ (TT x_1 x_2) (c x_2)) (x x_2) ∘SL ContinuousLinearMap.proj x_2) … = …
  refine sum_congr rfl fun p _ => congrArg _ ?_
  --> p : PS ι σ;  x✝ : p ∈ univ
  --> ⊢ ∑ x_1, (∏ j ∈ univ.erase x_1, (φ (TT p j) (c j) ∘ fun f => f j) x) * (fderiv ℝ (φ (TT p x_1) (c x_1)) (x x_1) ∘SL ContinuousLinearMap.proj x_1) … = ∏ k_1, … k_1 (TT p k_1) (c k_1) (x k_1)
  rw [Fintype.sum_eq_single i fun m h => by simp [h], ← prod_erase_mul _ _ (mem_univ i)]
  --> ⊢ (∏ j ∈ univ.erase i, (φ (TT p j) (c j) ∘ fun f => f j) x) * (fderiv ℝ (φ (TT p i) (c i)) (x i) ∘SL ContinuousLinearMap.proj i) … = (∏ x_1 ∈ univ.erase i, … x_1 (TT p x_1) (c x_1) (x x_1)) * (fun m => if m ∈ {i} then fun a => pd k (φ a) else φ) i (TT p i) (c i) (x i)
  congr 1
  --> ⊢ ∏ j ∈ univ.erase i, (φ (TT p j) (c j) ∘ fun f => f j) x = ∏ x_1 ∈ univ.erase i, …
  · exact prod_congr rfl fun m h => by simp [ne_of_mem_erase h]
  --> ⊢ (fderiv ℝ (φ (TT p i) (c i)) (x i) ∘SL ContinuousLinearMap.proj i) (Pi.single i (EuclideanSpace.single k 1)) = (fun m => if m ∈ {i} then fun a => pd k (φ a) else φ) i (TT p i) (c i) (x i)
  · simp [pd]

lemma slater0 {n μ Ω} (h : LB n μ Ω) (r u : C → Bool) (hu : ∀ c d, r c → r d → u c = u d → c = d) (hb : ∀ a c x, φ a c x ≠ 0 → r c → x ∈ _root_.box n) (nm : RR Ψ ∅ (fun _ _ => 1) = 1)
    (f : ι × σ → C → Space → ℂ) (hf : ∀ a c, f a c = if r c then φ a c else 0) :
    Ω ≤ (∑ i, (En1 Ψ μ f i).re) + ∑ i, ∑ j, (if i = j then 0 else 1 / 2) * (En2 Ψ f i j).re := by
  have of (a) : Orb (f a) := fun c => by rw [hf]; split_ifs; /-> a : ι × σ;  c : C;  h✝ : r c = true  ⊢ ContDiff ℝ (↑⊤) (φ a c) ∧ HasCompactSupport (φ a c) -/ exacts [hφ a c, ⟨contDiff_const, .zero⟩]
  let L (b : Bool) : ℂ →L[ℝ] ℝ := if b then Complex.reCLM else Complex.imCLM
  have hL (z) : Complex.normSq z = ∑ b, L b z ^ 2 := by simp [L, Complex.normSq_apply, sq]
  let F (c b x) := L b (Wv Ψ (fun _ => φ) c x)
  let R (c) : ℝ := if r c then 1 else 0
  have t (c b) : Test (F c b) := ⟨(L b).contDiff.comp (ContDiff.sum fun p _ => contDiff_const.mul (contDiff_prod fun k _ => (hφ _ _).1.comp (contDiff_apply _ _ k))),
    (CC.sum univ fun p => have := CC.prod fun k => (hφ (TT p k)).c (c k); ⟨(continuous_const (y := ww Ψ p)).mul this.1, this.2.mul_left⟩).2.comp_left (map_zero _)⟩
  have K := sum_le_sum (s := univ) fun c _ => sum_le_sum (s := univ) fun b _ => h.sub (fun i => r (c i)) (fun i => u (c i)) (t c b) (fun x hx i => by
    --> c : ι → C;  x✝¹ : c ∈ univ;  b : Bool;  x✝ : b ∈ univ;  x : ι → Space;  hx : F c b x ≠ 0;  i : ι
    --> ⊢ r (c i) = true → x i ∈ _root_.box n
    obtain ⟨p, _, hp⟩ := exists_ne_zero_of_sum_ne_zero (show Wv Ψ (fun _ => φ) c x ≠ 0 from fun e => hx (by simp [F, e]))
    --> p : PS ι σ;  left✝ : p ∈ univ;  hp : ww Ψ p * ∏ k, (fun x => φ) k (TT p k) (c k) (x k) ≠ 0
    exact hb _ _ _ (prod_ne_zero_iff.1 (right_ne_zero_of_mul hp) i (mem_univ _))) fun i j n ri rj e x => by
    --> h : LB n✝ μ Ω;  hb : ∀ (a : ι × σ) (c : C) (x : Space), φ a c x ≠ 0 → r c = true → x ∈ _root_.box n✝
    --> c : ι → C;  x✝¹ : c ∈ univ;  b : Bool;  x✝ : b ∈ univ;  i j : ι;  n : i ≠ j;  ri : r (c i) = true
    --> rj : r (c j) = true;  e : u (c i) = u (c j);  x : ι → Space
    --> ⊢ F c b (x ∘ ⇑(Equiv.swap i j)) = -F c b x
    have e (k) : c (Equiv.swap i j k) = c k := Equiv.apply_swap_eq_self (hu _ _ ri rj e) k
    simp only [F, ← map_neg, Wv, Fintype.sum_prod_type, ← sum_neg_distrib]; congr 1
    --> ⊢ ∑ x_1, ∑ y, ww Ψ (x_1, y) * ∏ x_2, φ (TT (x_1, y) x_2) (c x_2) ((x ∘ ⇑(Equiv.swap i j)) x_2) = ∑ x_1, ∑ x_2, -(ww Ψ (x_1, x_2) * ∏ x_3, φ (TT (x_1, x_2) x_3) (c x_3) (x x_3))
    rw [← Equiv.sum_comp (Equiv.mulRight (Equiv.swap i j))]; congr! 2 with π _ s
    --> π : Equiv.Perm ι;  a✝¹ : π ∈ univ;  s : ι → σ;  a✝ : s ∈ univ
    --> ⊢ ww Ψ ((Equiv.mulRight (Equiv.swap i j)) π, s) * ∏ x_1, φ (TT ((Equiv.mulRight (Equiv.swap i j)) π, s) x_1) (c x_1) ((x ∘ ⇑(Equiv.swap i j)) x_1) = -(ww Ψ (π, s) * ∏ x_1, φ (TT (π, s) x_1) (c x_1) (x x_1))
    rw [← Equiv.prod_comp (Equiv.swap i j)]; /-> ⊢ … * ∏ i_1, φ (TT … ((Equiv.swap i j) i_1)) (c ((Equiv.swap i j) i_1)) ((x ∘ ⇑(Equiv.swap i j)) ((Equiv.swap i j) i_1)) = … -/ simp [ww_swap _ _ _ n, TT, e]
  --> K : ∑ i, ∑ i_1, Ω * ∫ (x : ι → Space), F i i_1 x ^ 2 ≤ ∑ i, ∑ i_1, ((∑ i_2, (if r (i i_2) = true then 1 else 0) * ∫ (x : ι → Space), oneD μ (F i i_1) i_2 x) + ∑ i_2, ∑ j, ((if r (i i_2) = true then 1 else 0) * if r (i j) = true then 1 else 0) * ∫ (x : ι → Space), twoD (F i i_1) i_2 j x)
  have rs (S : Finset ι) (f g : ι × σ → C → Space → ℂ) (e : ∀ a c, f a c = if r c then g a c else 0) (c x) :
      Wv Ψ (fun m => if m ∈ S then f else φ) c x = (∏ m ∈ S, R (c m)) • Wv Ψ (fun m => if m ∈ S then g else φ) c x := by
    rw [Wv, Wv, smul_sum, ← Fintype.prod_ite_mem]; refine sum_congr rfl fun p _ => ?_
    --> p : PS ι σ;  x✝ : p ∈ univ
    --> ⊢ ww Ψ p * ∏ k, (if k ∈ S then f else φ) (TT p k) (c k) (x k) = (∏ i, if i ∈ S then R (c i) else 1) • (ww Ψ p * ∏ k, (if k ∈ S then g else φ) (TT p k) (c k) (x k))
    rw [Complex.real_smul, Complex.ofReal_prod, mul_left_comm, ← prod_mul_distrib]; congr! 2 with m
    --> m : ι;  a✝ : m ∈ univ
    --> ⊢ (if m ∈ S then f else φ) (TT p m) (c m) (x m) = ↑(if m ∈ S then R (c m) else 1) * (if m ∈ S then g else φ) (TT p m) (c m) (x m)
    by_cases a : m ∈ S <;> by_cases b : r (c m) <;> simp [a, b, e, R]
  have fd (c b x i k) : fderiv ℝ (F c b) x (Pi.single i (EuclideanSpace.single k 1)) = L b (Wv Ψ (fun m => if m ∈ ({i} : Finset ι) then fun a => pd k (φ a) else φ) c x) := by
    obtain ⟨D, d, e⟩ := Wv_d Ψ hφ c x
    --> D : (ι → Space) →L[ℝ] ℂ;  d : HasFDerivAt (Wv Ψ (fun x => φ) c) D x
    --> e : ∀ (i : ι) (k : Fin 2), D (Pi.single i (EuclideanSpace.single k 1)) = Wv Ψ (fun m => if m ∈ {i} then fun a => pd k (φ a) else φ) c x
    rw [← e]; /-> ⊢ … = (L b) (D (Pi.single i (EuclideanSpace.single k 1))) -/ exact DFunLike.congr_fun ((L b).hasFDerivAt.comp x d).fderiv _
  have e0 := (HasI.sum univ fun c => HasI.sum univ fun b => (t c b).i0.hasI).uniq (Wv0 Ψ hφ o) fun x => by simp only [hL, one_mul, F]
  --> e0 : ∑ i, ∑ i_1, ∫ (x : ι → Space), F i i_1 x ^ 2 = (∑ π, RR Ψ ∅ fun x x_1 => 1).re
  have e1 (i) : ∑ c : ι → C, ∑ b, R (c i) * ∫ x, oneD μ (F c b) i x = ∑ π : Equiv.Perm ι, (En1 Ψ μ f (π i)).re := by
    refine ((HasI.sum univ fun c => HasI.sum univ fun b => ((t c b).h1 μ i).i.hasI.mul (R (c i))).uniq
      (((HasI.sum univ fun k => Wv1 Ψ hφ o (fun a => pd k (f a)) (fun a => (of a).d k) i (fun _ => 1) continuous_const).mul (1 / 2)).add
      (Wv1 Ψ hφ o f (fun a => (of a).c) i (fun y => moire y - μ) (by fun_prop))) fun x => ?_).trans ?_
    --> x : ι → Space
    --> ⊢ ∑ i_1, ∑ i_2, R (i_1 i) * oneD μ (F i_1 i_2) i x = 1 / 2 * ∑ i_1, 1 * ∑ c, Complex.normSq (Wv Ψ (fun m => if m ∈ {i} then fun a => pd i_1 (f a) else φ) c x) + (moire (x i) - μ) * ∑ c, Complex.normSq (Wv Ψ (fun m => if m ∈ {i} then f else φ) c x)
    · have z (k) := rs {i} (fun a => pd k (f a)) (fun a => pd k (φ a)) fun a c => by ext y; /-> k : Fin 2;  a : ι × σ;  c : C;  y : Space  ⊢ pd k (f a) c y = (if r c = true then pd k (φ a) c else 0) y -/ by_cases b : r c <;> simp [pd, hf, b]
      --> z : ∀ (k : Fin 2) (c : ι → C) (x : ι → Space), Wv Ψ (fun m => if m ∈ {i} then fun a => pd k (f a) else φ) c x = (∏ m ∈ {i}, R (c m)) • Wv Ψ (fun m => if m ∈ {i} then fun a => pd k (φ a) else φ) c x
      simp only [z, rs _ f φ hf, ite_self, oneD, fd, Fin.sum_univ_two, hL, mul_sum, ← sum_add_distrib, map_smul, prod_singleton, smul_eq_mul]
      congr! 2; simp only [R, F]; /-> x✝¹ : ι → C;  a✝¹ : x✝¹ ∈ univ;  x✝ : Bool;  a✝ : x✝ ∈ univ  ⊢ (long) -/ split_ifs <;> ring
    --> ⊢ 1 / 2 * ∑ i_1, (∑ π, RR Ψ {π i} fun s t => ∫ (y : Space), ↑1 * ip (pd i_1 (f (π i, s (π i)))) (pd i_1 (f (π i, t (π i)))) y).re + (∑ π, RR Ψ {π i} fun s t => ∫ (y : Space), ↑(moire y - μ) * ip (f (π i, s (π i))) (f (π i, t (π i))) y).re = ∑ π, (En1 Ψ μ f (π i)).re
    · simp only [En1, (hC_i μ (of _) (of _)).e, RR_add, RR_mul, RR_sum]; /-> ⊢ … = ∑ x, ((1 / 2 * ∑ a, RR Ψ {x i} fun s t => ∫ (x_1 : Space), ip (pd a (f (x i, s (x i)))) (pd a (f (x i, t (x i)))) x_1) + RR Ψ {x i} fun s t => ∫ (x_1 : Space), ↑(moire x_1 - μ) * ip (f (x i, s (x i))) (f (x i, t (x i))) x_1).re -/ simp [sum_add_distrib, ← mul_sum]
  have e2 (i j) : ∑ c : ι → C, ∑ b, R (c i) * R (c j) * ∫ x, twoD (F c b) i j x = ∑ π : Equiv.Perm ι, (if π i = π j then 0 else 1 / 2) * (En2 Ψ f (π i) (π j)).re := by
    by_cases n : i = j
    --> h : LB n✝ μ Ω;  hb : ∀ (a : ι × σ) (c : C) (x : Space), φ a c x ≠ 0 → r c = true → x ∈ _root_.box n✝
    --> n : i = j
    · simp [twoD, n]
    --> h : LB n✝ μ Ω;  hb : ∀ (a : ι × σ) (c : C) (x : Space), φ a c x ≠ 0 → r c = true → x ∈ _root_.box n✝
    --> n : ¬i = j
    refine ((HasI.sum univ fun c => HasI.sum univ fun b => ((t c b).i2 i j).hasI.mul (R (c i) * R (c j))).uniq
      ((Wv2 Ψ hφ o f (fun a => (of a).c) n).mul (1 / 2)) fun x => ?_).trans (by simp [n, mul_sum])
    --> x : ι → Space
    --> ⊢ ∑ i_1, ∑ i_2, R (i_1 i) * R (i_1 j) * twoD (F i_1 i_2) i j x = 1 / 2 * (pair ‖x i - x j‖ * ∑ c, Complex.normSq (Wv Ψ (fun m => if m ∈ {i, j} then f else φ) c x))
    simp only [rs _ f φ hf, ite_self, twoD, if_neg n, hL, mul_sum, map_smul, prod_pair n, smul_eq_mul]
    --> ⊢ ∑ x_1, ∑ x_2, R (x_1 i) * R (x_1 j) * (1 / 2 * (pair ‖x i - x j‖ * F x_1 x_2 x ^ 2)) = ∑ x_1, ∑ i_1, 1 / 2 * (pair ‖x i - x j‖ * (R (x_1 i) * R (x_1 j) * (L i_1) (Wv Ψ (fun m => φ) x_1 x)) ^ 2)
    congr! 2; simp only [R, F]; /-> x✝¹ : ι → C;  a✝¹ : x✝¹ ∈ univ;  x✝ : Bool;  a✝ : x✝ ∈ univ  ⊢ ((if r (x✝¹ i) = true then 1 else 0) * if r (x✝¹ j) = true then 1 else 0) * (1 / 2 * (pair ‖x i - x j‖ * (L x✝) (Wv Ψ (fun x => φ) x✝¹ x) ^ 2)) = 1 / 2 * (pair ‖x i - x j‖ * (((if r (x✝¹ i) = true then 1 else 0) * if r (x✝¹ j) = true then 1 else 0) * (L x✝) (Wv Ψ (fun x => φ) x✝¹ x)) ^ 2) -/ split_ifs <;> ring
  have sc (g : (ι → C) → Bool → ι → ℝ) : ∑ c, ∑ b, ∑ i, g c b i = ∑ i, ∑ c, ∑ b, g c b i := by simp only [sum_comm (t := (univ : Finset ι))]
  simp only [R] at e1 e2
  --> e1 : ∀ (i : ι), ∑ x, ∑ x_1, (if r (x i) = true then 1 else 0) * ∫ (x_2 : ι → Space), oneD μ (F x x_1) i x_2 = ∑ π, (En1 Ψ μ f (π i)).re
  --> e2 : ∀ (i j : ι), ∑ x, ∑ x_1, ((if r (x i) = true then 1 else 0) * if r (x j) = true then 1 else 0) * ∫ (x_2 : ι → Space), twoD (F x x_1) i j x_2 = …
  simp only [sum_add_distrib, sc, e1, e2] at K
  --> K : … ≤ ∑ x, ∑ π, (En1 Ψ μ f (π x)).re + ∑ x, ∑ x_1, ∑ π, (if π x = π x_1 then 0 else 1 / 2) * (En2 Ψ f (π x) (π x_1)).re
  simp only [← mul_sum, e0, nm, sum_comm (t := (univ : Finset (Equiv.Perm ι))), ← sum_add_distrib (s := (univ : Finset (Equiv.Perm ι)))] at K
  --> K : Ω * (∑ x, 1).re ≤ ∑ x, (∑ x_1, (En1 Ψ μ f (x x_1)).re + ∑ x_1, ∑ x_2, (if x x_1 = x x_2 then 0 else 1 / 2) * (En2 Ψ f (x x_1) (x x_2)).re)
  rw [Complex.re_sum, mul_sum] at K
  --> K : ∑ i, Ω * Complex.re 1 ≤ …
  obtain ⟨π, _, K⟩ := exists_le_of_sum_le univ_nonempty K
  --> π : Equiv.Perm ι;  left✝ : π ∈ univ
  --> K : Ω * Complex.re 1 ≤ ∑ x, (En1 Ψ μ f (π x)).re + ∑ x, ∑ x_1, (if π x = π x_1 then 0 else 1 / 2) * (En2 Ψ f (π x) (π x_1)).re
  rw [Complex.one_re, mul_one] at K
  --> K : Ω ≤ ∑ x, (En1 Ψ μ f (π x)).re + ∑ x, ∑ x_1, (if π x = π x_1 then 0 else 1 / 2) * (En2 Ψ f (π x) (π x_1)).re
  exact K.trans_eq (congrArg₂ _ (Fintype.sum_equiv π _ _ fun _ => rfl) (Fintype.sum_equiv π _ _ fun _ => Fintype.sum_equiv π _ _ fun _ => rfl))
end

lemma ex_bump : ∃ b : Space → ℝ, Test b ∧ ∫ x, b x ^ 2 = 1 := by
  let f : ContDiffBump (0 : Space) := default
  have p : 0 < ∫ x, f x ^ 2 := (f.continuous.pow 2).integral_pos_of_hasCompactSupport_nonneg_nonzero (x := 0) (hcs_sq f.hasCompactSupport) (fun x => sq_nonneg _)
    (pow_ne_zero 2 (f.pos_of_mem_ball (Metric.mem_ball_self f.rOut_pos)).ne')
  obtain ⟨c, hc⟩ : ∃ c : ℝ, c ^ 2 = (∫ x, f x ^ 2)⁻¹ := ⟨_, Real.sq_sqrt (by positivity)⟩
  exact ⟨fun x => c * f x, ⟨contDiff_const.mul f.contDiff, f.hasCompactSupport.mul_left⟩, by simp [mul_pow, integral_const_mul, hc, p.ne']⟩

open MatrixOrder in
lemma slater {n μ Ω} (h : LB n μ Ω) (Ψ : (ι → σ) → ℂ) (nm : RR Ψ ∅ (fun _ _ => 1) = 1) {φ : ι × σ → Fin 2 → Space → ℂ} (hφ : ∀ a, Orb (φ a))
    (hb : ∀ a c x, φ a c x ≠ 0 → x ∈ _root_.box n) (g : ∀ z : ι × σ → ℂ, ∑ a, ∑ b, conj (z a) * ((∫ x, ip (φ a) (φ b) x) * z b) ≤ ∑ a, conj (z a) * z a) :
    Ω ≤ (∑ i, (En1 Ψ μ φ i).re) + ∑ i, ∑ j, (if i = j then 0 else 1 / 2) * (En2 Ψ φ i j).re := by
  have P : (1 - Matrix.of fun a b => ∫ x, ip (φ a) (φ b) x).PosSemidef := by
    refine .of_dotProduct_mulVec_nonneg (Matrix.isHermitian_one.sub ?_) fun z => ?_
    --> ⊢ (Matrix.of fun a b => ∫ (x : Space), ip (φ a) (φ b) x).IsHermitian
    · ext a b; /-> a b : ι × σ  ⊢ ….conjTranspose a b = Matrix.of (fun a b => ∫ (x : Space), ip (φ a) (φ b) x) a b -/ simp [← integral_conj, ip, mul_comm]
    --> z : ι × σ → ℂ  ⊢ 0 ≤ star z ⬝ᵥ (1 - Matrix.of fun a b => ∫ (x : Space), ip (φ a) (φ b) x).mulVec z
    · rw [Matrix.sub_mulVec, Matrix.one_mulVec, dotProduct_sub, sub_nonneg]
      --> ⊢ star z ⬝ᵥ (Matrix.of fun a b => ∫ (x : Space), ip (φ a) (φ b) x).mulVec z ≤ star z ⬝ᵥ z
      simpa [dotProduct, Matrix.mulVec, mul_sum] using g z
  obtain ⟨B, hB⟩ := CStarAlgebra.nonneg_iff_eq_star_mul_self.1 P.nonneg
  --> B : Matrix (ι × σ) (ι × σ) ℂ
  --> hB : (1 - Matrix.of fun a b => ∫ (x : Space), ip (φ a) (φ b) x) = star B * B
  obtain ⟨b, t, e⟩ := ex_bump
  --> b : Space → ℝ;  t : Test b;  e : ∫ (x : Space), b x ^ 2 = 1
  have := slater0 Ψ (φ := fun a => Sum.elim (φ a) fun c x => B c a * b x) (fun a => ?_) (fun a c => ?_) h Sum.isLeft (fun c => c = .inl 0) (by simp)
    (by rintro a (c | c) x; exact fun h _ => hb a c x h; simp) nm (fun a => Sum.elim (φ a) 0) (by simp)
  --> this : Ω ≤ ∑ i, (En1 Ψ μ (fun a => Sum.elim (φ a) 0) i).re + ∑ i, ∑ j, (if i = j then 0 else 1 / 2) * (En2 Ψ (fun a => Sum.elim (φ a) 0) i j).re
  · have i (f g : Fin 2 → Space → ℂ) : ip (C := Fin 2 ⊕ ι × σ) (Sum.elim f 0) (Sum.elim g 0) = ip f g := by ext; /-> x✝ : Space  ⊢ ip (Sum.elim f 0) (Sum.elim g 0) x✝ = ip f g x✝ -/ simp [ip]
    have d (k) (f : Fin 2 → Space → ℂ) : pd (C := Fin 2 ⊕ ι × σ) k (Sum.elim f 0) = Sum.elim (pd k f) 0 := by ext (c | c) <;> simp [pd]
    simpa only [En1, En2, hC, d, i] using this
  --> a : ι × σ  ⊢ Orb (Sum.elim (φ a) fun c x => B c a * ↑(b x))
  · rintro (c | c)
    --> c : Fin 2
    --> ⊢ ContDiff ℝ (↑⊤) (Sum.elim (φ a) (fun c x => B c a * ↑(b x)) (Sum.inl c)) ∧ HasCompactSupport (Sum.elim (φ a) (fun c x => B c a * ↑(b x)) (Sum.inl c))
    · exact hφ a c
    --> c : ι × σ
    --> ⊢ ContDiff ℝ (↑⊤) (Sum.elim (φ a) (fun c x => B c a * ↑(b x)) (Sum.inr c)) ∧ HasCompactSupport (Sum.elim (φ a) (fun c x => B c a * ↑(b x)) (Sum.inr c))
    · exact ⟨contDiff_const.mul (Complex.ofRealCLM.contDiff.comp t.d), (t.s.comp_left Complex.ofReal_zero).mul_left⟩
  --> a c : ι × σ
  --> ⊢ ∫ (y : Space), ip (Sum.elim (φ a) fun c x => B c a * ↑(b x)) (Sum.elim (φ c) fun c_1 x => B c_1 c * ↑(b x)) y = if a = c then 1 else 0
  · refine (((CC.ip (hφ a).c (hφ c).c).i.hasI.add ((HasI.ne e one_ne_zero).cx.mul ((star B * B) a c))).cg (fun x => ?_) ?_).e
    --> x : Space  ⊢ ip … … x = ip (φ a) (φ c) x + (star B * B) a c * ↑(b x ^ 2)
    · rw [ip, Fintype.sum_sum_type, Matrix.mul_apply, sum_mul]; congr 1
      --> ⊢ ∑ a₂, (starRingEnd ℂ) (Sum.elim (φ a) (fun c x => B c a * ↑(b x)) (Sum.inr a₂) x) * Sum.elim (φ c) (fun c_1 x => B c_1 c * ↑(b x)) (Sum.inr a₂) x = ∑ i, star B a i * B i c * ↑(b x ^ 2)
      exact sum_congr rfl fun _ _ => by simp; /-> x✝ : x✝¹ ∈ univ  ⊢ (starRingEnd ℂ) (B x✝¹ a) * ↑(b x) * (B x✝¹ c * ↑(b x)) = (starRingEnd ℂ) (B x✝¹ a) * B x✝¹ c * ↑(b x) ^ 2 -/ ring
    --> ⊢ (if a = c then 1 else 0) = (∫ (x : Space), ip (φ a) (φ c) x) + (star B * B) a c * ↑1
    · simp [← hB, e, Matrix.one_apply]

def P2 (Ψ : (ι → σ) → ℂ) (φ : ι × σ → Fin 2 → Space → ℂ) (i j : ι) (x y : Space) := RR Ψ {i, j} fun s t =>
  ip (φ (i, s i)) (φ (i, t i)) x * ip (φ (j, s j)) (φ (j, t j)) y - ip (φ (i, s i)) (φ (j, t j)) x * ip (φ (j, s j)) (φ (i, t i)) y
lemma P2_symm (Ψ : (ι → σ) → ℂ) (φ i j x y) : P2 Ψ φ i j x y = P2 Ψ φ j i y x := by simp only [P2, pair_comm, mul_comm]
lemma P2_nn (Ψ : (ι → σ) → ℂ) (φ i j x y) : 0 ≤ (P2 Ψ φ i j x y).re + (P2 Ψ φ i j y x).re := by
  have := (sum_nonneg (s := univ) fun c _ => sum_nonneg (s := univ) fun d _ => RR_nn Ψ {i, j} fun s => φ (i, s i) c x * φ (j, s j) d y - φ (j, s j) c x * φ (i, s i) d y)
  --> this : 0 ≤ ∑ i_1, ∑ i_2, RR Ψ {i, j} fun s t => (starRingEnd ℂ) (φ (i, s i) i_1 x * φ (j, s j) i_2 y - φ (j, s j) i_1 x * φ (i, s i) i_2 y) * (φ (i, t i) i_1 x * φ (j, t j) i_2 y - φ (j, t j) i_1 x * φ (i, t i) i_2 y)
  simp only [← RR_sum, ← RR_mul] at this
  --> this : 0 ≤ RR Ψ {i, j} fun s t => ∑ a, ∑ a_1, (starRingEnd ℂ) (φ (i, s i) a x * φ (j, s j) a_1 y - φ (j, s j) a x * φ (i, s i) a_1 y) * (φ (i, t i) a x * φ (j, t j) a_1 y - φ (j, t j) a x * φ (i, t i) a_1 y)
  rw [← Complex.add_re, P2, P2, ← RR_add]
  --> ⊢ 0 ≤ (RR Ψ {i, j} fun s t => ip (φ (i, s i)) (φ (i, t i)) x * ip (φ (j, s j)) (φ (j, t j)) y - ip (φ (i, s i)) (φ (j, t j)) x * ip (φ (j, s j)) (φ (i, t i)) y + (ip (φ (i, s i)) (φ (i, t i)) y * ip (φ (j, s j)) (φ (j, t j)) x - ip (φ (i, s i)) (φ (j, t j)) y * ip (φ (j, s j)) (φ (i, t i)) x)).re
  refine (this.trans_eq (congrArg _ ?_)).1
  --> ⊢ (fun s t => ∑ a, ∑ a_1, (starRingEnd ℂ) (φ (i, s i) a x * φ (j, s j) a_1 y - φ (j, s j) a x * φ (i, s i) a_1 y) * (φ (i, t i) a x * φ (j, t j) a_1 y - φ (j, t j) a x * φ (i, t i) a_1 y)) = …
  ext s t; simp only [ip, Fin.sum_univ_two, map_sub, map_mul]; /-> s t : ι → σ  ⊢ (long) -/ ring
lemma En2_i (Ψ : (ι → σ) → ℂ) {φ} (h : ∀ a, Orb (φ a)) (i j) : HasI (fun z : Space × Space => pair ‖z.1 - z.2‖ * (P2 Ψ φ i j z.1 z.2).re) (En2 Ψ φ i j).re := by
  have J (a b c d) := Jf_i (CC.ip (h a).c (h b).c) (CC.ip (h c).c (h d).c)
  --> J : ∀ (a b c d : ι × σ), HasI (fun z => ↑(pair ‖z.1 - z.2‖) * (ip (φ a) (φ b) z.1 * ip (φ c) (φ d) z.2)) (Jf (ip (φ a) (φ b)) (ip (φ c) (φ d)))
  simp only [← Complex.re_ofReal_mul, P2, ← RR_mul, mul_sub]
  --> ⊢ HasI (fun z => (RR Ψ {i, j} fun s t => ↑(pair ‖z.1 - z.2‖) * (ip (φ (i, s i)) (φ (i, t i)) z.1 * ip (φ (j, s j)) (φ (j, t j)) z.2) - ↑(pair ‖z.1 - z.2‖) * (ip (φ (i, s i)) (φ (j, t j)) z.1 * ip (φ (j, s j)) (φ (i, t i)) z.2)).re) (En2 Ψ φ i j).re
  exact (HasI.sum _ fun s => HasI.sum _ fun t => ((J ..).sub (J ..)).mul _).re

def cis (x : ℝ) : ℂ := Complex.exp (x * Complex.I)
lemma cis_add (x y) : cis (x + y) = cis x * cis y := by simp [cis, add_mul, Complex.exp_add]
lemma cis_sum {α : Type} (s : Finset α) (f : α → ℝ) : cis (∑ i ∈ s, f i) = ∏ i ∈ s, cis (f i) := by simp [cis, sum_mul, Complex.exp_sum]
@[simp] lemma cis0 : cis 0 = 1 := by simp [cis]
lemma cis_sub (x y) : cis (y - x) = conj (cis x) * cis y := by rw [sub_eq_neg_add, cis_add]; /-> ⊢ cis (-x) * cis y = (starRingEnd ℂ) (cis x) * cis y -/ simp [cis, ← Complex.exp_conj]
def Psi (α : ι → σ → ℝ) (Θ : ι → ι → σ → σ → ℝ) (s : ι → σ) : ℂ := (∏ i, (α i (s i) : ℂ)) * cis ((∑ i, ∑ j, Θ i j (s i) (s j)) / 2)

lemma Psi_rdm (α : ι → σ → ℝ) (Θ : ι → ι → σ → σ → ℝ) (h : ∀ i j a b, Θ i j a b = Θ j i b a) (S : Finset ι) (a c : ι → σ) :
    RR (Psi α Θ) S (fun s t => if ∀ i ∈ S, s i = a i ∧ t i = c i then 1 else 0) =
    cis ((∑ i ∈ S, ∑ j ∈ S, (Θ i j (c i) (c j) - Θ i j (a i) (a j))) / 2) *
    ∏ k, if k ∈ S then (α k (a k) * α k (c k) : ℂ) else ∑ x, (α k x : ℂ) ^ 2 * cis (∑ i ∈ S, (Θ i k (c i) x - Θ i k (a i) x)) := by
  let f (k x y) : ℂ := if (k ∉ S → x = y) ∧ (k ∈ S → x = a k ∧ y = c k) then α k x * α k y * cis (if k ∈ Sᶜ then ∑ i ∈ S, (Θ i k (c i) x - Θ i k (a i) x) else 0) else 0
  rw [prod_congr rfl (g := fun k => ∑ x, ∑ y, f k x y) fun k _ => by by_cases e : k ∈ S <;> simp [f, e, ite_and, sq]]
  --> ⊢ … = … * ∏ k, ∑ x, ∑ y, f k x y
  simp only [Fintype.prod_sum, mul_sum]
  --> ⊢ … = ∑ x, ∑ i, … * ∏ i_1, f i_1 (x i_1) (i i_1)
  refine sum_congr rfl fun s _ => sum_congr rfl fun t _ => ?_
  --> s : ι → σ;  x✝¹ : s ∈ univ;  t : ι → σ;  x✝ : t ∈ univ
  --> ⊢ (if ∀ m ∉ S, s m = t m then (starRingEnd ℂ) (Psi α Θ s) * Psi α Θ t else 0) * (fun s t => …) s t = … * ∏ i, f i (s i) (t i)
  simp only [f, Fintype.prod_ite_zero]
  --> ⊢ (… * …) = … * if ∀ (i : ι), (i ∉ S → s i = t i) ∧ (i ∈ S → s i = a i ∧ t i = c i) then ∏ i, ↑(α i (s i)) * ↑(α i (t i)) * cis (if i ∈ Sᶜ then ∑ i_1 ∈ S, (Θ i_1 i (c i_1) (s i) - Θ i_1 i (a i_1) (s i)) else 0) else 0
  rw [ite_zero_mul_ite_zero, mul_ite, mul_zero]
  --> ⊢ (if (∀ m ∉ S, s m = t m) ∧ ∀ i ∈ S, s i = a i ∧ t i = c i then … * 1 else 0) = if … then cis ((∑ i ∈ S, ∑ j ∈ S, (Θ i j (c i) (c j) - Θ i j (a i) (a j))) / 2) * … else 0
  refine if_ctx_congr forall_and.symm (fun e => ?_) fun _ => rfl
  --> e : ∀ (i : ι), (i ∉ S → s i = t i) ∧ (i ∈ S → s i = a i ∧ t i = c i)
  --> ⊢ (starRingEnd ℂ) (Psi α Θ s) * Psi α Θ t * 1 = cis ((∑ i ∈ S, ∑ j ∈ S, (Θ i j (c i) (c j) - Θ i j (a i) (a j))) / 2) * ∏ i, ↑(α i (s i)) * ↑(α i (t i)) * cis (if i ∈ Sᶜ then ∑ i_1 ∈ S, (Θ i_1 i (c i_1) (s i) - Θ i_1 i (a i_1) (s i)) else 0)
  simp only [Psi, map_mul, map_prod, Complex.conj_ofReal, prod_mul_distrib, ← cis_sum, mul_one]
  --> ⊢ (∏ i, ↑(α i (s i))) * (starRingEnd ℂ) (cis ((∑ i, ∑ j, Θ i j (s i) (s j)) / 2)) * ((∏ i, ↑(α i (t i))) * cis ((∑ i, ∑ j, Θ i j (t i) (t j)) / 2)) = … * (((∏ i, ↑(α i (s i))) * ∏ i, ↑(α i (t i))) * cis (∑ i, if i ∈ Sᶜ then … else 0))
  rw [mul_mul_mul_comm, ← cis_sub, mul_left_comm, ← cis_add, Fintype.sum_ite_mem]; congr 2
  --> ⊢ (∑ i, ∑ j, Θ i j (t i) (t j)) / 2 - (∑ i, ∑ j, Θ i j (s i) (s j)) / 2 = … / 2 + ∑ i ∈ Sᶜ, …
  have sp (s a : ι → σ) (r : ι → σ) (e1 : ∀ i ∈ S, s i = a i) (e2 : ∀ i ∈ Sᶜ, s i = r i) : ∑ i, ∑ j, Θ i j (s i) (s j) = (∑ i ∈ S, ∑ j ∈ S, Θ i j (a i) (a j)) + (∑ k ∈ Sᶜ, ∑ i ∈ S, Θ i k (a i) (r k))
      + ((∑ k ∈ Sᶜ, ∑ i ∈ S, Θ i k (a i) (r k)) + ∑ i ∈ Sᶜ, ∑ j ∈ Sᶜ, Θ i j (r i) (r j)) := by
    simp only [← sum_add_sum_compl S, sum_add_distrib]; rw [sum_comm (s := S) (t := Sᶜ)]
    --> ⊢ ∑ x ∈ S, ∑ j ∈ S, Θ x j (s x) (s j) + ∑ y ∈ Sᶜ, ∑ x ∈ S, Θ x y (s x) (s y) + (∑ x ∈ Sᶜ, ∑ j ∈ S, Θ x j (s x) (s j) + ∑ x ∈ Sᶜ, ∑ j ∈ Sᶜ, Θ x j (s x) (s j)) = …
    congr 1 <;> congr 1 <;> refine sum_congr rfl fun i hi => sum_congr rfl fun j hj => ?_
    --> i : ι;  hi : i ∈ S;  j : ι;  hj : j ∈ S  ⊢ Θ i j (s i) (s j) = Θ i j (a i) (a j)
    · rw [e1 i hi, e1 j hj]
    --> i : ι;  hi : i ∈ Sᶜ;  j : ι;  hj : j ∈ S  ⊢ Θ j i (s j) (s i) = Θ j i (a j) (r i)
    · rw [e2 i hi, e1 j hj]
    --> i : ι;  hi : i ∈ Sᶜ;  j : ι;  hj : j ∈ S  ⊢ Θ i j (s i) (s j) = Θ j i (a j) (r i)
    · rw [e2 i hi, e1 j hj, h]
    --> i : ι;  hi : i ∈ Sᶜ;  j : ι;  hj : j ∈ Sᶜ  ⊢ Θ i j (s i) (s j) = Θ i j (r i) (r j)
    · rw [e2 i hi, e2 j hj]
  rw [sp s a s (fun i hi => ((e i).2 hi).1) fun _ _ => rfl, sp t c s (fun i hi => ((e i).2 hi).2) fun i hi => ((e i).1 (mem_compl.1 hi)).symm]
  --> ⊢ (∑ i ∈ S, ∑ j ∈ S, Θ i j (c i) (c j) + ∑ k ∈ Sᶜ, ∑ i ∈ S, Θ i k (c i) (s k) + (∑ k ∈ Sᶜ, ∑ i ∈ S, Θ i k (c i) (s k) + ∑ i ∈ Sᶜ, ∑ j ∈ Sᶜ, Θ i j (s i) (s j))) / 2 - (∑ i ∈ S, ∑ j ∈ S, Θ i j (a i) (a j) + ∑ k ∈ Sᶜ, ∑ i ∈ S, Θ i k (a i) (s k) + (∑ k ∈ Sᶜ, ∑ i ∈ S, Θ i k (a i) (s k) + ∑ i ∈ Sᶜ, ∑ j ∈ Sᶜ, Θ i j (s i) (s j))) / 2 = …
  simp only [sum_sub_distrib]; /-> ⊢ … = (∑ x ∈ S, ∑ x_1 ∈ S, Θ x x_1 (c x) (c x_1) - ∑ x ∈ S, ∑ x_1 ∈ S, Θ x x_1 (a x) (a x_1)) / 2 + (∑ x ∈ Sᶜ, ∑ x_1 ∈ S, Θ x_1 x (c x_1) (s x) - ∑ x ∈ Sᶜ, ∑ x_1 ∈ S, Θ x_1 x (a x_1) (s x)) -/ ring

lemma RR1 (Ψ : (ι → σ) → ℂ) (i) (G : σ → σ → ℂ) : RR Ψ {i} (fun s t => G (s i) (t i)) =
    ∑ a, ∑ c, G a c * RR Ψ {i} fun s t => if s i = a ∧ t i = c then 1 else 0 := by
  simp only [← RR_mul, ← RR_sum]; /-> ⊢ (RR Ψ {i} fun s t => G (s i) (t i)) = RR Ψ {i} fun s t => ∑ a, ∑ a_1, G a a_1 * if s i = a ∧ t i = a_1 then 1 else 0 -/ simp [ite_and]
lemma RR2 (Ψ : (ι → σ) → ℂ) (i j) (G : σ → σ → σ → σ → ℂ) : RR Ψ {i, j} (fun s t => G (s i) (t i) (s j) (t j)) =
    ∑ a, ∑ c, ∑ b, ∑ d, G a c b d * RR Ψ {i, j} fun s t => if (s i = a ∧ t i = c) ∧ s j = b ∧ t j = d then 1 else 0 := by
  simp only [← RR_mul, ← RR_sum]; /-> ⊢ … = RR Ψ {i, j} fun s t => ∑ a, ∑ a_1, ∑ a_2, ∑ a_3, G a a_1 a_2 a_3 * if (s i = a ∧ t i = a_1) ∧ s j = a_2 ∧ t j = a_3 then 1 else 0 -/ simp [ite_and]
end
end

/-! ## Gaussian integrals and majorants -/
section
set_option maxHeartbeats 1000000
noncomputable section
open MeasureTheory Finset Numerics Filter Topology ProbabilityTheory

def G1 (h u x : ℝ) : ℝ := gaussianPDFReal (h * u / 2) (.mk (h ^ 2 / 4) (by positivity)) x
def kap1 (h : ℝ) : ℝ := (√(2 * Real.pi * (h ^ 2 / 4)))⁻¹
def g1 (h m x : ℝ) : ℝ := √(kap1 h) * Real.exp (-(x / h - m) ^ 2)
def ov (z : ℝ) := Real.exp (-(1 / 2) * z ^ 2)
lemma G1_eq (h u x) : G1 h u x = kap1 h * Real.exp (-(x - h * u / 2) ^ 2 / (2 * (h ^ 2 / 4))) := rfl
lemma g1_d (h m x) : HasDerivAt (g1 h m) (-2 / h * (x / h - m) * g1 h m x) x :=
  (((((hasDerivAt_id' x).div_const h).sub_const m).fun_pow 2).fun_neg.exp.const_mul _).congr_deriv (by simp [g1]; /-> ⊢ -(√(kap1 h) * (Real.exp (-(x / h - m) ^ 2) * (2 * (x / h - m) * h⁻¹))) = -2 / h * (x / h - m) * (√(kap1 h) * Real.exp (-(x / h - m) ^ 2)) -/ ring)
section
variable {h : ℝ} (p : 0 < h)
include p
lemma g1_mul (m n x) : g1 h m x * g1 h n x = ov (n - m) * G1 h (m + n) x := by
  rw [g1, g1, mul_mul_mul_comm, Real.mul_self_sqrt (by unfold kap1; positivity), G1_eq, ov, mul_left_comm _ (kap1 h), ← Real.exp_add, ← Real.exp_add]
  --> ⊢ kap1 h * Real.exp (-(x / h - m) ^ 2 + -(x / h - n) ^ 2) = kap1 h * Real.exp (-(1 / 2) * (n - m) ^ 2 + -(x - h * (m + n) / 2) ^ 2 / (2 * (h ^ 2 / 4)))
  congr 2; field_simp; /-> ⊢ (-(x - h * m) ^ 2 + -(x - h * n) ^ 2) * 2 ^ 3 = -(h ^ 2 * 2 ^ 2 * (n - m) ^ 2) + -((x * 2 - h * (m + n)) ^ 2 * 4) -/ ring
lemma v_ne : NNReal.mk (h ^ 2 / 4) (by positivity) ≠ 0 := by rw [← NNReal.coe_ne_zero]; show h ^ 2 / 4 ≠ 0; positivity
lemma G1_i (u) : HasI (G1 h u) 1 := .ne (integral_gaussianPDFReal_eq_one _ (v_ne p)) one_ne_zero
lemma G1_m1 (u) : HasI (fun x => G1 h u x * (x - h * u / 2) ^ 2) (h ^ 2 / 4) := by
  refine .ne ?_ (by positivity)
  --> ⊢ ∫ (x : ℝ), G1 h u x * (x - h * u / 2) ^ 2 = h ^ 2 / 4
  have := variance_fun_id_gaussianReal (μ := h * u / 2) (v := .mk (h ^ 2 / 4) (by positivity))
  --> this : Var[fun x => x; gaussianReal (h * u / 2) (NNReal.mk (h ^ 2 / 4) ⋯)] = ↑(NNReal.mk (h ^ 2 / 4) ⋯)
  rwa [variance_eq_integral (by fun_prop), integral_id_gaussianReal, integral_gaussianReal_eq_integral_smul (v_ne p)] at this
lemma G1_cis (u a) : HasI (fun x => G1 h u x * cis (a * x)) (Real.exp (-(a * h) ^ 2 / 8) * cis (a * h * u / 2)) := by
  refine ⟨(G1_i p u).i.mono (Measurable.aestronglyMeasurable (by simp only [G1_eq, cis]; fun_prop)) (.of_forall fun x => by rw [norm_mul, cis, Complex.norm_exp_ofReal_mul_I]; simp), ?_⟩
  --> ⊢ ∫ (x : ℝ), ↑(G1 h u x) * cis (a * x) = ↑(Real.exp (-(a * h) ^ 2 / 8)) * cis (a * h * u / 2)
  have := charFun_gaussianReal (μ := h * u / 2) (v := .mk (h ^ 2 / 4) (by positivity)) a
  --> this : charFun (gaussianReal (h * u / 2) (NNReal.mk (h ^ 2 / 4) ⋯)) a = Complex.exp (↑a * ↑(h * u / 2) * Complex.I - ↑↑(NNReal.mk (h ^ 2 / 4) ⋯) * ↑a ^ 2 / 2)
  rw [charFun_apply_real, integral_gaussianReal_eq_integral_smul (v_ne p)] at this
  --> this : ∫ (x : ℝ), gaussianPDFReal (h * u / 2) (NNReal.mk (h ^ 2 / 4) ⋯) x • Complex.exp (↑a * ↑x * Complex.I) = …
  simp only [cis, Complex.ofReal_mul]; refine this.trans ?_
  --> ⊢ Complex.exp (↑a * ↑(h * u / 2) * Complex.I - ↑↑(NNReal.mk (h ^ 2 / 4) ⋯) * ↑a ^ 2 / 2) = ↑(Real.exp (-(a * h) ^ 2 / 8)) * Complex.exp (↑(a * h * u / 2) * Complex.I)
  simp [← Complex.exp_add]; congr 1; /-> ⊢ ↑a * (↑h * ↑u / 2) * Complex.I - ↑h ^ 2 / 4 * ↑a ^ 2 / 2 = -(↑a * ↑h) ^ 2 / 8 + ↑a * ↑h * ↑u / 2 * Complex.I -/ ring
lemma g1_ov (m n) : HasI (fun x => g1 h m x * g1 h n x) (ov (n - m)) := ((G1_i p _).mul _).cg (g1_mul p m n) (by simp)
lemma g1_kin (m n) : HasI (fun x => (-2 / h * (x / h - m) * g1 h m x) * (-2 / h * (x / h - n) * g1 h n x)) ((1 - (n - m) ^ 2) / h ^ 2 * ov (n - m)) :=
  (((G1_m1 p (m + n)).sub ((G1_i p (m + n)).mul ((h * (n - m) / 2) ^ 2))).mul (4 / h ^ 4 * ov (n - m))).cg
    (fun x => by rw [mul_mul_mul_comm, g1_mul p]; field_simp; ring) (by field_simp; /-> ⊢ (1 - (n - m) ^ 2) * ov (n - m) * 2 ^ 2 = ov (n - m) * (2 ^ 2 - (n - m) ^ 2 * 4) -/ ring)
lemma G1_conv {a : ℝ} (a0 : 0 < a) (u y) : HasI (fun x => G1 h u x * Real.exp (-a * (y - x) ^ 2)) ((√(1 + a * h ^ 2 / 2))⁻¹ * Real.exp (-(a / (1 + a * h ^ 2 / 2)) * (h * u / 2 - y) ^ 2)) := by
  refine (((gauss (a := a + 2 / h ^ 2) (by positivity) ((a * y + u / h) / (a + 2 / h ^ 2))).mul (Real.exp (-(a / (1 + a * h ^ 2 / 2)) * (h * u / 2 - y) ^ 2))).mul (kap1 h)).cg (fun x => ?_) ?_
  --> x : ℝ  ⊢ … = kap1 h * (… * Real.exp (-(a + 2 / h ^ 2) * (x - (a * y + u / h) / (a + 2 / h ^ 2)) ^ 2))
  · rw [G1_eq, mul_assoc, ← Real.exp_add, ← Real.exp_add]; congr 2; field_simp; /-> ⊢ (-((x * 2 - h * u) ^ 2 * 4) + -(h ^ 2 * 2 ^ 3 * a * (y - x) ^ 2)) * (2 + h ^ 2 * a) * (h ^ 2 * a + 2) = 2 ^ 2 * (-(h ^ 2 * a * (h * u - 2 * y) ^ 2 * (h ^ 2 * a + 2)) + -(2 * (2 + h ^ 2 * a) * (x * (h ^ 2 * a + 2) - h * (h * a * y + u)) ^ 2)) -/ ring
  --> ⊢ (√(1 + a * h ^ 2 / 2))⁻¹ * … = kap1 h * (Real.exp (-(a / (1 + a * h ^ 2 / 2)) * (h * u / 2 - y) ^ 2) * √(Real.pi / (a + 2 / h ^ 2)))
  · rw [mul_left_comm (kap1 h), mul_comm]; congr 1
    --> ⊢ (√(1 + a * h ^ 2 / 2))⁻¹ = kap1 h * √(Real.pi / (a + 2 / h ^ 2))
    rw [kap1, ← Real.sqrt_inv, ← Real.sqrt_inv, ← Real.sqrt_mul (by positivity)]; congr 1; field_simp; /-> ⊢ 2 ^ 2 * (a * h ^ 2 + 2) = (2 + a * h ^ 2) * 4 -/ ring
end
lemma G1_k1 {x} (p : 0 < hh x) {a : ℝ} (a0 : 0 < a) (u v) : HasI (fun y => G1 (hh x) u y * ∫ z, G1 (hh x) v z * Real.exp (-a * (y - z) ^ 2)) (k1 a x (v - u)) := by
  refine ((G1_conv p (a := a / (1 + a * hh x ^ 2 / 2)) (by positivity) u (hh x * v / 2)).mul (√(1 + a * hh x ^ 2 / 2))⁻¹).cg (fun y => by rw [(G1_conv p a0 _ _).e]; ring) ?_
  --> ⊢ k1 a x (v - u) = (√(1 + a * hh x ^ 2 / 2))⁻¹ * ((√(1 + a / (1 + a * hh x ^ 2 / 2) * hh x ^ 2 / 2))⁻¹ * Real.exp (-(a / (1 + a * hh x ^ 2 / 2) / (1 + a / (1 + a * hh x ^ 2 / 2) * hh x ^ 2 / 2)) * (hh x * u / 2 - hh x * v / 2) ^ 2))
  rw [k1, div_eq_inv_mul, ← mul_assoc, ← mul_inv, ← Real.sqrt_mul (by positivity), tau]
  --> ⊢ (√(1 + a * hh x ^ 2))⁻¹ * Real.exp (-(a * hh x ^ 2 / 4 / (1 + a * hh x ^ 2)) * (v - u) ^ 2) = (√((1 + a * hh x ^ 2 / 2) * …))⁻¹ * …
  congr 1
  --> ⊢ (√(1 + a * hh x ^ 2))⁻¹ = (√((1 + a * hh x ^ 2 / 2) * (1 + a / (1 + a * hh x ^ 2 / 2) * hh x ^ 2 / 2)))⁻¹
  · congr 2; field_simp; /-> ⊢ (1 + a * hh x ^ 2) * 2 = 2 + a * hh x ^ 2 + a * hh x ^ 2 -/ ring
  --> ⊢ Real.exp (-(a * hh x ^ 2 / 4 / (1 + a * hh x ^ 2)) * (v - u) ^ 2) = Real.exp (-(a / (1 + a * hh x ^ 2 / 2) / (1 + a / (1 + a * hh x ^ 2 / 2) * hh x ^ 2 / 2)) * (hh x * u / 2 - hh x * v / 2) ^ 2)
  · congr 1; field_simp; /-> ⊢ -((v - u) ^ 2 * 2 * (2 + a * hh x ^ 2 + a * hh x ^ 2)) = -(4 * (1 + a * hh x ^ 2) * (u - v) ^ 2) -/ ring

lemma gtail {t P y : ℝ} (t0 : 0 < t) (P0 : 0 < P) (y0 : 0 ≤ y) {x : ℝ} (h : y ≤ x) (K : ℕ) :
    ∑ m ∈ range K, Real.exp (-t * (x + P * (m + 1)) ^ 2) ≤ Real.exp (-t * y ^ 2) * (√(Real.pi / t) / P / 2) := by
  trans Real.exp (-t * y ^ 2) * ∑ m ∈ range K, Real.exp (-(t * P ^ 2) * (0 + (m + 1 : ℕ)) ^ 2)
  --> ⊢ … ≤ Real.exp (-t * y ^ 2) * ∑ m ∈ range K, Real.exp (-(t * P ^ 2) * (0 + ↑(m + 1)) ^ 2)
  · rw [mul_sum]; refine sum_le_sum fun m _ => ?_
    --> m : ℕ;  x✝ : m ∈ range K
    --> ⊢ Real.exp (-t * (x + P * (↑m + 1)) ^ 2) ≤ Real.exp (-t * y ^ 2) * Real.exp (-(t * P ^ 2) * (0 + ↑(m + 1)) ^ 2)
    rw [← Real.exp_add, Real.exp_le_exp]; push_cast
    --> ⊢ -t * (x + P * (↑m + 1)) ^ 2 ≤ -t * y ^ 2 + -(t * P ^ 2) * (0 + (↑m + 1)) ^ 2
    have a : (y + P * (m + 1)) ^ 2 ≤ (x + P * (m + 1)) ^ 2 := by gcongr
    have b : 0 ≤ y * P * (m + 1) := by positivity
    linear_combination t * (a + 2 * b)
  --> ⊢ Real.exp (-t * y ^ 2) * ∑ m ∈ range K, Real.exp (-(t * P ^ 2) * (0 + ↑(m + 1)) ^ 2) ≤ …
  gcongr
  --> ⊢ ∑ m ∈ range K, Real.exp (-(t * P ^ 2) * (0 + ↑(m + 1)) ^ 2) ≤ √(Real.pi / t) / P / 2
  rw [show √(Real.pi / t) / P = √(Real.pi / (t * P ^ 2)) by rw [← div_div, Real.sqrt_div' _ (sq_nonneg P), Real.sqrt_sq P0.le], ← integral_gaussian_Ioi]
  --> ⊢ … ≤ ∫ (x : ℝ) in Set.Ioi 0, Real.exp (-(t * P ^ 2) * x ^ 2)
  refine (AntitoneOn.sum_le_integral (f := fun x => Real.exp (-(t * P ^ 2) * x ^ 2)) fun a ⟨_, _⟩ b _ _ => by simp only [neg_mul]; gcongr).trans ?_
  --> ⊢ ∫ (x : ℝ) in 0..0 + ↑K, Real.exp (-(t * P ^ 2) * x ^ 2) ≤ …
  rw [intervalIntegral.integral_of_le (by simp)]
  --> ⊢ ∫ (x : ℝ) in Set.Ioc 0 (0 + ↑K), Real.exp (-(t * P ^ 2) * x ^ 2) ∂ℙ ≤ …
  exact setIntegral_mono_set (integrable_exp_neg_mul_sq (by positivity)).integrableOn (.of_forall fun _ => (Real.exp_pos _).le) (.of_forall fun _ h => h.1)

def SB {α : Type} (f : α → ℝ) (B : ℝ) : Prop := ∀ T : Finset α, ∑ n ∈ T, f n ≤ B
lemma thB_ok {t P z : ℝ} {N : ℕ} (t0 : 0 < t) (P0 : 0 < P) (h : |z| ≤ P * N) : SB (fun n : ℤ => Real.exp (-t * (z + P * n) ^ 2)) (thB t P z N) := by
  intro T
  --> T : Finset ℤ  ⊢ ∑ n ∈ T, (fun n => Real.exp (-t * (z + P * ↑n) ^ 2)) n ≤ thB t P z N
  have e (K : ℕ) : ∑ n ∈ Icc (-(N + K : ℤ)) (N + K), Real.exp (-t * (z + P * n) ^ 2) = (∑ n ∈ range (2 * N + 1), Real.exp (-t * (z + P * (n - N)) ^ 2)) +
      (∑ m ∈ range K, Real.exp (-t * (P * N + z + P * (m + 1)) ^ 2)) + ∑ m ∈ range K, Real.exp (-t * (P * N - z + P * (m + 1)) ^ 2) := by
    induction K with
    | zero =>
      --> ⊢ ∑ n ∈ Icc (-(↑N + ↑0)) (↑N + ↑0), Real.exp (-t * (z + P * ↑n) ^ 2) = … + ∑ m ∈ range 0, … + ∑ m ∈ range 0, …
      rw [Int.Icc_eq_finset_map, sum_map]; simp only [sum_range_zero, add_zero]
      --> ⊢ ∑ x ∈ range (↑N + ↑0 + 1 - -(↑N + ↑0)).toNat, Real.exp (-t * (z + P * ↑((Nat.castEmbedding.trans (addLeftEmbedding (-(↑N + ↑0)))) x)) ^ 2) = …
      exact sum_congr (congrArg _ (by omega)) fun n _ => by simp [neg_add_eq_sub]
    | succ K ih =>
      --> ih : ∑ n ∈ Icc (-(↑N + ↑K)) (↑N + ↑K), Real.exp (-t * (z + P * ↑n) ^ 2) = ∑ n ∈ range (2 * N + 1), Real.exp (-t * (z + P * (↑n - ↑N)) ^ 2) + ∑ m ∈ range K, Real.exp (-t * (P * ↑N + z + P * (↑m + 1)) ^ 2) + ∑ m ∈ range K, Real.exp (-t * (P * ↑N - z + P * (↑m + 1)) ^ 2)
      --> ⊢ ∑ n ∈ Icc (-(↑N + ↑(K + 1))) (↑N + ↑(K + 1)), Real.exp (-t * (z + P * ↑n) ^ 2) = … + ∑ m ∈ range (K + 1), … + ∑ m ∈ range (K + 1), …
      rw [show Icc (-(N + (K + 1 : ℕ) : ℤ)) (N + (K + 1 : ℕ)) = insert (N + K + 1 : ℤ) (insert (-(N + K + 1 : ℤ)) (Icc (-(N + K : ℤ)) (N + K))) by ext; simp only [mem_insert, mem_Icc]; /-> a✝ : ℤ  ⊢ -(↑N + ↑(K + 1)) ≤ a✝ ∧ a✝ ≤ ↑N + ↑(K + 1) ↔ a✝ = ↑N + ↑K + 1 ∨ a✝ = -(↑N + ↑K + 1) ∨ -(↑N + ↑K) ≤ a✝ ∧ a✝ ≤ ↑N + ↑K -/ omega,
        sum_insert (by simp only [mem_insert, mem_Icc]; omega), sum_insert (by simp), ih, sum_range_succ _ K, sum_range_succ _ K]
      push_cast; ring_nf
  refine (sum_le_sum_of_subset_of_nonneg (fun n hn => ?_) fun _ _ _ => (Real.exp_pos _).le).trans ((e (T.sup Int.natAbs)).trans_le ?_)
  --> n : ℤ;  hn : n ∈ T  ⊢ n ∈ Icc (-(↑N + ↑(T.sup Int.natAbs))) (↑N + ↑(T.sup Int.natAbs))
  · have := le_sup (f := Int.natAbs) hn; rw [mem_Icc]; /-> this : n.natAbs ≤ T.sup Int.natAbs  ⊢ -(↑N + ↑(T.sup Int.natAbs)) ≤ n ∧ n ≤ ↑N + ↑(T.sup Int.natAbs) -/ omega
  --> ⊢ ∑ n ∈ range (2 * N + 1), Real.exp (-t * (z + P * (↑n - ↑N)) ^ 2) + ∑ m ∈ range (T.sup Int.natAbs), Real.exp (-t * (P * ↑N + z + P * (↑m + 1)) ^ 2) + ∑ m ∈ range (T.sup Int.natAbs), Real.exp (-t * (P * ↑N - z + P * (↑m + 1)) ^ 2) ≤ thB t P z N
  have a := gtail t0 P0 (sub_nonneg.2 h) (x := P * N + z) (by linarith [neg_abs_le z]) (T.sup Int.natAbs)
  --> a : ∑ m ∈ range (T.sup Int.natAbs), Real.exp (-t * (P * ↑N + z + P * (↑m + 1)) ^ 2) ≤ Real.exp (-t * (P * ↑N - |z|) ^ 2) * (√(Real.pi / t) / P / 2)
  have b := gtail t0 P0 (sub_nonneg.2 h) (x := P * N - z) (by linarith [le_abs_self z]) (T.sup Int.natAbs)
  --> b : ∑ m ∈ range (T.sup Int.natAbs), Real.exp (-t * (P * ↑N - z + P * (↑m + 1)) ^ 2) ≤ Real.exp (-t * (P * ↑N - |z|) ^ 2) * (√(Real.pi / t) / P / 2)
  unfold thB; /-> ⊢ … ≤ ∑ n ∈ range (2 * N + 1), Real.exp (-t * (z + P * (↑n - ↑N)) ^ 2) + Real.exp (-t * (P * ↑N - |z|) ^ 2) * (√(Real.pi / t) / P) -/ linarith
lemma SB.nn {α} {f : α → ℝ} {B} (h : SB f B) : 0 ≤ B := by simpa using h ∅
lemma SB.le {α} {f : α → ℝ} {B} (h : SB f B) (a) : f a ≤ B := by simpa using h {a}
lemma SB.mul {f g : ℤ → ℝ} {A B} (a : SB f A) (b : SB g B) (f0 : ∀ n, 0 ≤ f n) (g0 : ∀ n, 0 ≤ g n) : SB (fun z : Z2 => f z.1 * g z.2) (A * B) := fun T => by
  --> ⊢ ∑ n ∈ T, (fun z => f z.1 * g z.2) n ≤ A * B
  refine (sum_le_sum_of_subset_of_nonneg subset_product fun _ _ _ => mul_nonneg (f0 _) (g0 _)).trans ?_
  --> ⊢ ∑ i ∈ image Prod.fst T ×ˢ image Prod.snd T, f i.1 * g i.2 ≤ A * B
  rw [sum_product' _ _ fun a b => f a * g b, ← sum_mul_sum]; /-> ⊢ (∑ i ∈ image Prod.fst T, f i) * ∑ j ∈ image Prod.snd T, g j ≤ A * B -/ exact mul_le_mul (a _) (b _) (sum_nonneg fun _ _ => g0 _) a.nn
lemma SB.inj {α β} {f : α → ℝ} {g : β → ℝ} {B} (h : SB f B) (e : β → α) (i : Function.Injective e) (k : ∀ b, g b = f (e b)) : SB g B := fun T => by
  --> ⊢ ∑ n ∈ T, g n ≤ B
  simpa [k] using h (T.map ⟨e, i⟩)

lemma k1_nn (a x z) : 0 ≤ k1 a x z := by unfold k1; /-> ⊢ 0 ≤ Real.exp (-tau a x * z ^ 2) / √(1 + a * hh x ^ 2) -/ positivity
lemma k1_le {a} (h : 0 ≤ a) (x z) : k1 a x z ≤ k1 a x 0 := by
  unfold k1 tau; simp only [neg_mul]; refine div_le_div_of_nonneg_right ?_ (by positivity); simp; /-> ⊢ 0 ≤ a * hh x ^ 2 / 4 / (1 + a * hh x ^ 2) * z ^ 2 -/ positivity

def G2 (u v : ℝ) (x : Space) := G1 (hh 0) u (x 0) * G1 (hh 1) v (x 1)
def g2 (u v : ℝ) (x : Space) := g1 (hh 0) u (x 0) * g1 (hh 1) v (x 1)
lemma G2_nn (u v x) : 0 ≤ G2 u v x := mul_nonneg (gaussianPDFReal_nonneg ..) (gaussianPDFReal_nonneg ..)
lemma g2_nn (u v x) : 0 ≤ g2 u v x := by unfold g2 g1; /-> ⊢ 0 ≤ √(kap1 (hh 0)) * Real.exp (-(x.ofLp 0 / hh 0 - u) ^ 2) * (√(kap1 (hh 1)) * Real.exp (-(x.ofLp 1 / hh 1 - v) ^ 2)) -/ positivity

structure Ker (v : ℝ → ℝ) (w : ℝ → ℝ → ℝ) (B : ℕ → ℕ → ℝ) : Prop where
  v0 : ∀ q, 0 ≤ v q
  w0 : ∀ x y, 0 ≤ w x y
  i : ∀ a b c d, HasI (fun z : Space × Space => v (‖z.1 - z.2‖ ^ 2) * (G2 a b z.1 * G2 c d z.2)) (w (c - a) (d - b))
  s : ∀ x < 2 * LL 0, ∀ y < 2 * LL 1, SB (fun z : Z2 => w (x - 200 + 2 * LL 0 * z.1) (y - 200 + 2 * LL 1 * z.2)) (B x y)
lemma Ker.zero : Ker (fun _ => 0) (fun _ _ => 0) fun _ _ => 0 := ⟨by simp, by simp, fun _ _ _ _ => ⟨by simp, by simp⟩, by simp [SB]⟩
lemma Ker.add {v w B v' w' B'} (h : Ker v w B) (k : Ker v' w' B') {c : ℝ} (p : 0 ≤ c) :
    Ker (fun q => v q + c * v' q) (fun x y => w x y + c * w' x y) fun x y => B x y + c * B' x y :=
  ⟨fun q => add_nonneg (h.v0 q) (mul_nonneg p (k.v0 q)), fun x y => add_nonneg (h.w0 x y) (mul_nonneg p (k.w0 x y)),
    fun a b d e => ((h.i a b d e).add ((k.i a b d e).mul c)).cg (fun _ => by ring) rfl, fun x a y b T => by
      --> ⊢ ∑ n ∈ T, (fun z => w (↑x - 200 + 2 * ↑(LL 0) * ↑z.1) (↑y - 200 + 2 * ↑(LL 1) * ↑z.2) + c * w' (↑x - 200 + 2 * ↑(LL 0) * ↑z.1) (↑y - 200 + 2 * ↑(LL 1) * ↑z.2)) n ≤ B x y + c * B' x y
      rw [sum_add_distrib, ← mul_sum]; /-> ⊢ ∑ x_1 ∈ T, w (↑x - 200 + 2 * ↑(LL 0) * ↑x_1.1) (↑y - 200 + 2 * ↑(LL 1) * ↑x_1.2) + c * ∑ i ∈ T, w' (↑x - 200 + 2 * ↑(LL 0) * ↑i.1) (↑y - 200 + 2 * ↑(LL 1) * ↑i.2) ≤ B x y + c * B' x y -/ linear_combination h.s x a y b T + c * k.s x a y b T⟩
lemma Ker.mono {v w B B'} (h : Ker v w B) (k : ∀ x y, B x y ≤ B' x y) : Ker v w B' := ⟨h.1, h.2, h.3, fun x a y b T => (h.s x a y b T).trans (k x y)⟩

lemma lap_le {s t : ℝ} (s0 : 0 < s) (st : s < t) (m q : ℝ) : ∫ x in s..t, lap q x ≤ cw m s t * Real.exp (-s ^ 2 * q) + cw m t s * Real.exp (-t ^ 2 * q) := by
  have D : 0 < t ^ 2 - s ^ 2 := by nlinarith
  simp only [cw, abs_sub_comm (s ^ 2), abs_of_pos D]
  have tg (x : ℝ) : 1 - Real.exp (-100 * x ^ 2) ≤ 1 - Real.exp (-100 * m) * (1 + 100 * m) + 100 * Real.exp (-100 * m) * x ^ 2 := by
    rw [show -100 * x ^ 2 = -100 * m + 100 * (m - x ^ 2) by ring, Real.exp_add]
    --> ⊢ 1 - Real.exp (-100 * m) * Real.exp (100 * (m - x ^ 2)) ≤ …
    linear_combination Real.exp (-100 * m) * Real.add_one_le_exp (100 * (m - x ^ 2))
  generalize 1 - Real.exp (-100 * m) * (1 + 100 * m) = A, 100 * Real.exp (-100 * m) = B at *
  --> A B : ℝ;  tg : ∀ (x : ℝ), 1 - Real.exp (-100 * x ^ 2) ≤ A + B * x ^ 2
  --> ⊢ ∫ (x : ℝ) in s..t, lap q x ≤ 2 / √Real.pi * ((pz A B t t - pz A B t s) / (t ^ 2 - s ^ 2)) * Real.exp (-s ^ 2 * q) + 2 / √Real.pi * ((pz A B s s - pz A B s t) / (t ^ 2 - s ^ 2)) * Real.exp (-t ^ 2 * q)
  have d (y x) : HasDerivAt (pz A B y) ((A + B * x ^ 2) * (y ^ 2 - x ^ 2)) x :=
    ((((hasDerivAt_id' x).const_mul _).add ((hasDerivAt_pow 3 x).const_mul _)).sub ((hasDerivAt_pow 5 x).const_mul _)).congr_deriv (by simp; /-> y x : ℝ  ⊢ A * y ^ 2 + (B * y ^ 2 - A) / 3 * (3 * x ^ 2) - B / 5 * (5 * x ^ 4) = (A + B * x ^ 2) * (y ^ 2 - x ^ 2) -/ ring)
  have d2 (x) := ((((d t x).mul_const (Real.exp (-s ^ 2 * q))).fun_sub ((d s x).mul_const (Real.exp (-t ^ 2 * q)))).div_const (t ^ 2 - s ^ 2)).const_mul (2 / √Real.pi)
  --> d2 : ∀ (x : ℝ), HasDerivAt (fun y => 2 / √Real.pi * ((pz A B t y * Real.exp (-s ^ 2 * q) - pz A B s y * Real.exp (-t ^ 2 * q)) / (t ^ 2 - s ^ 2))) (2 / √Real.pi * (((A + B * x ^ 2) * (t ^ 2 - x ^ 2) * Real.exp (-s ^ 2 * q) - (A + B * x ^ 2) * (s ^ 2 - x ^ 2) * Real.exp (-t ^ 2 * q)) / (t ^ 2 - s ^ 2))) x
  refine (intervalIntegral.integral_le_sub_of_hasDeriv_right_of_le st.le (fun x _ => (d2 x).continuousAt.continuousWithinAt) (fun x _ => (d2 x).hasDerivWithinAt)
    (lap_c q).integrableOn_Icc fun x ⟨a, b⟩ => mul_le_mul_of_nonneg_left ?_ (by positivity)).trans_eq (by ring)
  --> x : ℝ;  x✝ : x ∈ Set.Ioo s t;  a : s < x;  b : x < t
  --> ⊢ (1 - Real.exp (-100 * x ^ 2)) * Real.exp (-x ^ 2 * q) ≤ ((A + B * x ^ 2) * (t ^ 2 - x ^ 2) * Real.exp (-s ^ 2 * q) - (A + B * x ^ 2) * (s ^ 2 - x ^ 2) * Real.exp (-t ^ 2 * q)) / (t ^ 2 - s ^ 2)
  have := convexOn_exp.2 (Set.mem_univ (-s ^ 2 * q)) (Set.mem_univ (-t ^ 2 * q))
    (div_nonneg (a := t ^ 2 - x ^ 2) (by nlinarith) D.le) (div_nonneg (a := x ^ 2 - s ^ 2) (by nlinarith) D.le) (by field_simp; /-> ⊢ t ^ 2 - x ^ 2 + (x ^ 2 - s ^ 2) = t ^ 2 - s ^ 2 -/ ring)
  --> this : Real.exp (((t ^ 2 - x ^ 2) / (t ^ 2 - s ^ 2)) • (-s ^ 2 * q) + ((x ^ 2 - s ^ 2) / (t ^ 2 - s ^ 2)) • (-t ^ 2 * q)) ≤ ((t ^ 2 - x ^ 2) / (t ^ 2 - s ^ 2)) • Real.exp (-s ^ 2 * q) + ((x ^ 2 - s ^ 2) / (t ^ 2 - s ^ 2)) • Real.exp (-t ^ 2 * q)
  simp only [smul_eq_mul] at this
  --> this : Real.exp ((t ^ 2 - x ^ 2) / (t ^ 2 - s ^ 2) * (-s ^ 2 * q) + (x ^ 2 - s ^ 2) / (t ^ 2 - s ^ 2) * (-t ^ 2 * q)) ≤ (t ^ 2 - x ^ 2) / (t ^ 2 - s ^ 2) * Real.exp (-s ^ 2 * q) + (x ^ 2 - s ^ 2) / (t ^ 2 - s ^ 2) * Real.exp (-t ^ 2 * q)
  exact (mul_le_mul (tg x) (le_trans (le_of_eq (by congr 1; field_simp; ring)) this) (Real.exp_pos _).le ((lap0 x).trans (tg x))).trans_eq (by ring)

lemma lap_le2 {s q c : ℝ} (s0 : 0 < s) (q0 : 0 ≤ q) (h : 1 ≤ c ∨ 400 * s ^ 2 ≤ c) : ∫ x in s..2 * s, lap q x ≤ 2 * s * c * Real.exp (-s ^ 2 * q) := by
  refine (intervalIntegral.integral_mono_on (by linarith) ((lap_c q).intervalIntegrable _ _) (intervalIntegrable_const (c := 2 / 1 * (c * Real.exp (-s ^ 2 * q)))) fun x ⟨a, b⟩ => ?_).trans_eq (by simp; /-> ⊢ 2 * (c * ((2 * s - s) * Real.exp (-(s ^ 2 * q)))) = 2 * s * c * Real.exp (-(s ^ 2 * q)) -/ ring)
  --> x : ℝ;  x✝ : x ∈ Set.Icc s (2 * s);  a : s ≤ x;  b : x ≤ 2 * s
  --> ⊢ lap q x ≤ 2 / 1 * (c * Real.exp (-s ^ 2 * q))
  have k : 1 - Real.exp (-100 * x ^ 2) ≤ c := by
    rcases h with h | h
    --> h : 1 ≤ c
    · linarith [Real.exp_pos (-100 * x ^ 2)]
    --> h : 400 * s ^ 2 ≤ c
    · nlinarith [Real.add_one_le_exp (-100 * x ^ 2)]
  have l := lap0 x; have := l.trans k
  --> l : 0 ≤ 1 - Real.exp (-100 * x ^ 2);  this : 0 ≤ c
  have : 1 ≤ √Real.pi := Real.one_le_sqrt.2 (by linarith [Real.pi_gt_three])
  unfold lap; /-> ⊢ 2 / √Real.pi * ((1 - Real.exp (-100 * x ^ 2)) * Real.exp (-x ^ 2 * q)) ≤ 2 / 1 * (c * Real.exp (-s ^ 2 * q)) -/ gcongr

def wR (x y : ℝ) := ∑ k ∈ range (NK + 1), wk k * (k1 (tn k ^ 2) 0 x * k1 (tn k ^ 2) 1 y)
structure Good (v : ℝ → ℝ) (w : ℝ → ℝ → ℝ) : Prop extends Ker v w ws where
  lo : ∀ x y, wR x y ≤ w x y
  hi : ∀ x y, w x y ≤ wR x y + 1e-12

section
variable (H : Fa2)
include H
lemma hpos (x) (h : x < 2 := by omega) : 0 < hh x := one_pos.trans_le (H.g.2.2 x h).2.2.1
lemma Lpos (x) (h : x < 2 := by omega) : 0 < LL x := Nat.mul_pos (H.g.2.2 x h).1 (H.g.2.2 x h).2.1
lemma G2_i (u v) : HasI (G2 u v) 1 := ((G1_i (hpos H 0) u).sp (G1_i (hpos H 1) v)).cg (fun _ => rfl) (by simp)
lemma g2_mul (a b c d x) : g2 a b x * g2 c d x = ov (c - a) * ov (d - b) * G2 (a + c) (b + d) x := by
  rw [g2, g2, mul_mul_mul_comm, g1_mul (hpos H 0), g1_mul (hpos H 1), G2]; /-> ⊢ ov (c - a) * G1 (hh 0) (a + c) (x.ofLp 0) * (ov (d - b) * G1 (hh 1) (b + d) (x.ofLp 1)) = ov (c - a) * ov (d - b) * (G1 (hh 0) (a + c) (x.ofLp 0) * G1 (hh 1) (b + d) (x.ofLp 1)) -/ ring
lemma G2_v (u v) : HasI (fun x => moire x * G2 u v x) (vsm u v) := by
  have e (a b c d : ℝ) : (cis (Real.pi / 4) * (a * cis b * (c * cis d))).re = a * c * Real.cos (b + d + Real.pi / 4) := by
    rw [← Complex.exp_ofReal_mul_I_re, ← cis, ← Complex.re_ofReal_mul, cis_add, cis_add]; congr 1; push_cast; /-> ⊢ cis (Real.pi / 4) * (↑a * cis b * (↑c * cis d)) = ↑a * ↑c * (cis b * cis d * cis (Real.pi / 4)) -/ ring
  have k (a b) : HasI (fun x => G2 u v x * Real.cos (a * x 0 + b * x 1 + Real.pi / 4)) (wav a b u v) :=
    (((G1_cis (hpos H 0) u a).sp (G1_cis (hpos H 1) v b)).mul (cis (Real.pi / 4))).re.cg (fun x => (e ..).symm) (by rw [e, wav, ← Real.exp_add]; congr 2; /-> a b : ℝ  ⊢ -((a * hh 0) ^ 2 + (b * hh 1) ^ 2) / 8 = -(a * hh 0) ^ 2 / 8 + -(b * hh 1) ^ 2 / 8 -/ ring)
  exact ((((k _ _).add (k _ _)).add (k _ _)).mul _).cg (l := vsm.eq_1 u v) (fun x => by simp only [moire, wave, ← bq.eq_1]; /-> x : Space  ⊢ (long) -/ ring_nf)

lemma ker_g {a : ℝ} (a0 : 0 < a) (B : ℕ → ℕ → ℝ) (h : ∀ x < 2, ∀ z < 2 * LL x, SB (fun n : ℤ => k1 a x (z - 200 + 2 * LL x * n)) (B x z)) :
    Ker (fun q => Real.exp (-a * q)) (fun x y => k1 a 0 x * k1 a 1 y) fun x y => B 0 x * B 1 y := by
  refine ⟨fun _ => (Real.exp_pos _).le, fun _ _ => mul_nonneg (k1_nn ..) (k1_nn ..), fun b c d e => ?_, fun x a y b => (h 0 (by omega) x a).mul (h 1 (by omega) y b) (fun _ => k1_nn ..) fun _ => k1_nn ..⟩
  --> b c d e : ℝ
  --> ⊢ HasI (fun z => Real.exp (-a * ‖z.1 - z.2‖ ^ 2) * (G2 b c z.1 * G2 d e z.2)) (k1 a 0 (d - b) * k1 a 1 (e - c))
  have I := ((G2_i H b c).i.mul_prod (G2_i H d e).i).bdd_mul (c := 1) (f := fun z => Real.exp (-a * ‖z.1 - z.2‖ ^ 2)) (by fun_prop) (.of_forall fun z => by simp; /-> z : Space × Space  ⊢ 0 ≤ a * ‖z.1 - z.2‖ ^ 2 -/ positivity)
  --> I : Integrable (fun x => Real.exp (-a * ‖x.1 - x.2‖ ^ 2) * (G2 b c x.1 * G2 d e x.2)) (ℙ.prod ℙ)
  refine ⟨I, (integral_prod _ I).trans (((G1_k1 (hpos H 0) a0 b d).sp (G1_k1 (hpos H 1) a0 c e)).cg (fun x => ?_) rfl).e⟩
  --> x : Space
  --> ⊢ ∫ (y : Space), Real.exp (-a * ‖(x, y).1 - (x, y).2‖ ^ 2) * (G2 b c (x, y).1 * G2 d e (x, y).2) = (G1 (hh 0) b (x.ofLp 0) * ∫ (z : ℝ), G1 (hh 0) d z * Real.exp (-a * (x.ofLp 0 - z) ^ 2)) * (G1 (hh 1) c (x.ofLp 1) * ∫ (z : ℝ), G1 (hh 1) e z * Real.exp (-a * (x.ofLp 1 - z) ^ 2))
  exact ((((G1_conv (hpos H 0) a0 d (x 0)).i.hasI.mul _).sp ((G1_conv (hpos H 1) a0 e (x 1)).i.hasI.mul _)).cg (fun y => by
    --> y : Space
    --> ⊢ … = G1 (hh 0) b (x.ofLp 0) * (G1 (hh 0) d (y.ofLp 0) * Real.exp (-a * (x.ofLp 0 - y.ofLp 0) ^ 2)) * (G1 (hh 1) c (x.ofLp 1) * (G1 (hh 1) e (y.ofLp 1) * Real.exp (-a * (x.ofLp 1 - y.ofLp 1) ^ 2)))
    simp only [nsq, mul_add, Real.exp_add, G2, PiLp.sub_apply]; ring) rfl).e

lemma k1_sb {a : ℝ} (a0 : 0 < a) {x z N : ℕ} (hx : x < 2) (hz : z < 2 * LL x) (h : 200 ≤ LL x * N) :
    SB (fun n : ℤ => k1 a x (z - 200 + 2 * LL x * n)) (thB (tau a x) (2 * LL x) (z - 200) N / √(1 + a * hh x ^ 2)) := fun T => by
  --> ⊢ ∑ n ∈ T, (fun n => k1 a x (↑z - 200 + 2 * ↑(LL x) * ↑n)) n ≤ thB (tau a x) (2 * ↑(LL x)) (↑z - 200) N / √(1 + a * hh x ^ 2)
  have := hpos H x; have := Lpos H x; have l := (H.tN x hx 0 (by omega)).2
  --> this✝ : 0 < hh x;  this : 0 < LL x;  l : LL x ≤ 200
  simp only [k1, ← sum_div]; gcongr
  --> ⊢ ∑ i ∈ T, Real.exp (-tau a x * (↑z - 200 + 2 * ↑(LL x) * ↑i) ^ 2) ≤ thB (tau a x) (2 * ↑(LL x)) (↑z - 200) N
  refine thB_ok (by unfold tau; positivity) (by positivity) ?_ T
  --> ⊢ |↑z - 200| ≤ 2 * ↑(LL x) * ↑N
  rify at hz h l; rw [abs_le]; /-> hz : ↑z < 2 * ↑(LL x);  h : 200 ≤ ↑(LL x) * ↑N;  l : ↑(LL x) ≤ 200  ⊢ -(2 * ↑(LL x) * ↑N) ≤ ↑z - 200 ∧ ↑z - 200 ≤ 2 * ↑(LL x) * ↑N -/ constructor <;> linarith [z.cast_nonneg (α := ℝ)]

lemma ker_c {t : ℝ} (t0 : 0 < t) : ∃ w, Ker (fun q => Real.exp (-t ^ 2 * q)) w (fun _ _ => 500 / t * (500 / t)) ∧ ∀ x y, w x y ≤ 500 / t * (500 / t) := by
  have k (x) (hx : x < 2) : t ≤ √(1 + t ^ 2 * hh x ^ 2) := Real.le_sqrt_of_sq_le (by linear_combination t ^ 2 * one_le_pow₀ (n := 2) (H.g.2.2 x hx).2.2.1)
  have l (x z) (hx : x < 2) : k1 (t ^ 2) x z ≤ 500 / t := (k1_le (sq_nonneg t) x z).trans (div_le_div₀ (by simp) (by simp) t0 (k x hx))
  refine ⟨_, ker_g H (by positivity) (fun _ _ => 500 / t) fun x hx z hz T => ?_, fun x y => mul_le_mul (l 0 x (by omega)) (l 1 y (by omega)) (k1_nn ..) (by positivity)⟩
  --> x : ℕ;  hx : x < 2;  z : ℕ;  hz : z < 2 * LL x;  T : Finset ℤ
  --> ⊢ ∑ n ∈ T, (fun n => k1 (t ^ 2) x (↑z - 200 + 2 * ↑(LL x) * ↑n)) n ≤ 500 / t
  have L := Lpos H x; have h1 := (H.g.2.2 x hx).2.2.1; have := hpos H x
  --> L : 0 < LL x;  h1 : 1 ≤ hh x;  this : 0 < hh x
  refine (k1_sb H (N := 200) (by positivity) hx hz (by omega) T).trans ?_
  --> ⊢ thB (tau (t ^ 2) x) (2 * ↑(LL x)) (↑z - 200) 200 / √(1 + t ^ 2 * hh x ^ 2) ≤ 500 / t
  have e (y : ℝ) : Real.exp (-tau (t ^ 2) x * y ^ 2) ≤ 1 := by simp [tau]; /-> ⊢ 0 ≤ t ^ 2 * hh x ^ 2 / 4 / (1 + t ^ 2 * hh x ^ 2) * y ^ 2 -/ positivity
  have s : √(Real.pi / tau (t ^ 2) x) ≤ 4 / t * √(1 + t ^ 2 * hh x ^ 2) := by
    rw [Real.sqrt_le_left (by positivity), mul_pow, Real.sq_sqrt (by positivity), tau]; field_simp; /-> ⊢ Real.pi ≤ hh x ^ 2 * 4 -/ nlinarith [Real.pi_le_four]
  have L2 : (1:ℝ) ≤ 2 * LL x := by norm_cast; /-> ⊢ 1 ≤ 2 * LL x -/ omega
  trans ((∑ _ ∈ range (2 * 200 + 1), 1) + 1 * (4 / t * √(1 + t ^ 2 * hh x ^ 2) / 1)) / √(1 + t ^ 2 * hh x ^ 2)
  --> ⊢ … ≤ (∑ x ∈ range (2 * 200 + 1), 1 + 1 * (4 / t * √(1 + t ^ 2 * hh x ^ 2) / 1)) / √(1 + t ^ 2 * hh x ^ 2)
  · unfold thB; /-> ⊢ (∑ n ∈ range (2 * 200 + 1), Real.exp (-tau (t ^ 2) x * (↑z - 200 + 2 * ↑(LL x) * (↑n - ↑200)) ^ 2) + Real.exp (-tau (t ^ 2) x * (2 * ↑(LL x) * ↑200 - |↑z - 200|) ^ 2) * (√(Real.pi / tau (t ^ 2) x) / (2 * ↑(LL x)))) / √(1 + t ^ 2 * hh x ^ 2) ≤ … -/ gcongr <;> exact e _
  --> ⊢ (∑ x ∈ range (2 * 200 + 1), 1 + 1 * (4 / t * √(1 + t ^ 2 * hh x ^ 2) / 1)) / √(1 + t ^ 2 * hh x ^ 2) ≤ 500 / t
  · have := k x hx
    --> this : t ≤ √(1 + t ^ 2 * hh x ^ 2)
    rw [sum_const, card_range, nsmul_eq_mul]; push_cast; field_simp; /-> ⊢ 401 * t + 4 * √(1 + t ^ 2 * hh x ^ 2) ≤ √(1 + t ^ 2 * hh x ^ 2) * 500 -/ linarith

lemma ex_good (T : ℕ) : ∃ v w, Good v w ∧ ∀ q ≥ 0, ∫ x in tn 0 / 2 ^ T..tn NK * 2 ^ T, lap q x ≤ v q := by
  have tp (k) (h : k < NK + 1) := (H.t.2.2.1 k h).1
  --> tp : ∀ k < NK + 1, 0 < tn k
  suffices ∃ v w, Ker v w (fun x y => ws x y - 1e-12 / 2 ^ T) ∧ (∀ x y, wR x y ≤ w x y ∧ w x y ≤ wR x y + 1e-12 - 1e-12 / 2 ^ T) ∧ ∀ q ≥ 0, ∫ x in tn 0 / 2 ^ T..tn NK * 2 ^ T, lap q x ≤ v q by
    --> this : ∃ v w, (Ker v w fun x y => ws x y - 1e-12 / 2 ^ T) ∧ (∀ (x y : ℝ), wR x y ≤ w x y ∧ w x y ≤ wR x y + 1e-12 - 1e-12 / 2 ^ T) ∧ ∀ q ≥ 0, ∫ (x : ℝ) in tn 0 / 2 ^ T..tn NK * 2 ^ T, lap q x ≤ v q
    obtain ⟨v, w, a, b, c⟩ := this
    --> v : ℝ → ℝ;  w : ℝ → ℝ → ℝ;  a : Ker v w fun x y => ws x y - 1e-12 / 2 ^ T
    --> b : ∀ (x y : ℝ), wR x y ≤ w x y ∧ w x y ≤ wR x y + 1e-12 - 1e-12 / 2 ^ T
    --> c : ∀ q ≥ 0, ∫ (x : ℝ) in tn 0 / 2 ^ T..tn NK * 2 ^ T, lap q x ≤ v q
    exact ⟨v, w, ⟨a.mono fun _ _ => sub_le_self _ (by positivity), fun x y => (b x y).1, fun x y => (b x y).2.trans (sub_le_self _ (by positivity))⟩, c⟩
  induction T with
  | zero =>
    --> ⊢ ∃ v w, (Ker v w fun x y => ws x y - 1e-12 / 2 ^ 0) ∧ (∀ (x y : ℝ), wR x y ≤ w x y ∧ w x y ≤ wR x y + 1e-12 - 1e-12 / 2 ^ 0) ∧ ∀ q ≥ 0, ∫ (x : ℝ) in tn 0 / 2 ^ 0..tn NK * 2 ^ 0, lap q x ≤ v q
    have k (n) (h : n ≤ NK + 1) : Ker (fun q => ∑ k ∈ range n, wk k * Real.exp (-tn k ^ 2 * q)) (fun x y => ∑ k ∈ range n, wk k * (k1 (tn k ^ 2) 0 x * k1 (tn k ^ 2) 1 y))
        fun x y => ∑ k ∈ range n, wk k * (k1s 0 x k * k1s 1 y k) := by
      induction n with
      --> h : 0 ≤ NK + 1
      --> ⊢ Ker (fun q => ∑ k ∈ range 0, wk k * Real.exp (-tn k ^ 2 * q)) (fun x y => ∑ k ∈ range 0, …) fun x y => ∑ k ∈ range 0, wk k * (k1s 0 x k * k1s 1 y k)
      | zero => exact .zero
      | succ n ih =>
        --> ih : n ≤ NK + 1 → Ker (fun q => ∑ k ∈ range n, wk k * Real.exp (-tn k ^ 2 * q)) (fun x y => ∑ k ∈ range n, wk k * (k1 (tn k ^ 2) 0 x * k1 (tn k ^ 2) 1 y)) fun x y => ∑ k ∈ range n, wk k * (k1s 0 x k * k1s 1 y k)
        --> h : n + 1 ≤ NK + 1
        --> ⊢ Ker (fun q => ∑ k ∈ range (n + 1), wk k * Real.exp (-tn k ^ 2 * q)) (fun x y => ∑ k ∈ range (n + 1), …) fun x y => ∑ k ∈ range (n + 1), wk k * (k1s 0 x k * k1s 1 y k)
        simp only [sum_range_succ]
        --> ⊢ Ker (fun q => ∑ k ∈ range n, wk k * Real.exp (-tn k ^ 2 * q) + wk n * Real.exp (-tn n ^ 2 * q)) (fun x y => ∑ k ∈ range n, … + wk n * (k1 (tn n ^ 2) 0 x * k1 (tn n ^ 2) 1 y)) fun x y => ∑ k ∈ range n, wk k * (k1s 0 x k * k1s 1 y k) + wk n * (k1s 0 x n * k1s 1 y n)
        exact (ih (by omega)).add (ker_g H (pow_pos (tp n h) 2) (k1s · · n) fun x hx z hz => k1_sb H (pow_pos (tp n h) 2) hx hz (H.tN x hx n h).1) (H.t.2.2.1 n h).2
    refine ⟨_, wR, (k _ le_rfl).mono (by simp [ws]), by simp, fun q _ => ?_⟩
    --> q : ℝ;  x✝ : q ≥ 0
    --> ⊢ ∫ (x : ℝ) in tn 0 / 2 ^ 0..tn NK * 2 ^ 0, lap q x ≤ ∑ k ∈ range (NK + 1), wk k * Real.exp (-tn k ^ 2 * q)
    rw [pow_zero, div_one, mul_one, ← intervalIntegral.sum_integral_adjacent_intervals fun _ _ => (lap_c _).intervalIntegrable _ _]
    --> ⊢ ∑ k ∈ range NK, ∫ (x : ℝ) in tn k..tn (k + 1), lap q x ≤ ∑ k ∈ range (NK + 1), wk k * Real.exp (-tn k ^ 2 * q)
    simp only [wk, add_mul, sum_add_distrib]
    --> ⊢ … ≤ ∑ x ∈ range (NK + 1), (if x < NK then cw (tm x) (tn x) (tn (x + 1)) else 0) * Real.exp (-tn x ^ 2 * q) + ∑ x ∈ range (NK + 1), (if 0 < x then cw (tm (x - 1)) (tn x) (tn (x - 1)) else 0) * Real.exp (-tn x ^ 2 * q)
    rw [sum_range_succ, sum_range_succ']; simp only [lt_irrefl, if_false, zero_mul, add_zero, ← sum_add_distrib]
    --> ⊢ … ≤ ∑ x ∈ range NK, (… + (if 0 < x + 1 then cw (tm (x + 1 - 1)) (tn (x + 1)) (tn (x + 1 - 1)) else 0) * Real.exp (-tn (x + 1) ^ 2 * q))
    refine sum_le_sum fun k hk => ?_
    --> k : ℕ;  hk : k ∈ range NK
    --> ⊢ … ≤ (if k < NK then cw (tm k) (tn k) (tn (k + 1)) else 0) * Real.exp (-tn k ^ 2 * q) + (if 0 < k + 1 then cw (tm (k + 1 - 1)) (tn (k + 1)) (tn (k + 1 - 1)) else 0) * Real.exp (-tn (k + 1) ^ 2 * q)
    rw [mem_range] at hk
    --> hk : k < NK
    simpa [hk] using lap_le (tp k (by omega)) (H.t.2.2.2 k hk) (tm k) q
  | succ T ih =>
    --> ih : ∃ v w, (Ker v w fun x y => ws x y - 1e-12 / 2 ^ T) ∧ (∀ (x y : ℝ), wR x y ≤ w x y ∧ w x y ≤ wR x y + 1e-12 - 1e-12 / 2 ^ T) ∧ ∀ q ≥ 0, ∫ (x : ℝ) in tn 0 / 2 ^ T..tn NK * 2 ^ T, lap q x ≤ v q
    --> ⊢ ∃ v w, (Ker v w fun x y => ws x y - 1e-12 / 2 ^ (T + 1)) ∧ (∀ (x y : ℝ), wR x y ≤ w x y ∧ w x y ≤ wR x y + 1e-12 - 1e-12 / 2 ^ (T + 1)) ∧ ∀ q ≥ 0, ∫ (x : ℝ) in tn 0 / 2 ^ (T + 1)..tn NK * 2 ^ (T + 1), lap q x ≤ v q
    obtain ⟨v, w, a, b, c⟩ := ih
    --> v : ℝ → ℝ;  w : ℝ → ℝ → ℝ;  a : Ker v w fun x y => ws x y - 1e-12 / 2 ^ T
    --> b : ∀ (x y : ℝ), wR x y ≤ w x y ∧ w x y ≤ wR x y + 1e-12 - 1e-12 / 2 ^ T
    --> c : ∀ q ≥ 0, ∫ (x : ℝ) in tn 0 / 2 ^ T..tn NK * 2 ^ T, lap q x ≤ v q
    have := tp 0 (by omega); have := tp NK (by omega)
    --> this✝ : 0 < tn 0;  this : 0 < tn NK
    have s0 : 0 < tn 0 / 2 ^ (T + 1) := by positivity
    have t0 : 0 < tn NK * 2 ^ T := by positivity
    obtain ⟨w1, a1, b1⟩ := ker_c H s0
    --> w1 : ℝ → ℝ → ℝ
    --> a1 : Ker (fun q => Real.exp (-(tn 0 / 2 ^ (T + 1)) ^ 2 * q)) w1 fun x x_1 => 500 / (tn 0 / 2 ^ (T + 1)) * (500 / (tn 0 / 2 ^ (T + 1)))
    --> b1 : ∀ (x y : ℝ), w1 x y ≤ 500 / (tn 0 / 2 ^ (T + 1)) * (500 / (tn 0 / 2 ^ (T + 1)))
    obtain ⟨w2, a2, b2⟩ := ker_c H t0
    --> w2 : ℝ → ℝ → ℝ
    --> a2 : Ker (fun q => Real.exp (-(tn NK * 2 ^ T) ^ 2 * q)) w2 fun x x_1 => 500 / (tn NK * 2 ^ T) * (500 / (tn NK * 2 ^ T))
    --> b2 : ∀ (x y : ℝ), w2 x y ≤ 500 / (tn NK * 2 ^ T) * (500 / (tn NK * 2 ^ T))
    rw [show tn 0 / 2 ^ T = 2 * (tn 0 / 2 ^ (T + 1)) by field_simp; ring] at c
    --> c : ∀ q ≥ 0, ∫ (x : ℝ) in 2 * (tn 0 / 2 ^ (T + 1))..tn NK * 2 ^ T, lap q x ≤ v q
    rw [show tn NK * 2 ^ (T + 1) = 2 * (tn NK * 2 ^ T) by ring]
    --> ⊢ ∃ v w, … ∧ … ∧ ∀ q ≥ 0, ∫ (x : ℝ) in tn 0 / 2 ^ (T + 1)..2 * (tn NK * 2 ^ T), lap q x ≤ v q
    set s := tn 0 / 2 ^ (T + 1) with hs; set t := tn NK * 2 ^ T with ht
    --> ⊢ ∃ v w, … ∧ … ∧ ∀ q ≥ 0, ∫ (x : ℝ) in s..2 * t, lap q x ≤ v q
    have e1 : 2 * s * (400 * s ^ 2) * (500 / s * (500 / s)) ≤ 1e-12 / 2 ^ T / 4 := by
      have := H.t.1; norm_num at this; rw [hs, pow_succ 2 T]; field_simp; /-> this : tn 0 ≤ 1 / 10000000000000000000000  ⊢ tn 0 * 400 * 500 ^ 2 * 4 ≤ 1e-12 -/ linarith
    have e2 : 2 * t * 1 * (500 / t * (500 / t)) ≤ 1e-12 / 2 ^ T / 4 := by
      have := H.t.2.1; norm_num at this; rw [ht]; field_simp; /-> this : 10000000000000000000000 ≤ tn NK  ⊢ 2 * 500 ^ 2 * 4 ≤ tn NK * 1e-12 -/ linarith
    clear_value s t
    rw [pow_succ, ← div_div]
    --> ⊢ ∃ v w, (Ker v w fun x y => ws x y - 1e-12 / 2 ^ T / 2) ∧ (∀ (x y : ℝ), wR x y ≤ w x y ∧ w x y ≤ wR x y + 1e-12 - 1e-12 / 2 ^ T / 2) ∧ …
    refine ⟨_, _, ((a.add a1 (c := 2 * s * (400 * s ^ 2)) (by positivity)).add a2 (c := 2 * t * 1) (by positivity)).mono fun _ _ => by linear_combination e1 + e2, fun x y => ⟨?_, ?_⟩, fun q q0 => ?_⟩
    --> x y : ℝ  ⊢ wR x y ≤ w x y + 2 * s * (400 * s ^ 2) * w1 x y + 2 * t * 1 * w2 x y
    · linear_combination (b x y).1 + 800 * s ^ 3 * a1.w0 x y + 2 * t * a2.w0 x y
    --> x y : ℝ
    --> ⊢ w x y + 2 * s * (400 * s ^ 2) * w1 x y + 2 * t * 1 * w2 x y ≤ wR x y + 1e-12 - 1e-12 / 2 ^ T / 2
    · linear_combination (b x y).2 + 800 * s ^ 3 * b1 x y + 2 * t * b2 x y + e1 + e2
    --> q : ℝ;  q0 : q ≥ 0
    --> ⊢ ∫ (x : ℝ) in s..2 * t, lap q x ≤ v q + 2 * s * (400 * s ^ 2) * Real.exp (-s ^ 2 * q) + 2 * t * 1 * Real.exp (-t ^ 2 * q)
    · have I (a b c) := intervalIntegral.integral_add_adjacent_intervals ((lap_c q).intervalIntegrable (μ := volume) a b) ((lap_c q).intervalIntegrable b c)
      --> I : ∀ (a b c : ℝ), (∫ (x : ℝ) in a..b, lap q x) + ∫ (x : ℝ) in b..c, lap q x = ∫ (x : ℝ) in a..c, lap q x
      linarith [I s (2 * s) t, I s t (2 * t), c q q0, lap_le2 s0 q0 (.inr le_rfl), lap_le2 t0 q0 (.inl le_rfl)]

lemma Good.two {v w} (g : Good v w) (x y) : w x y ≤ 2 := by
  have : wR x y ≤ wt 200 200 := sum_le_sum fun k hk => mul_le_mul_of_nonneg_left (by
    --> k : ℕ;  hk : k ∈ range (NK + 1)  ⊢ k1 (tn k ^ 2) 0 x * k1 (tn k ^ 2) 1 y ≤ k1t 0 200 k * k1t 1 200 k
    simpa [k1t] using mul_le_mul (k1_le (sq_nonneg (tn k)) 0 x) (k1_le (sq_nonneg (tn k)) 1 y) (k1_nn ..) (k1_nn ..)) (H.t.2.2.1 k (mem_range.1 hk)).2
  linarith [g.hi x y, H.w]

omit H in
lemma HasI.sym {k : ℝ → ℝ} {P : Space × Space → ℝ} {a} (h : HasI (fun z => k ‖z.1 - z.2‖ * P z) a) : HasI (fun z => k ‖z.1 - z.2‖ * (P z + P z.swap)) (a + a) :=
  (h.add ⟨h.i.swap, (integral_prod_swap fun z => k ‖z.1 - z.2‖ * P z).trans h.e⟩).cg (fun z => by simp [mul_add, norm_sub_rev]) rfl

lemma pair_limit {P : Space × Space → ℝ} (P0 : ∀ z, 0 ≤ P z + P z.swap) {χ : Space → ℝ} (c1 : ∀ x, χ x ^ 2 ≤ 1) {a B}
    (h : HasI (fun z => pair ‖z.1 - z.2‖ * (χ z.1 ^ 2 * χ z.2 ^ 2 * P z)) a)
    (k : ∀ v w, Good v w → ∃ b ≤ B, HasI (fun z => v (‖z.1 - z.2‖ ^ 2) * P z) b) : a ≤ B := by
  have t0 := (H.t.2.2.1 0 (by omega)).1; have t1 := (H.t.2.2.1 NK (by omega)).1
  --> t0 : 0 < tn 0;  t1 : 0 < tn NK
  have le (T : ℕ) : tn 0 / 2 ^ T ≤ tn NK * 2 ^ T := by
    have o : (1:ℝ) ≤ 2 ^ T := one_le_pow₀ one_le_two
    exact (div_le_self t0.le o).trans ((H.t.1.trans (le_trans (by norm_num) H.t.2.1)).trans (le_mul_of_one_le_right t1.le o))
  have nn (T q) := intervalIntegral.integral_nonneg (μ := volume) (le T) fun x _ => lap_nn q x
  --> nn : ∀ (T : ℕ) (q : ℝ), 0 ≤ ∫ (u : ℝ) in tn 0 / 2 ^ T..tn NK * 2 ^ T, lap q u
  have ae : ∀ᵐ z : Space × Space, 0 < ‖z.1 - z.2‖ :=
    ((volume_preserving_finTwoArrow Space).symm.quasiMeasurePreserving.ae ae_distinct).mono fun z h => h 0 1 (by simp)
  let Q (z : Space × Space) := χ z.1 ^ 2 * χ z.2 ^ 2 * (P z + P z.swap)
  have Q0 (z) : 0 ≤ Q z := mul_nonneg (by positivity) (P0 z)
  have hQ : HasI (fun z => pair ‖z.1 - z.2‖ * Q z) (a + a) := h.sym.cg (fun z => by simp only [Q, Prod.fst_swap, Prod.snd_swap]; ring) rfl
  have := tendsto_integral_of_dominated_convergence (F := fun T z => (∫ x in tn 0 / 2 ^ T..tn NK * 2 ^ T, lap (‖z.1 - z.2‖ ^ 2) x) * Q z) (f := fun z => pair ‖z.1 - z.2‖ * Q z) _ (fun T => ?_) hQ.i (fun T => ?_) ?_
  --> this : Tendsto (fun n => ∫ (a : Space × Space), (∫ (x : ℝ) in tn 0 / 2 ^ n..tn NK * 2 ^ n, lap (‖a.1 - a.2‖ ^ 2) x) * Q a) atTop (𝓝 (∫ (a : Space × Space), pair ‖a.1 - a.2‖ * Q a))
  · rw [hQ.e] at this
    --> this : Tendsto … atTop (𝓝 (a + a))
    suffices a + a ≤ B + B by linarith
    refine le_of_tendsto' this fun T => ?_
    --> T : ℕ
    --> ⊢ ∫ (a : Space × Space), (∫ (x : ℝ) in tn 0 / 2 ^ T..tn NK * 2 ^ T, lap (‖a.1 - a.2‖ ^ 2) x) * Q a ≤ B + B
    obtain ⟨v, w, g, l⟩ := ex_good H T
    --> v : ℝ → ℝ;  w : ℝ → ℝ → ℝ;  g : Good v w
    --> l : ∀ q ≥ 0, ∫ (x : ℝ) in tn 0 / 2 ^ T..tn NK * 2 ^ T, lap q x ≤ v q
    obtain ⟨b, hb, i⟩ := k v w g
    --> b : ℝ;  hb : b ≤ B;  i : HasI (fun z => v (‖z.1 - z.2‖ ^ 2) * P z) b
    have i := i.sym (k := fun r => v (r ^ 2))
    --> i : HasI (fun z => v (‖z.1 - z.2‖ ^ 2) * (P z + P z.swap)) (b + b)
    refine (integral_mono_of_nonneg (.of_forall fun z => mul_nonneg (nn _ _) (Q0 z)) i.i (.of_forall fun z => ?_)).trans (i.e.trans_le (by linarith))
    --> z : Space × Space
    --> ⊢ (fun z => (∫ (u : ℝ) in tn 0 / 2 ^ T..tn NK * 2 ^ T, lap (‖z.1 - z.2‖ ^ 2) u) * Q z) z ≤ (fun z => v (‖z.1 - z.2‖ ^ 2) * (P z + P z.swap)) z
    exact mul_le_mul (l _ (sq_nonneg _)) (mul_le_of_le_one_left (P0 z) (mul_le_one₀ (c1 _) (sq_nonneg _) (c1 _))) (Q0 z) (g.v0 _)
  --> T : ℕ
  --> ⊢ AEStronglyMeasurable (fun z => (∫ (x : ℝ) in tn 0 / 2 ^ T..tn NK * 2 ^ T, lap (‖z.1 - z.2‖ ^ 2) x) * Q z) ℙ
  · have c : Continuous fun z : Space × Space => ∫ x in tn 0 / 2 ^ T..tn NK * 2 ^ T, lap (‖z.1 - z.2‖ ^ 2) x :=
      intervalIntegral.continuous_parametric_intervalIntegral_of_continuous' (by unfold lap Function.uncurry; fun_prop) _ _
    refine ((c.measurable.div (g := fun z => pair ‖z.1 - z.2‖) (by fun_prop)).aestronglyMeasurable.mul hQ.i.1).congr (ae.mono fun z hz => ?_)
    --> z : Space × Space;  hz : 0 < ‖z.1 - z.2‖
    --> ⊢ (((fun z => ∫ (x : ℝ) in tn 0 / 2 ^ T..tn NK * 2 ^ T, lap (‖z.1 - z.2‖ ^ 2) x) / fun z => pair ‖z.1 - z.2‖) * fun z => pair ‖z.1 - z.2‖ * Q z) z = … z
    have : 0 < pair ‖z.1 - z.2‖ := sub_pos.2 (one_div_lt_one_div_of_lt hz (Real.lt_sqrt_of_sq_lt (by linarith)))
    dsimp; /-> ⊢ … / pair ‖z.1 - z.2‖ * (pair ‖z.1 - z.2‖ * Q z) = (∫ (x : ℝ) in tn 0 / 2 ^ T..tn NK * 2 ^ T, lap (‖z.1 - z.2‖ ^ 2) x) * Q z -/ field_simp
  --> T : ℕ
  --> ⊢ ∀ᵐ (a : Space × Space), ‖(∫ (x : ℝ) in tn 0 / 2 ^ T..tn NK * 2 ^ T, lap (‖a.1 - a.2‖ ^ 2) x) * Q a‖ ≤ pair ‖a.1 - a.2‖ * Q a
  · filter_upwards [ae] with z hz
    --> z : Space × Space;  hz : 0 < ‖z.1 - z.2‖
    --> ⊢ ‖(∫ (x : ℝ) in tn 0 / 2 ^ T..tn NK * 2 ^ T, lap (‖z.1 - z.2‖ ^ 2) x) * Q z‖ ≤ pair ‖z.1 - z.2‖ * Q z
    rw [Real.norm_of_nonneg (mul_nonneg (nn _ _) (Q0 z)), intervalIntegral.integral_of_le (le T), ← (lap_int hz).2]
    --> ⊢ (∫ (x : ℝ) in Set.Ioc (tn 0 / 2 ^ T) (tn NK * 2 ^ T), lap (‖z.1 - z.2‖ ^ 2) x ∂ℙ) * Q z ≤ (∫ (t : ℝ) in Set.Ioi 0, lap (‖z.1 - z.2‖ ^ 2) t) * Q z
    exact mul_le_mul_of_nonneg_right (setIntegral_mono_set (lap_int hz).1 (.of_forall (lap_nn _)) (.of_forall fun x hx => lt_trans (by positivity) hx.1)) (Q0 z)
  --> ⊢ ∀ᵐ (a : Space × Space), Tendsto (fun n => (∫ (x : ℝ) in tn 0 / 2 ^ n..tn NK * 2 ^ n, lap (‖a.1 - a.2‖ ^ 2) x) * Q a) atTop (𝓝 (pair ‖a.1 - a.2‖ * Q a))
  · filter_upwards [ae] with z hz
    --> z : Space × Space;  hz : 0 < ‖z.1 - z.2‖
    --> ⊢ Tendsto (fun n => (∫ (x : ℝ) in tn 0 / 2 ^ n..tn NK * 2 ^ n, lap (‖z.1 - z.2‖ ^ 2) x) * Q z) atTop (𝓝 (pair ‖z.1 - z.2‖ * Q z))
    refine Tendsto.mul_const _ ?_
    --> ⊢ Tendsto (fun n => ∫ (x : ℝ) in tn 0 / 2 ^ n..tn NK * 2 ^ n, lap (‖z.1 - z.2‖ ^ 2) x) atTop (𝓝 (pair ‖z.1 - z.2‖))
    have p := tendsto_pow_atTop_atTop_of_one_lt (one_lt_two (α := ℝ))
    --> p : Tendsto (fun n => 2 ^ n) atTop atTop
    rw [← (lap_int hz).2]
    --> ⊢ Tendsto … atTop (𝓝 (∫ (t : ℝ) in Set.Ioi 0, lap (‖z.1 - z.2‖ ^ 2) t))
    refine (((aecover_Ioi_of_Ioi (μ := volume) (p.const_div_atTop (tn 0))).inter (aecover_Iic (p.const_mul_atTop t1))).integral_tendsto_of_countably_generated (lap_int hz).1).congr fun T => ?_
    --> T : ℕ
    --> ⊢ ∫ (x : ℝ) in Set.Ioi (tn 0 / 2 ^ T) ∩ Set.Iic (tn NK * 2 ^ T), lap (‖z.1 - z.2‖ ^ 2) x ∂ℙ.restrict (Set.Ioi 0) = ∫ (x : ℝ) in tn 0 / 2 ^ T..tn NK * 2 ^ T, lap (‖z.1 - z.2‖ ^ 2) x
    rw [intervalIntegral.integral_of_le (le T), Set.Ioi_inter_Iic, Measure.restrict_restrict_of_subset]
    --> ⊢ Set.Ioc (tn 0 / 2 ^ T) (tn NK * 2 ^ T) ⊆ Set.Ioi 0
    exact fun x hx => show 0 < x from lt_trans (by positivity) hx.1
end
end
end

/-! ## Density matrices of the periodic state -/
section
set_option maxHeartbeats 1000000
noncomputable section
open MeasureTheory Finset Numerics ComplexConjugate

def cx (f : ℕ → ℝ) : ℂ := ⟨f 0, f 1⟩
lemma cx_cm (a b c d) : cx (cm a b c d) = ⟨a, b⟩ * ⟨c, d⟩ := by simp [cx, cm, Complex.ext_iff]
lemma cx_sum {α} (s : Finset α) (f : α → ℕ → ℝ) : cx (fun r => ∑ a ∈ s, f a r) = ∑ a ∈ s, cx (f a) := by simp [cx, Complex.ext_iff]
lemma cis_eq (t) : cis t = ⟨Real.cos t, Real.sin t⟩ := Complex.ext (Complex.exp_ofReal_mul_I_re t) (Complex.exp_ofReal_mul_I_im t)
lemma cx_pol (a t) : cx (pol a t) = a * cis t := by simp [cx, pol, cis_eq, Complex.ext_iff]
lemma cx_ku (p a c s t) : cx (ku p a c s t) = conj (cx (un p a s)) * cx (un p c t) := by simp [cx, ku, cc, Complex.ext_iff, sub_eq_add_neg]

abbrev Site := Z2 × Fin NS
abbrev R2 (n : ℕ) := range n ×ˢ range n
def ix (z : ℤ) : ℕ := min (z + 5).toNat 10
def Th (i k : Site) := th i.2 k.2 (ix (k.1.1 - i.1.1)) (ix (k.1.2 - i.1.2))
def Fl (i k : Site) := fl i.2 k.2 (ix (k.1.1 - i.1.1)) (ix (k.1.2 - i.1.2))
def nb (i : Site) (q : Fin NS) (x y : ℕ) : Site := ((i.1.1 + x - 2, i.1.2 + y - 2), q)
def Near (i j : Site) := ∃ q, ∃ x < 5, ∃ y < 5, j = nb i q x y ∧ nr i.2 q x y ≠ 0
def Deep (Λ : Finset Site) (i : Site) := ∀ k : Site, (k.1.1 - i.1.1).natAbs ≤ 3 → (k.1.2 - i.1.2).natAbs ≤ 3 → k ∈ Λ
def Env (i j k : Site) (a c b d : ℕ) : ℂ := ∑ s : Fin NM, (amp k.2 s : ℂ) ^ 2 * cis (Th i k c s - Th i k a s + (Th j k d s - Th j k b s))
def EP (Λ : Finset Site) (i j : Site) (a c b d : ℕ) : ℂ := ∏ k ∈ Λ, if k = i ∨ k = j then 1 else Env i j k a c b d
def PsiL (Λ : Finset Site) : (Λ → Fin NM) → ℂ := Psi (fun i s => amp i.1.2 s) fun i j a b => Th i j a b
def UT (p : ℕ) (G : ℕ → ℕ → ℂ) (s t : ℕ) : ℂ := ∑ a ∈ R2 NM, cx (ku p a.1 a.2 s t) * G a.1 a.2
def TU (p : ℕ) (G : ℕ → ℕ → ℂ) (a c : ℕ) : ℂ := ∑ s ∈ R2 NM, cx (ku p a c s.1 s.2) * G s.1 s.2
lemma cx_TU (p a c) (f : ℕ → ℕ → ℕ → ℝ) : cx (fun r => ∑ s ∈ range NM, ∑ t ∈ range NM, cm (ku p a c s t 0) (ku p a c s t 1) (f s t 0) (f s t 1) r) = TU p (fun s t => cx (f s t)) a c := by
  simp only [cx_sum, cx_cm, TU, sum_product]; /-> ⊢ ∑ x ∈ range NM, ∑ x_1 ∈ range NM, { re := ku p a c x x_1 0, im := ku p a c x x_1 1 } * { re := f x x_1 0, im := f x x_1 1 } = ∑ x ∈ range NM, ∑ x_1 ∈ range NM, cx (ku p a c x x_1) * cx (f x x_1) -/ rfl
def Rho (Λ : Finset Site) (i j : Λ) (ρ : ℕ → ℕ → ℕ → ℕ → ℂ) := ∀ G : ℕ → ℕ → ℕ → ℕ → ℂ,
  RR (PsiL Λ) {i, j} (fun s t => UT i.1.2 (fun a c => UT j.1.2 (G a c) (s j) (t j)) (s i) (t i)) = ∑ a ∈ R2 NM, ∑ b ∈ R2 NM, ρ a.1 a.2 b.1 b.2 * G a.1 a.2 b.1 b.2
def Rel2 (e : ℕ) (i j : Site) := e < NP ∧ eP e = i.2 ∧ eQ e = j.2 ∧ ez e 0 < 5 ∧ ez e 1 < 5 ∧ j.1.1 = i.1.1 + ez e 0 - 2 ∧ j.1.2 = i.1.2 + ez e 1 - 2
lemma site_ext (i j : Site) : i = j ↔ i.1.1 = j.1.1 ∧ i.1.2 = j.1.2 ∧ i.2.val = j.2.val := by simp [Prod.ext_iff, Fin.ext_iff, and_assoc]
lemma ix_lt (z) : ix z < 11 := by unfold ix; /-> ⊢ min (z + 5).toNat 10 < 11 -/ omega

lemma cx_go (p q x y a c b d n u v u2 v2) : cx (go p q x y a c b d n u v u2 v2) = ⟨u, v⟩ * ⟨u2, v2⟩ * ∏ k ∈ range n, if sk p q x y k = 0 then 1 else cx (envn p q x y a c b d k) := by
  induction n generalizing u v u2 v2 with
  --> ⊢ cx (go p q x y a c b d 0 u v u2 v2) = … * ∏ k ∈ range 0, …
  | zero => rw [funext (go.eq_1 p q x y a c b d _ u v u2 v2)]; /-> ⊢ (cx fun x_1 => if 0 = 0 then cm u v u2 v2 x_1 else if sk p q x y (0 - 1) = 0 then go p q x y a c b d (0 - 1) u v u2 v2 x_1 else go p q x y a c b d (0 - 1) (cm u v u2 v2 0) (cm u v u2 v2 1) (envn p q x y a c b d (0 - 1) 0) (envn p q x y a c b d (0 - 1) 1) x_1) = … -/ simp [cx_cm]
  | succ n ih =>
    --> ih : ∀ (u v u2 v2 : ℝ), cx (go p q x y a c b d n u v u2 v2) = { re := u, im := v } * { re := u2, im := v2 } * ∏ k ∈ range n, if sk p q x y k = 0 then 1 else cx (envn p q x y a c b d k)
    --> ⊢ cx (go p q x y a c b d (n + 1) u v u2 v2) = … * ∏ k ∈ range (n + 1), …
    rw [funext (go.eq_1 p q x y a c b d _ u v u2 v2), prod_range_succ_comm]
    by_cases h : sk p q x y n = 0 <;> simp [h, ih]
    --> h : ¬sk p q x y n = 0
    --> ⊢ ({ re := cm u v u2 v2 0, im := cm u v u2 v2 1 } * { re := envn p q x y a c b d n 0, im := envn p q x y a c b d n 1 } * ∏ k ∈ range n, …) = { re := u, im := v } * { re := u2, im := v2 } * (cx (envn p q x y a c b d n) * ∏ k ∈ range n, if sk p q x y k = 0 then 1 else cx (envn p q x y a c b d k))
    rw [← cx_cm u v u2 v2, mul_assoc]; /-> ⊢ … * (… * …) = cx (cm u v u2 v2) * … -/ rfl

variable (H : Fa2)
include H
lemma amp1 (p : Fin NS) : ∑ s : Fin NM, (amp p s : ℂ) ^ 2 = 1 := by
  have h := (H.am p p.2).1
  --> h : 0 < ∑ t ∈ range NM, am (↑p) t ^ 2
  norm_cast; rw [← sum_range fun s => amp p s ^ 2]; /-> ⊢ ∑ i ∈ range NM, amp (↑p) i ^ 2 = 1 -/ simp [amp, div_pow, Real.sq_sqrt h.le, ← sum_div, h.ne']
lemma Th_symm (i j) (a b : Fin NM) : Th i j a b = Th j i b a := by
  rw [Th, ((H.th _ i.2.2 _ j.2.2 _ (ix_lt _) _ (ix_lt _)).2 a a.2 b b.2).1, Th]; /-> ⊢ th (↑j.2) (↑i.2) (10 - ix (j.1.1 - i.1.1)) (10 - ix (j.1.2 - i.1.2)) ↑b ↑a = th (↑j.2) (↑i.2) (ix (i.1.1 - j.1.1)) (ix (i.1.2 - j.1.2)) ↑b ↑a -/ congr 1 <;> unfold ix <;> omega
lemma Th_zero {i j} (h : Fl i j = 0) (a b : Fin NM) : Th i j a b = 0 :=
  ((H.th _ i.2.2 _ j.2.2 _ (ix_lt _) _ (ix_lt _)).2 a a.2 b b.2).2.resolve_left (· h)
lemma Th_self (i) (a b : Fin NM) : Th i i a b = 0 := by simpa [Th, ix] using (H.am _ i.2.2).2.2.2 a a.2 b b.2
lemma Fl_self (i) : Fl i i ≠ 0 := by simpa [Fl, ix] using (H.am _ i.2.2).2.1
lemma Fl_rng {i k} (h : Fl i k ≠ 0) : (k.1.1 - i.1.1).natAbs ≤ 1 ∧ (k.1.2 - i.1.2).natAbs ≤ 1 := by
  have := (H.th _ i.2.2 _ k.2.2 _ (ix_lt _) _ (ix_lt _)).1.resolve_left h
  --> this : 4 ≤ ix (k.1.1 - i.1.1) ∧ ix (k.1.1 - i.1.1) ≤ 6 ∧ 4 ≤ ix (k.1.2 - i.1.2) ∧ ix (k.1.2 - i.1.2) ≤ 6
  unfold ix at this; /-> this : 4 ≤ min (k.1.1 - i.1.1 + 5).toNat 10 ∧ min (k.1.1 - i.1.1 + 5).toNat 10 ≤ 6 ∧ 4 ≤ min (k.1.2 - i.1.2 + 5).toNat 10 ∧ min (k.1.2 - i.1.2 + 5).toNat 10 ≤ 6 -/ omega
lemma Fl_far {i j} (h : ¬Near i j) (k) : Fl i k = 0 ∨ Fl j k = 0 := by
  by_contra! n
  --> n : Fl i k ≠ 0 ∧ Fl j k ≠ 0  ⊢ False
  have a := Fl_rng H n.1; have b := Fl_rng H n.2
  --> a : (k.1.1 - i.1.1).natAbs ≤ 1 ∧ (k.1.2 - i.1.2).natAbs ≤ 1
  --> b : (k.1.1 - j.1.1).natAbs ≤ 1 ∧ (k.1.2 - j.1.2).natAbs ≤ 1
  refine h ⟨j.2, _, ?_, _, ?_, ?_, ((H.fl _ i.2.2 _ j.2.2 _ k.2.2 _ (ix_lt _) _ (ix_lt _) _ (ix_lt _) _ (ix_lt _)).resolve_left n.1).resolve_left n.2⟩
  --> ⊢ ix (k.1.1 - i.1.1) + 2 - ix (k.1.1 - j.1.1) < 5
  all_goals simp only [ix, site_ext, nb, and_true]; omega
lemma Env_one {i j k} (h : Fl i k = 0 ∧ Fl j k = 0) (a c b d : Fin NM) : Env i j k a c b d = 1 := by
  simp [Env, Th_zero H h.1, Th_zero H h.2, amp1 H]

lemma EP_far (Λ) {i j} (h : ¬Near i j) (a c b d : Fin NM) : EP Λ i j a c b d = EP Λ i i a c a a * EP Λ j j b d b b := by
  simp only [EP, ← prod_mul_distrib]; refine prod_congr rfl fun k _ => ?_
  --> k : Site;  x✝ : k ∈ Λ
  --> ⊢ (if k = i ∨ k = j then 1 else Env i j k ↑a ↑c ↑b ↑d) = (if k = i ∨ k = i then 1 else Env i i k ↑a ↑c ↑a ↑a) * if k = j ∨ k = j then 1 else Env j j k ↑b ↑d ↑b ↑b
  rcases Fl_far H h k with e | e
  --> e : Fl i k = 0
  · have : k ≠ i := fun x => Fl_self H i (x ▸ e)
    simp [this, Env, Th_zero H e, amp1 H]
  --> e : Fl j k = 0
  · have : k ≠ j := fun x => Fl_self H j (x ▸ e)
    simp [this, Env, Th_zero H e, amp1 H]

lemma EP_near {Λ} {i j : Site} (D : Deep Λ i) {x y : ℕ} (hx : x < 5) (hy : y < 5) (e1 : j.1.1 = i.1.1 + x - 2) (e2 : j.1.2 = i.1.2 + y - 2) (a c b d : Fin NM) :
    (∏ k ∈ range (49 * NS), if sk i.2 j.2 x y k = 0 then 1 else cx (envn i.2 j.2 x y a c b d k)) = EP Λ i j a c b d := by
  let f (n : Fin (49 * NS)) : Site := ((i.1.1 + (n.1 % 7 : ℕ) - 3, i.1.2 + (n.1 / 7 % 7 : ℕ) - 3), ⟨n.1 / 49, by omega⟩)
  rw [prod_range]
  --> ⊢ (∏ i_1, if sk (↑i.2) (↑j.2) x y ↑i_1 = 0 then 1 else cx (envn (↑i.2) (↑j.2) x y ↑a ↑c ↑b ↑d ↑i_1)) = EP Λ i j ↑a ↑c ↑b ↑d
  refine prod_of_injOn f (fun n _ m _ h => by simp only [site_ext, f] at h; omega) (fun n _ => D _ (by simp only [f]; omega) (by simp only [f]; /-> n : Fin (49 * NS);  x✝ : n ∈ ↑univ  ⊢ (i.1.2 + ↑(↑n / 7 % 7) - 3 - i.1.2).natAbs ≤ 3 -/ omega))
    (fun k _ h => ?_) fun n _ => ?_
  --> k : Site;  x✝ : k ∈ Λ;  h : k ∉ f '' ↑univ
  --> ⊢ (if k = i ∨ k = j then 1 else Env i j k ↑a ↑c ↑b ↑d) = 1
  · rw [Env_one H, ite_self]
    --> ⊢ Fl i k = 0 ∧ Fl j k = 0
    constructor <;> by_contra n <;> have := Fl_rng H n <;>
      exact h ⟨⟨49 * k.2 + 7 * (k.1.2 - i.1.2 + 3).toNat + (k.1.1 - i.1.1 + 3).toNat, by omega⟩, mem_univ _, by simp only [site_ext, f]; omega⟩
  --> n : Fin (49 * NS);  x✝ : n ∈ univ
  --> ⊢ (if sk (↑i.2) (↑j.2) x y ↑n = 0 then 1 else cx (envn (↑i.2) (↑j.2) x y ↑a ↑c ↑b ↑d ↑n)) = if f n = i ∨ f n = j then 1 else Env i j (f n) ↑a ↑c ↑b ↑d
  have z : ix ((f n).1.1 - i.1.1) = n % 7 + 2 ∧ ix ((f n).1.2 - i.1.2) = n / 7 % 7 + 2 ∧ ix ((f n).1.1 - j.1.1) = n % 7 + 4 - x ∧ ix ((f n).1.2 - j.1.2) = n / 7 % 7 + 4 - y ∧ (f n).2.1 = n / 49 := by
    simp only [ix, f, and_true]; /-> ⊢ min (i.1.1 + ↑(↑n % 7) - 3 - i.1.1 + 5).toNat 10 = ↑n % 7 + 2 ∧ min (i.1.2 + ↑(↑n / 7 % 7) - 3 - i.1.2 + 5).toNat 10 = ↑n / 7 % 7 + 2 ∧ min (i.1.1 + ↑(↑n % 7) - 3 - j.1.1 + 5).toNat 10 = ↑n % 7 + 4 - x ∧ min (i.1.2 + ↑(↑n / 7 % 7) - 3 - j.1.2 + 5).toNat 10 = ↑n / 7 % 7 + 4 - y -/ omega
  have : sk i.2 j.2 x y n = 0 ↔ (f n = i ∨ f n = j) ∨ Fl i (f n) = 0 ∧ Fl j (f n) = 0 := by
    simp only [sk, ite_eq_left_iff, one_ne_zero, imp_false, not_not, Fl, z]
    --> ⊢ (↑n % 7 = 3 ∧ ↑n / 7 % 7 = 3 ∧ ↑n / 49 = ↑i.2 ∨ ↑n % 7 = x + 1 ∧ ↑n / 7 % 7 = y + 1 ∧ ↑n / 49 = ↑j.2) ∨ fl (↑i.2) (↑n / 49) (↑n % 7 + 2) (↑n / 7 % 7 + 2) = 0 ∧ fl (↑j.2) (↑n / 49) (↑n % 7 + 4 - x) (↑n / 7 % 7 + 4 - y) = 0 ↔ (f n = i ∨ f n = j) ∨ fl (↑i.2) (↑n / 49) (↑n % 7 + 2) (↑n / 7 % 7 + 2) = 0 ∧ fl (↑j.2) (↑n / 49) (↑n % 7 + 4 - x) (↑n / 7 % 7 + 4 - y) = 0
    refine or_congr_left ?_; simp only [site_ext, f]; /-> ⊢ … ∨ … ↔ i.1.1 + ↑(↑n % 7) - 3 = i.1.1 ∧ i.1.2 + ↑(↑n / 7 % 7) - 3 = i.1.2 ∧ ↑n / 49 = ↑i.2 ∨ i.1.1 + ↑(↑n % 7) - 3 = j.1.1 ∧ i.1.2 + ↑(↑n / 7 % 7) - 3 = j.1.2 ∧ ↑n / 49 = ↑j.2 -/ omega
  simp only [this]
  --> ⊢ (if (f n = i ∨ f n = j) ∨ Fl i (f n) = 0 ∧ Fl j (f n) = 0 then 1 else …) = …
  by_cases h : f n = i ∨ f n = j
  --> h : f n = i ∨ f n = j
  · simp [h]
  --> h : ¬(f n = i ∨ f n = j)
  by_cases k : Fl i (f n) = 0 ∧ Fl j (f n) = 0
  --> k : Fl i (f n) = 0 ∧ Fl j (f n) = 0
  · simp [k, Env_one H k]
  --> k : ¬(Fl i (f n) = 0 ∧ Fl j (f n) = 0)
  rw [if_neg (not_or.2 ⟨h, k⟩), if_neg h]; unfold envn env
  --> ⊢ (cx fun r => ∑ s ∈ range NM, cm (ph (↑i.2) (↑n / 49) (↑n % 7 + 2) (↑n / 7 % 7 + 2) (↑a) (↑c) s 0) (ph (↑i.2) (↑n / 49) (↑n % 7 + 2) (↑n / 7 % 7 + 2) (↑a) (↑c) s 1) (ph (↑j.2) (↑n / 49) (↑n % 7 + 4 - x) (↑n / 7 % 7 + 4 - y) (↑b) (↑d) s 0) (ph (↑j.2) (↑n / 49) (↑n % 7 + 4 - x) (↑n / 7 % 7 + 4 - y) (↑b) (↑d) s 1) r) = Env i j (f n) ↑a ↑c ↑b ↑d
  rw [cx_sum, sum_range]; refine sum_congr rfl fun s _ => ?_
  --> s : Fin NM;  x✝ : s ∈ univ
  --> ⊢ cx (cm (ph (↑i.2) (↑n / 49) (↑n % 7 + 2) (↑n / 7 % 7 + 2) (↑a) (↑c) (↑s) 0) (ph (↑i.2) (↑n / 49) (↑n % 7 + 2) (↑n / 7 % 7 + 2) (↑a) (↑c) (↑s) 1) (ph (↑j.2) (↑n / 49) (↑n % 7 + 4 - x) (↑n / 7 % 7 + 4 - y) (↑b) (↑d) (↑s) 0) (ph (↑j.2) (↑n / 49) (↑n % 7 + 4 - x) (↑n / 7 % 7 + 4 - y) (↑b) (↑d) (↑s) 1)) = ↑(amp ↑(f n).2 ↑s) ^ 2 * cis (Th i (f n) ↑c ↑s - Th i (f n) ↑a ↑s + (Th j (f n) ↑d ↑s - Th j (f n) ↑b ↑s))
  refine (cx_cm ..).trans ((congrArg₂ _ (cx_pol ..) (cx_pol ..)).trans ?_)
  --> ⊢ ↑(amp (↑n / 49) ↑s) * cis (th (↑i.2) (↑n / 49) (↑n % 7 + 2) (↑n / 7 % 7 + 2) ↑c ↑s - th (↑i.2) (↑n / 49) (↑n % 7 + 2) (↑n / 7 % 7 + 2) ↑a ↑s) * (↑(amp (↑n / 49) ↑s) * cis (th (↑j.2) (↑n / 49) (↑n % 7 + 4 - x) (↑n / 7 % 7 + 4 - y) ↑d ↑s - th (↑j.2) (↑n / 49) (↑n % 7 + 4 - x) (↑n / 7 % 7 + 4 - y) ↑b ↑s)) = …
  simp only [Th, z, cis_add]; /-> ⊢ … = ↑(amp (↑n / 49) ↑s) ^ 2 * (cis (th (↑i.2) (↑n / 49) (↑n % 7 + 2) (↑n / 7 % 7 + 2) ↑c ↑s - th (↑i.2) (↑n / 49) (↑n % 7 + 2) (↑n / 7 % 7 + 2) ↑a ↑s) * cis (th (↑j.2) (↑n / 49) (↑n % 7 + 4 - x) (↑n / 7 % 7 + 4 - y) ↑d ↑s - th (↑j.2) (↑n / 49) (↑n % 7 + 4 - x) (↑n / 7 % 7 + 4 - y) ↑b ↑s)) -/ ring

variable {Λ : Finset Site}
lemma rdm_S (S : Finset Λ) (a c : Λ → Fin NM) : RR (PsiL Λ) S (fun s t => if ∀ i ∈ S, s i = a i ∧ t i = c i then 1 else 0) =
    cis ((∑ i ∈ S, ∑ j ∈ S, (Th i j (c i) (c j) - Th i j (a i) (a j))) / 2) * (∏ k ∈ S, (amp k.1.2 (a k) * amp k.1.2 (c k) : ℂ)) *
    ∏ k, if k ∈ S then 1 else ∑ x : Fin NM, (amp k.1.2 x : ℂ) ^ 2 * cis (∑ i ∈ S, (Th i k (c i) x - Th i k (a i) x)) := by
  rw [PsiL, Psi_rdm _ _ (fun i j a b => Th_symm H i.1 j.1 a b), mul_assoc, ← Fintype.prod_ite_mem S, ← prod_mul_distrib]
  --> ⊢ (… * ∏ k, if k ∈ S then … else …) = cis ((∑ i ∈ S, ∑ j ∈ S, (Th ↑i ↑j ↑(c i) ↑(c j) - Th ↑i ↑j ↑(a i) ↑(a j))) / 2) * ∏ x, (if x ∈ S then ↑(amp ↑(↑x).2 ↑(a x)) * ↑(amp ↑(↑x).2 ↑(c x)) else 1) * if x ∈ S then 1 else ∑ x_1, ↑(amp ↑(↑x).2 ↑x_1) ^ 2 * cis (∑ i ∈ S, (Th ↑i ↑x ↑(c i) ↑x_1 - Th ↑i ↑x ↑(a i) ↑x_1))
  congr 1; /-> ⊢ (∏ k, if k ∈ S then ↑(amp ↑(↑k).2 ↑(a k)) * ↑(amp ↑(↑k).2 ↑(c k)) else ∑ x, ↑(amp ↑(↑k).2 ↑x) ^ 2 * cis (∑ i ∈ S, (Th ↑i ↑k ↑(c i) ↑x - Th ↑i ↑k ↑(a i) ↑x))) = ∏ x, (if x ∈ S then ↑(amp ↑(↑x).2 ↑(a x)) * ↑(amp ↑(↑x).2 ↑(c x)) else 1) * if x ∈ S then 1 else ∑ x_1, ↑(amp ↑(↑x).2 ↑x_1) ^ 2 * cis (∑ i ∈ S, (Th ↑i ↑x ↑(c i) ↑x_1 - Th ↑i ↑x ↑(a i) ↑x_1)) -/ exact prod_congr rfl fun k _ => by split_ifs <;> simp
lemma rdm0 : RR (PsiL Λ) ∅ (fun _ _ => 1) = 1 := by
  simpa [amp1 H] using rdm_S H (Λ := Λ) ∅ (fun _ => ⟨0, H.g.1⟩) fun _ => ⟨0, H.g.1⟩
lemma cx_r1s {i : Site} (D : Deep Λ i) (a c : Fin NM) : cx (r1s i.2 a c) = amp i.2 a * amp i.2 c * EP Λ i i a c a a := by
  unfold r1s; rw [cx_go, EP_near H D (by omega) (by omega) (by omega) (by omega)]; /-> ⊢ { re := amp ↑i.2 ↑a, im := 0 } * { re := amp ↑i.2 ↑c, im := 0 } * EP Λ i i ↑a ↑c ↑a ↑a = … -/ rfl
lemma rdm1 {i : Λ} (D : Deep Λ i) (G) : RR (PsiL Λ) {i} (fun s t => UT i.1.2 G (s i) (t i)) = ∑ a ∈ R2 NM, cx (r1 i.1.2 a.1 a.2) * G a.1 a.2 := by
  trans ∑ s ∈ R2 NM, UT i.1.2 G s.1 s.2 * cx (r1s i.1.2 s.1 s.2)
  --> ⊢ … = ∑ s ∈ R2 NM, UT (↑(↑i).2) G s.1 s.2 * cx (r1s (↑(↑i).2) s.1 s.2)
  · rw [RR1 _ _ fun s t : Fin NM => UT i.1.2 G s t]; simp only [sum_product, sum_range]; congr! 3 with a _ c
    --> a : Fin NM;  a✝¹ : a ∈ univ;  c : Fin NM;  a✝ : c ∈ univ
    --> ⊢ (RR (PsiL Λ) {i} fun s t => if s i = a ∧ t i = c then 1 else 0) = cx (r1s ↑(↑i).2 ↑a ↑c)
    rw [cx_r1s H D, EP, ← prod_coe_sort]
    --> ⊢ … = ↑(amp ↑(↑i).2 ↑a) * ↑(amp ↑(↑i).2 ↑c) * ∏ i_1, if ↑i_1 = ↑i ∨ ↑i_1 = ↑i then 1 else Env ↑i ↑i ↑i_1 ↑a ↑c ↑a ↑a
    simpa [Th_self H, Env] using rdm_S H {i} (fun _ => a) fun _ => c
  --> ⊢ ∑ s ∈ R2 NM, UT (↑(↑i).2) G s.1 s.2 * cx (r1s (↑(↑i).2) s.1 s.2) = …
  · unfold r1; simp only [cx_TU, UT, TU, sum_mul]; rw [sum_comm]; /-> ⊢ ∑ y ∈ R2 NM, ∑ x ∈ R2 NM, cx (ku (↑(↑i).2) y.1 y.2 x.1 x.2) * G y.1 y.2 * cx (r1s (↑(↑i).2) x.1 x.2) = ∑ x ∈ R2 NM, ∑ i_1 ∈ R2 NM, cx (ku (↑(↑i).2) x.1 x.2 i_1.1 i_1.2) * cx (r1s (↑(↑i).2) i_1.1 i_1.2) * G x.1 x.2 -/ simp only [mul_right_comm]
lemma rdm2 {i j : Λ} (n : i ≠ j) (ρ : ℕ → ℕ → ℕ → ℕ → ℂ)
    (h : ∀ a c b d : Fin NM, ρ a c b d = cis (Th i j c d - Th i j a b) * (amp i.1.2 a * amp i.1.2 c * (amp j.1.2 b * amp j.1.2 d) : ℝ) * EP Λ i j a c b d) :
    Rho Λ i j fun a c b d => TU i.1.2 (fun s t => TU j.1.2 (ρ s t) b d) a c := fun G => by
  --> ⊢ (RR (PsiL Λ) {i, j} fun s t => UT (↑(↑i).2) (fun a c => UT (↑(↑j).2) (G a c) ↑(s j) ↑(t j)) ↑(s i) ↑(t i)) = ∑ a ∈ R2 NM, ∑ b ∈ R2 NM, (fun a c b d => TU (↑(↑i).2) (fun s t => TU (↑(↑j).2) (ρ s t) b d) a c) a.1 a.2 b.1 b.2 * G a.1 a.2 b.1 b.2
  trans ∑ s ∈ R2 NM, ∑ t ∈ R2 NM, UT i.1.2 (fun a c => UT j.1.2 (G a c) t.1 t.2) s.1 s.2 * ρ s.1 s.2 t.1 t.2
  --> ⊢ … = ∑ s ∈ R2 NM, ∑ t ∈ R2 NM, UT (↑(↑i).2) (fun a c => UT (↑(↑j).2) (G a c) t.1 t.2) s.1 s.2 * ρ s.1 s.2 t.1 t.2
  · rw [RR2 _ _ _ fun s t u v : Fin NM => UT i.1.2 (fun a c => UT j.1.2 (G a c) u v) s t]; simp only [sum_product, sum_range]; congr! 5 with a _ c _ b _ d
    --> a : Fin NM;  a✝³ : a ∈ univ;  c : Fin NM;  a✝² : c ∈ univ;  b : Fin NM;  a✝¹ : b ∈ univ;  d : Fin NM
    --> a✝ : d ∈ univ
    --> ⊢ (RR (PsiL Λ) {i, j} fun s t => if (s i = a ∧ t i = c) ∧ s j = b ∧ t j = d then 1 else 0) = ρ ↑a ↑c ↑b ↑d
    have := rdm_S H {i, j} (fun k => if k = i then a else b) fun k => if k = i then c else d
    simp only [sum_pair n, prod_pair n] at this
    rw [h, EP, ← prod_coe_sort]
    --> ⊢ … = cis (Th ↑i ↑j ↑c ↑d - Th ↑i ↑j ↑a ↑b) * ↑(amp ↑(↑i).2 ↑a * amp ↑(↑i).2 ↑c * (amp ↑(↑j).2 ↑b * amp ↑(↑j).2 ↑d)) * ∏ i_1, if ↑i_1 = ↑i ∨ ↑i_1 = ↑j then 1 else Env ↑i ↑j ↑i_1 ↑a ↑c ↑b ↑d
    simpa [n.symm, Th_self H, Th_symm H j i, Env] using this
  --> ⊢ ∑ s ∈ R2 NM, ∑ t ∈ R2 NM, UT (↑(↑i).2) (fun a c => UT (↑(↑j).2) (G a c) t.1 t.2) s.1 s.2 * ρ s.1 s.2 t.1 t.2 = …
  · simp only [UT, TU, sum_mul, mul_sum]
    --> ⊢ ∑ x ∈ R2 NM, ∑ x_1 ∈ R2 NM, ∑ x_2 ∈ R2 NM, ∑ i_1 ∈ R2 NM, cx (ku (↑(↑i).2) x_2.1 x_2.2 x.1 x.2) * (cx (ku (↑(↑j).2) i_1.1 i_1.2 x_1.1 x_1.2) * G x_2.1 x_2.2 i_1.1 i_1.2) * ρ x.1 x.2 x_1.1 x_1.2 = ∑ x ∈ R2 NM, ∑ x_1 ∈ R2 NM, ∑ x_2 ∈ R2 NM, ∑ i_1 ∈ R2 NM, cx (ku (↑(↑i).2) x.1 x.2 x_2.1 x_2.2) * (cx (ku (↑(↑j).2) x_1.1 x_1.2 i_1.1 i_1.2) * ρ x_2.1 x_2.2 i_1.1 i_1.2) * G x.1 x.2 x_1.1 x_1.2
    simp only [← sum_product' (R2 NM) (R2 NM)]
    --> ⊢ ∑ x ∈ R2 NM ×ˢ R2 NM, ∑ x_1 ∈ R2 NM ×ˢ R2 NM, cx (ku (↑(↑i).2) x_1.1.1 x_1.1.2 x.1.1 x.1.2) * (cx (ku (↑(↑j).2) x_1.2.1 x_1.2.2 x.2.1 x.2.2) * G x_1.1.1 x_1.1.2 x_1.2.1 x_1.2.2) * ρ x.1.1 x.1.2 x.2.1 x.2.2 = ∑ x ∈ R2 NM ×ˢ R2 NM, ∑ x_1 ∈ R2 NM ×ˢ R2 NM, cx (ku (↑(↑i).2) x.1.1 x.1.2 x_1.1.1 x_1.1.2) * (cx (ku (↑(↑j).2) x.2.1 x.2.2 x_1.2.1 x_1.2.2) * ρ x_1.1.1 x_1.1.2 x_1.2.1 x_1.2.2) * G x.1.1 x.1.2 x.2.1 x.2.2
    rw [sum_comm]; congr! 2; ring
lemma rho_near {i j : Λ} (n : i ≠ j) (D : Deep Λ i) {e} (r : Rel2 e i j) : Rho Λ i j fun a c b d => cx (r2 e a c b d) := by
  obtain ⟨_, p, q, x, y, e1, e2⟩ := r
  --> left✝ : e < NP;  p : eP e = ↑(↑i).2;  q : eQ e = ↑(↑j).2;  x : ez e 0 < 5;  y : ez e 1 < 5
  --> e1 : (↑j).1.1 = (↑i).1.1 + ↑(ez e 0) - 2;  e2 : (↑j).1.2 = (↑i).1.2 + ↑(ez e 1) - 2
  have k (a c b d) : cx (r2 e a c b d) = TU (eP e) (fun s t => TU (eQ e) (fun u v => cx (r2s e s t u v)) b d) a c := by
    simp only [← cx_TU]; /-> ⊢ cx (r2 e a c b d) = cx fun r => ∑ s ∈ range NM, ∑ t ∈ range NM, cm (ku (eP e) a c s t 0) (ku (eP e) a c s t 1) (∑ s_1 ∈ range NM, ∑ t_1 ∈ range NM, cm (ku (eQ e) b d s_1 t_1 0) (ku (eQ e) b d s_1 t_1 1) (r2s e s t s_1 t_1 0) (r2s e s t s_1 t_1 1) 0) (∑ s_1 ∈ range NM, ∑ t_1 ∈ range NM, cm (ku (eQ e) b d s_1 t_1 0) (ku (eQ e) b d s_1 t_1 1) (r2s e s t s_1 t_1 0) (r2s e s t s_1 t_1 1) 1) r -/ rfl
  simp only [k, p, q]
  --> ⊢ Rho Λ i j fun a c b d => TU (↑(↑i).2) (fun s t => TU (↑(↑j).2) (fun u v => cx (r2s e s t u v)) b d) a c
  refine rdm2 H n _ fun a c b d => ?_
  --> a c b d : Fin NM
  --> ⊢ cx (r2s e ↑a ↑c ↑b ↑d) = cis (Th ↑i ↑j ↑c ↑d - Th ↑i ↑j ↑a ↑b) * ↑(amp ↑(↑i).2 ↑a * amp ↑(↑i).2 ↑c * (amp ↑(↑j).2 ↑b * amp ↑(↑j).2 ↑d)) * EP Λ ↑i ↑j ↑a ↑c ↑b ↑d
  unfold r2s; rw [cx_go, p, q, EP_near H D x y e1 e2, ← cis_eq, Th, show ix (j.1.1.1 - i.1.1.1) = ez e 0 + 3 by unfold ix; omega, show ix (j.1.1.2 - i.1.1.2) = ez e 1 + 3 by unfold ix; omega]; /-> ⊢ cis (th (↑(↑i).2) (↑(↑j).2) (ez e 0 + 3) (ez e 1 + 3) ↑c ↑d - th (↑(↑i).2) (↑(↑j).2) (ez e 0 + 3) (ez e 1 + 3) ↑a ↑b) * { re := amp ↑(↑i).2 ↑a * amp ↑(↑i).2 ↑c * (amp ↑(↑j).2 ↑b * amp ↑(↑j).2 ↑d), im := 0 } * EP Λ ↑i ↑j ↑a ↑c ↑b ↑d = cis (th (↑(↑i).2) (↑(↑j).2) (ez e 0 + 3) (ez e 1 + 3) ↑c ↑d - th (↑(↑i).2) (↑(↑j).2) (ez e 0 + 3) (ez e 1 + 3) ↑a ↑b) * … * EP Λ ↑i ↑j ↑a ↑c ↑b ↑d -/ rfl
lemma rho_far {i j : Λ} (n : i ≠ j) (D : Deep Λ i) (D' : Deep Λ j) (h : ¬Near i j) : Rho Λ i j fun a c b d => cx (r1 i.1.2 a c) * cx (r1 j.1.2 b d) := by
  convert rdm2 H n (fun a c b d => cx (r1s i.1.2 a c) * cx (r1s j.1.2 b d)) fun a c b d => ?_ using 1
  --> ⊢ (fun a c b d => …) = fun a c b d => TU (↑(↑i).2) (fun s t => TU (↑(↑j).2) (fun b d => cx (r1s (↑(↑i).2) s t) * cx (r1s (↑(↑j).2) b d)) b d) a c
  · ext a c b d; unfold r1; simp only [cx_TU, TU]; rw [sum_mul]; simp only [mul_sum]; congr! 2; /-> a c b d : ℕ;  x✝¹ : ℕ × ℕ;  a✝¹ : x✝¹ ∈ R2 NM;  x✝ : ℕ × ℕ;  a✝ : x✝ ∈ R2 NM  ⊢ cx (ku (↑(↑i).2) a c x✝¹.1 x✝¹.2) * cx (r1s (↑(↑i).2) x✝¹.1 x✝¹.2) * (cx (ku (↑(↑j).2) b d x✝.1 x✝.2) * cx (r1s (↑(↑j).2) x✝.1 x✝.2)) = cx (ku (↑(↑i).2) a c x✝¹.1 x✝¹.2) * (cx (ku (↑(↑j).2) b d x✝.1 x✝.2) * (cx (r1s (↑(↑i).2) x✝¹.1 x✝¹.2) * cx (r1s (↑(↑j).2) x✝.1 x✝.2))) -/ ring
  --> a c b d : Fin NM
  --> ⊢ cx (r1s ↑(↑i).2 ↑a ↑c) * cx (r1s ↑(↑j).2 ↑b ↑d) = cis (Th ↑i ↑j ↑c ↑d - Th ↑i ↑j ↑a ↑b) * ↑(amp ↑(↑i).2 ↑a * amp ↑(↑i).2 ↑c * (amp ↑(↑j).2 ↑b * amp ↑(↑j).2 ↑d)) * EP Λ ↑i ↑j ↑a ↑c ↑b ↑d
  · simp [EP_far H Λ h, cx_r1s H D, cx_r1s H D', Th_zero H ((Fl_far H h j).resolve_right (Fl_self H _))]; /-> ⊢ ↑(amp ↑(↑i).2 ↑a) * ↑(amp ↑(↑i).2 ↑c) * EP Λ ↑i ↑i ↑a ↑c ↑a ↑a * (↑(amp ↑(↑j).2 ↑b) * ↑(amp ↑(↑j).2 ↑d) * EP Λ ↑j ↑j ↑b ↑d ↑b ↑b) = ↑(amp ↑(↑i).2 ↑a) * ↑(amp ↑(↑i).2 ↑c) * (↑(amp ↑(↑j).2 ↑b) * ↑(amp ↑(↑j).2 ↑d)) * (EP Λ ↑i ↑i ↑a ↑c ↑a ↑a * EP Λ ↑j ↑j ↑b ↑d ↑b ↑b) -/ ring

lemma near_rel (i : Site) (q : Fin NS) {x y} (hx : x < 5) (hy : y < 5) (h : nr i.2 q x y ≠ 0) (n : ¬(i.2.1 = q ∧ x = 2 ∧ y = 2)) :
    Rel2 (ni i.2 q x y) i (nb i q x y) ∨ Rel2 (ni i.2 q x y) (nb i q x y) i := by
  have := H.ni _ i.2.2 _ q.2 x hx y hy
  --> this : nr (↑i.2) (↑q) x y = 0 ∨ ↑i.2 = ↑q ∧ x = 2 ∧ y = 2 ∨ ni (↑i.2) (↑q) x y < NP ∧ (eP (ni (↑i.2) (↑q) x y) = ↑i.2 ∧ eQ (ni (↑i.2) (↑q) x y) = ↑q ∧ ez (ni (↑i.2) (↑q) x y) 0 = x ∧ ez (ni (↑i.2) (↑q) x y) 1 = y ∨ eP (ni (↑i.2) (↑q) x y) = ↑q ∧ eQ (ni (↑i.2) (↑q) x y) = ↑i.2 ∧ ez (ni (↑i.2) (↑q) x y) 0 + x = 4 ∧ ez (ni (↑i.2) (↑q) x y) 1 + y = 4)
  simp only [Rel2, nb]; omega

omit H in
lemma far_sum (i : Site) (f : Site → ℝ) (f0 : ∀ j, 0 ≤ f j) (B : Fin NS → ℝ) (hB : ∀ q, SB (fun z => f (i.1 + z, q)) (B q)) (G : Fin NS → ℕ → ℕ → ℝ)
    (G0 : ∀ q : Fin NS, ∀ x < 5, ∀ y < 5, nr i.2 q x y ≠ 0 → 0 ≤ G q x y) :
    ∃ F, SB F (∑ q : Fin NS, ((∑ x ∈ range 5, ∑ y ∈ range 5, if nr i.2 q x y ≠ 0 then G q x y else 0) + (B q - ∑ x ∈ R2 5, if nr i.2 q x.1 x.2 ≠ 0 then f (nb i q x.1 x.2) else 0))) ∧
    (∀ j, ¬Near i j → F j = f j) ∧ ∀ q : Fin NS, ∀ x < 5, ∀ y < 5, nr i.2 q x y ≠ 0 → F (nb i q x y) = G q x y := by
  let S := (univ ×ˢ R2 5).filter fun a : Fin NS × ℕ × ℕ => nr i.2 a.1 a.2.1 a.2.2 ≠ 0
  have mS (q x y) : (q, x, y) ∈ S ↔ (x < 5 ∧ y < 5) ∧ nr i.2 q x y ≠ 0 := by simp [S]
  let F (j) := f j + ∑ a ∈ S, if j = nb i a.1 a.2.1 a.2.2 then G a.1 a.2.1 a.2.2 - f j else 0
  have a (j) (h : ¬Near i j) : F j = f j := add_eq_left.2 (sum_eq_zero fun ⟨q, x, y⟩ m => if_neg fun e => by rw [mS] at m; /-> j : Site;  h : ¬Near i j;  x✝ : Fin NS × ℕ × ℕ;  q : Fin NS;  x y : ℕ;  m : (x < 5 ∧ y < 5) ∧ nr (↑i.2) (↑q) x y ≠ 0;  e : j = nb i (q, x, y).1 (q, x, y).2.1 (q, x, y).2.2  ⊢ False -/ exact h ⟨q, x, m.1.1, y, m.1.2, e, m.2⟩)
  have b (q : Fin NS) (x) (hx : x < 5) (y) (hy : y < 5) (h : nr i.2 q x y ≠ 0) : F (nb i q x y) = G q x y := by
    have e (a : Fin NS × ℕ × ℕ) : nb i q x y = nb i a.1 a.2.1 a.2.2 ↔ (q, x, y) = a := by simp [nb, Prod.ext_iff]; /-> ⊢ (x = a.2.1 ∧ y = a.2.2) ∧ q = a.1 ↔ q = a.1 ∧ x = a.2.1 ∧ y = a.2.2 -/ tauto
    simp [F, e, mS, hx, hy, h]
  have p (j) : 0 ≤ F j := by
    by_cases h : Near i j
    --> h : Near i j
    · obtain ⟨q, x, hx, y, hy, rfl, h⟩ := h; rw [b q x hx y hy h]; /-> q : Fin NS;  x : ℕ;  hx : x < 5;  y : ℕ;  hy : y < 5;  h : nr (↑i.2) (↑q) x y ≠ 0  ⊢ 0 ≤ G q x y -/ exact G0 q x hx y hy h
    --> h : ¬Near i j
    · rw [a j h]; /-> ⊢ 0 ≤ f j -/ exact f0 j
  refine ⟨F, fun T => ?_, a, b⟩
  --> T : Finset Site  ⊢ ∑ n ∈ T, F n ≤ ∑ q, …
  obtain ⟨U, hU⟩ : ∃ U : Finset Z2, T ∪ S.image (fun a => nb i a.1 a.2.1 a.2.2) ⊆ U ×ˢ univ := ⟨_, subset_product.trans (product_subset_product_right (subset_univ _))⟩
  refine (sum_le_sum_of_subset_of_nonneg (union_subset_left hU) fun j _ _ => p j).trans ?_
  --> ⊢ ∑ i ∈ U ×ˢ univ, F i ≤ …
  rw [sum_add_distrib, sum_comm, sum_congr (s₁ := S) rfl fun a ha => sum_ite_eq_of_mem' _ _ _ (union_subset_right hU (mem_image_of_mem _ ha)), sum_product_right]
  --> ⊢ ∑ y, ∑ x ∈ U, f (x, y) + ∑ a ∈ S, (G a.1 a.2.1 a.2.2 - f (nb i a.1 a.2.1 a.2.2)) ≤ …
  have := sum_le_sum (s := univ) fun q _ => (hB q).inj (g := fun z => f (z, q)) (· - i.1) sub_left_injective (by simp) U
  --> this : ∑ i, ∑ n ∈ U, (fun z => f (z, i)) n ≤ ∑ i, B i
  simp only [sum_sub_distrib, sum_add_distrib]; simp only [S, sum_filter, sum_product]; linarith
end
end

/-! ## Pair energies and overlaps -/
section
set_option maxHeartbeats 400000
noncomputable section
open MeasureTheory Finset Numerics ComplexConjugate ComplexOrder

def ps (x p : ℕ) (z : ℤ) : ℝ := org p x + LL x * z
abbrev px (i : Site) := ps 0 i.2 i.1.1
abbrev py (i : Site) := ps 1 i.2 i.1.2
def Ox (f : ℕ → ℕ → ℝ) (i : Site) (x : Space) := ∑ m ∈ R2 NW, f m.1 m.2 * g2 (px i + m.1) (py i + m.2) x
def chi (i : Site) (a : ℕ) (c : Fin 2) := Ox (co i.2 a c) i
def DD (i j : Site) (a d : ℕ) (x : Space) := ∑ c, chi i a c x * chi j d c x
def Ex (f : ℕ → ℕ → ℝ) (X Y : ℝ) (x : Space) := ∑ u ∈ R2 NQ, f u.1 u.2 * G2 (X + u.1) (Y + u.2) x
def Eb (i j : Site) (m l : ℕ × ℕ) := ev i.2 m.1 m.2 * ev j.2 l.1 l.2 * (ov (px j + l.1 - (px i + m.1)) * ov (py j + l.2 - (py i + m.2)))
def EE (i j : Site) (x : Space) := ∑ m ∈ R2 NW ×ˢ R2 NW, Eb i j m.1 m.2 * G2 (px i + m.1.1 + (px j + m.2.1)) (py i + m.1.2 + (py j + m.2.2)) x
def Sb (i j : Site) := ∑ m ∈ R2 NW ×ˢ R2 NW, Eb i j m.1 m.2
def BW (w : ℝ → ℝ → ℝ) (f g : ℕ → ℕ → ℝ) (X Y X' Y' : ℝ) := ∑ u ∈ R2 NQ, ∑ v ∈ R2 NQ, f u.1 u.2 * g v.1 v.2 * w (X' + v.1 - (X + u.1)) (Y' + v.2 - (Y + u.2))
lemma DD_symm (i j a d) : DD i j a d = DD j i d a := by ext; /-> x✝ : Space  ⊢ DD i j a d x✝ = DD j i d a x✝ -/ simp only [DD, mul_comm]
lemma ev_nn (p x y) : 0 ≤ ev p x y := by unfold ev; /-> ⊢ 0 ≤ ∑ a ∈ range NM, ∑ c ∈ range 2, |co p a c x y| -/ positivity
lemma ov_nn (z) : 0 ≤ ov z := (Real.exp_pos _).le
lemma Sb_nn (i j) : 0 ≤ Sb i j := sum_nonneg fun _ _ => mul_nonneg (mul_nonneg (ev_nn ..) (ev_nn ..)) (mul_nonneg (ov_nn _) (ov_nn _))
lemma Ker.bil {v w B} (g : Ker v w B) {α : Type} (s : Finset α) (f h a b c d : α → ℝ) :
    HasI (fun z : Space × Space => v (‖z.1 - z.2‖ ^ 2) * ((∑ u ∈ s, f u * G2 (a u) (b u) z.1) * ∑ u ∈ s, h u * G2 (c u) (d u) z.2)) (∑ u ∈ s, ∑ t ∈ s, f u * h t * w (c t - a u) (d t - b u)) :=
  (HasI.sum s fun u => HasI.sum s fun t => (g.i (a u) (b u) (c t) (d t)).mul (f u * h t)).cg (fun z => by rw [sum_mul_sum]; simp only [mul_sum]; congr! 2; ring) rfl
lemma Ker.ex {v w B} (g : Ker v w B) (f h X Y X' Y') : HasI (fun z : Space × Space => v (‖z.1 - z.2‖ ^ 2) * (Ex f X Y z.1 * Ex h X' Y' z.2)) (BW w f h X Y X' Y') := g.bil ..
lemma SB.sum {α β} {s : Finset β} {f : β → α → ℝ} {B c : β → ℝ} (h : ∀ b ∈ s, SB (f b) (B b)) (p : ∀ b, 0 ≤ c b) : SB (fun a => ∑ b ∈ s, c b * f b a) (∑ b ∈ s, c b * B b) := fun T => by
  --> ⊢ ∑ n ∈ T, (fun a => ∑ b ∈ s, c b * f b a) n ≤ ∑ b ∈ s, c b * B b
  rw [sum_comm]; /-> ⊢ ∑ y ∈ s, ∑ x ∈ T, c y * f y x ≤ ∑ b ∈ s, c b * B b -/ exact sum_le_sum fun b hb => by rw [← mul_sum]; /-> b : β;  hb : b ∈ s  ⊢ c b * ∑ i ∈ T, f b i ≤ c b * B b -/ exact mul_le_mul_of_nonneg_left (h b hb T) (p b)
lemma conv1 (F : ℕ → ℕ → ℝ) : (∑ u ∈ range NQ, ∑ m ∈ range NW, if m ≤ u ∧ u < m + NW then F m u else 0) = ∑ m ∈ range NW, ∑ l ∈ range NW, F m (m + l) := by
  rw [sum_comm]; refine rcongr fun m hm => ?_
  --> m : ℕ;  hm : m < NW
  --> ⊢ (∑ x ∈ range NQ, if m ≤ x ∧ x < m + NW then F m x else 0) = ∑ l ∈ range NW, F m (m + l)
  rw [← sum_filter, show {u ∈ range NQ | m ≤ u ∧ u < m + NW} = Ico m (m + NW) by ext; simp [NQ]; omega, sum_Ico_eq_sum_range]; /-> ⊢ ∑ k ∈ range (m + NW - m), F m (m + k) = ∑ l ∈ range NW, F m (m + l) -/ simp
lemma near_sub {α : Type} (s : Finset α) (c B : α → ℝ) (p : ℕ → ℕ → Prop) [DecidableRel p] (f g : α → ℕ → ℕ → ℝ) (h : ∀ a ∈ s, ∀ x y, f a x y = g a x y) :
    (∑ a ∈ s, c a * B a) - (∑ x ∈ R2 5, if p x.1 x.2 then ∑ a ∈ s, c a * g a x.1 x.2 else 0) = ∑ a ∈ s, c a * (B a - ∑ x ∈ range 5, ∑ y ∈ range 5, if p x y then f a x y else 0) := by
  simp only [← sum_product' (range 5), mul_sub, sum_sub_distrib, ← sum_filter (s := R2 5), mul_sum]
  --> ⊢ ∑ a ∈ s, c a * B a - ∑ a ∈ R2 5 with p a.1 a.2, ∑ a_1 ∈ s, c a_1 * g a_1 a.1 a.2 = ∑ x ∈ s, c x * B x - ∑ x ∈ s, ∑ i ∈ R2 5 with p i.1 i.2, c x * f x i.1 i.2
  rw [sum_comm]; congr! 4 with a ha; /-> a : α;  ha : a ∈ s;  x✝ : ℕ × ℕ;  a✝ : x✝ ∈ {a ∈ R2 5 | p a.1 a.2}  ⊢ g a x✝.1 x✝.2 = f a x✝.1 x✝.2 -/ rw [h a ha]
def phi1 {Λ : Finset Site} (a : Λ × Fin NM) (c : Fin 2) (x : Space) : ℂ := ∑ b ∈ range NM, cx (un a.1.1.2 b a.2) * chi a.1 b c x
def PP {Λ : Finset Site} (i j : Λ) (z : Space × Space) := (P2 (PsiL Λ) phi1 i j z.1 z.2).re
lemma ip_sum (u v : ℕ → ℂ) (f g : ℕ → Fin 2 → Space → ℝ) (x) : ip (fun c x => ∑ b ∈ range NM, u b * f b c x) (fun c x => ∑ b ∈ range NM, v b * g b c x) x =
    ∑ a ∈ R2 NM, conj (u a.1) * v a.2 * (∑ c, f a.1 c x * g a.2 c x : ℝ) := by
  simp only [ip, map_sum, sum_mul_sum, ← sum_product' (range NM)]
  --> ⊢ ∑ x_1, ∑ x_2 ∈ range NM ×ˢ range NM, (starRingEnd ℂ) (u x_2.1 * ↑(f x_2.1 x_1 x)) * (v x_2.2 * ↑(g x_2.2 x_1 x)) = …
  rw [sum_comm]; congr! 1; simp; /-> x✝ : ℕ × ℕ;  a✝ : x✝ ∈ R2 NM  ⊢ (starRingEnd ℂ) (u x✝.1) * ↑(f x✝.1 0 x) * (v x✝.2 * ↑(g x✝.2 0 x)) + (starRingEnd ℂ) (u x✝.1) * ↑(f x✝.1 1 x) * (v x✝.2 * ↑(g x✝.2 1 x)) = (starRingEnd ℂ) (u x✝.1) * v x✝.2 * (↑(f x✝.1 0 x) * ↑(g x✝.2 0 x) + ↑(f x✝.1 1 x) * ↑(g x✝.2 1 x)) -/ ring
lemma ip_phi {Λ} (i j : (Λ : Finset Site)) (s t x) : ip (phi1 (i, s)) (phi1 (j, t)) x = ∑ a ∈ R2 NM, conj (cx (un i.1.2 a.1 s)) * cx (un j.1.2 a.2 t) * DD i j a.1 a.2 x := ip_sum ..
lemma Rho.pp {Λ i j ρ} (h : Rho Λ i j ρ) (z) : PP i j z = ∑ a ∈ R2 NM, ∑ b ∈ R2 NM, (ρ a.1 a.2 b.1 b.2).re * (DD i i a.1 a.2 z.1 * DD j j b.1 b.2 z.2 - DD i j a.1 b.2 z.1 * DD i j a.2 b.1 z.2) := by
  simp only [← Complex.re_mul_ofReal, ← Complex.re_sum]
  --> ⊢ PP i j z = (∑ i_1 ∈ R2 NM, ∑ i_2 ∈ R2 NM, ρ i_1.1 i_1.2 i_2.1 i_2.2 * ↑(DD (↑i) (↑i) i_1.1 i_1.2 z.1 * DD (↑j) (↑j) i_2.1 i_2.2 z.2 - DD (↑i) (↑j) i_1.1 i_2.2 z.1 * DD (↑i) (↑j) i_1.2 i_2.1 z.2)).re
  rw [← h fun a c b d => (DD i i a c z.1 * DD j j b d z.2 - DD i j a d z.1 * DD i j c b z.2 : ℝ), PP, P2]
  --> ⊢ (RR (PsiL Λ) {i, j} fun s t => ip (phi1 (i, s i)) (phi1 (i, t i)) z.1 * ip (phi1 (j, s j)) (phi1 (j, t j)) z.2 - ip (phi1 (i, s i)) (phi1 (j, t j)) z.1 * ip (phi1 (j, s j)) (phi1 (i, t i)) z.2).re = (RR (PsiL Λ) {i, j} fun s t => UT (↑(↑i).2) (fun a c => UT (↑(↑j).2) (fun b d => ↑(DD (↑i) (↑i) a c z.1 * DD (↑j) (↑j) b d z.2 - DD (↑i) (↑j) a d z.1 * DD (↑i) (↑j) c b z.2)) ↑(s j) ↑(t j)) ↑(s i) ↑(t i)).re
  congr 2; ext s t
  --> s t : ↥Λ → Fin NM
  --> ⊢ ip (phi1 (i, s i)) (phi1 (i, t i)) z.1 * ip (phi1 (j, s j)) (phi1 (j, t j)) z.2 - ip (phi1 (i, s i)) (phi1 (j, t j)) z.1 * ip (phi1 (j, s j)) (phi1 (i, t i)) z.2 = UT (↑(↑i).2) (fun a c => UT (↑(↑j).2) (fun b d => ↑(DD (↑i) (↑i) a c z.1 * DD (↑j) (↑j) b d z.2 - DD (↑i) (↑j) a d z.1 * DD (↑i) (↑j) c b z.2)) ↑(s j) ↑(t j)) ↑(s i) ↑(t i)
  simp only [ip_phi, sum_mul_sum]
  simp only [UT, cx_ku, Complex.ofReal_sub, Complex.ofReal_mul, mul_sub, mul_sum, sum_sub_distrib]
  congr 1
  · congr! 2; /-> x✝¹ : ℕ × ℕ;  a✝¹ : x✝¹ ∈ R2 NM;  x✝ : ℕ × ℕ;  a✝ : x✝ ∈ R2 NM  ⊢ (long) -/ ring
  simp only [← sum_product' (R2 NM)]
  refine sum_nbij' (fun p => ((p.1.1, p.2.2), p.2.1, p.1.2)) (fun p => ((p.1.1, p.2.2), p.2.1, p.1.2)) (by simp +contextual) (by simp +contextual) (by simp) (by simp) fun p _ => ?_
  --> p : (ℕ × ℕ) × ℕ × ℕ;  x✝ : p ∈ R2 NM ×ˢ R2 NM  ⊢ (long)
  rw [DD_symm j i]; ring

variable (H : Fa2)
include H
lemma so_eq {x} (hx : x < 2) (p q : Fin NS) {z z' : ℤ} {d : ℕ} (h : z' = z + d - 2) : NW ≤ so p q x d ∧ (so p q x d : ℝ) = ps x q z' - ps x p z + 100 := by
  have := (H.g.2.2 x hx).2.2.2 p p.2
  --> this : org (↑p) x + 2 * LL x + NW ≤ 100
  unfold so; refine ⟨by omega, ?_⟩
  --> ⊢ ↑(org (↑q) x + LL x * d + 100 - (org (↑p) x + 2 * LL x)) = ps x (↑q) z' - ps x (↑p) z + 100
  rw [Nat.cast_sub (by omega)]; simp [ps, h]; /-> ⊢ ↑(org (↑q) x) + ↑(LL x) * ↑d + 100 - (↑(org (↑p) x) + 2 * ↑(LL x)) = ↑(org (↑q) x) + ↑(LL x) * (↑z + ↑d - 2) - (↑(org (↑p) x) + ↑(LL x) * ↑z) + 100 -/ ring
omit H in
lemma sgs_eq {s m : ℕ} {X Y : ℝ} (h : NW ≤ s ∧ s = Y - X + 100) (hm : m < NW) (l : ℕ) : ((s + l - m : ℕ) : ℝ) - 100 = Y + l - (X + m) := by
  rw [Nat.cast_sub (by omega)]; push_cast; /-> ⊢ ↑s + ↑l - ↑m - 100 = Y + ↑l - (X + ↑m) -/ linarith [h.2]
omit H in
lemma wt_eq {s m : ℕ} {X Y : ℝ} (h : NW ≤ s ∧ s = Y - X + 100) (hm : m < NQ) (l : ℕ) : ((2 * s + l - m : ℕ) : ℝ) - 200 = Y + Y + l - (X + X + m) := by
  unfold NQ at hm; rw [Nat.cast_sub (by omega)]; push_cast; /-> hm : m < 2 * NW - 1  ⊢ 2 * ↑s + ↑l - ↑m - 200 = Y + Y + ↑l - (X + X + ↑m) -/ linarith [h.2]

lemma DD_eq {i j : Site} {sx sy : ℕ} (hx : NW ≤ sx ∧ sx = px j - px i + 100) (hy : NW ≤ sy ∧ sy = py j - py i + 100) (a d) :
    DD i j a d = Ex (dc i.2 j.2 sx sy a d) (px i + px j) (py i + py j) := by
  ext x; symm
  --> x : Space  ⊢ Ex (dc (↑i.2) (↑j.2) sx sy a d) (px i + px j) (py i + py j) x = DD i j a d x
  simp only [DD, chi, Ox, sum_mul_sum, Fin.sum_univ_two, ← sum_add_distrib]
  --> ⊢ … = ∑ x_1 ∈ R2 NW, ∑ x_2 ∈ R2 NW, (co (↑i.2) a (↑0) x_1.1 x_1.2 * g2 (px i + ↑x_1.1) (py i + ↑x_1.2) x * (co (↑j.2) d (↑0) x_2.1 x_2.2 * g2 (px j + ↑x_2.1) (py j + ↑x_2.2) x) + co (↑i.2) a (↑1) x_1.1 x_1.2 * g2 (px i + ↑x_1.1) (py i + ↑x_1.2) x * (co (↑j.2) d (↑1) x_2.1 x_2.2 * g2 (px j + ↑x_2.1) (py j + ↑x_2.2) x))
  simp only [Ex, dc, sum_product, sum_mul, ite_mul, zero_mul, mul_sum, mul_ite, mul_zero]
  rw [sum_congr rfl fun _ _ => sum_comm]
  simp only [sum_ite_irrel, sum_const_zero, conv1]
  refine rcongr fun m hm => ?_
  --> m : ℕ;  hm : m < NW  ⊢ (long)
  rw [sum_comm]; refine rcongr fun n hn => rcongr fun l _ => rcongr fun k _ => ?_
  --> n : ℕ;  hn : n < NW;  l : ℕ;  x✝¹ : l < NW;  k : ℕ;  x✝ : k < NW  ⊢ (long)
  rw [show sx + (m + l) - 2 * m = sx + l - m by omega, show sy + (n + k) - 2 * n = sy + k - n by omega, sgs, sgs, sgs_eq hx hm, sgs_eq hy hn]
  simp only [mul_mul_mul_comm _ (g2 _ _ _), g2_mul H, ov, Nat.cast_add, add_add_add_comm (px i) (px j), add_add_add_comm (py i) (py j), Fin.val_zero, Fin.val_one, Nat.add_sub_cancel_left]; ring
lemma so_self (i : Site) (X : ℝ) : NW ≤ 100 ∧ ((100 : ℕ) : ℝ) = X - X + 100 := ⟨by have := (H.g.2.2 0 (by omega)).2.2.2 _ i.2.2; omega, by simp⟩
lemma DD1 (i a d) : DD i i a d = Ex (d1 i.2 a d) (px i + px i) (py i + py i) := DD_eq H (so_self H i _) (so_self H i _) a d
lemma Rel2.o {e i j} (r : Rel2 e i j) : (NW ≤ eo e 0 ∧ eo e 0 = px j - px i + 100) ∧ NW ≤ eo e 1 ∧ eo e 1 = py j - py i + 100 := by
  obtain ⟨_, p, q, _, _, x, y⟩ := r
  --> left✝² : e < NP;  p : eP e = ↑i.2;  q : eQ e = ↑j.2;  left✝¹ : ez e 0 < 5;  left✝ : ez e 1 < 5
  --> x : j.1.1 = i.1.1 + ↑(ez e 0) - 2;  y : j.1.2 = i.1.2 + ↑(ez e 1) - 2
  simp only [eo, p, q]; /-> ⊢ (NW ≤ so (↑i.2) (↑j.2) 0 (ez e 0) ∧ ↑(so (↑i.2) (↑j.2) 0 (ez e 0)) = px j - px i + 100) ∧ NW ≤ so (↑i.2) (↑j.2) 1 (ez e 1) ∧ ↑(so (↑i.2) (↑j.2) 1 (ez e 1)) = py j - py i + 100 -/ exact ⟨so_eq H (by omega) _ _ x, so_eq H (by omega) _ _ y⟩
lemma DD2 {e i j} (r : Rel2 e i j) (a d) : DD i j a d = Ex (d2 e a d) (px i + px j) (py i + py j) := by
  unfold d2; rw [r.2.1, r.2.2.1]; /-> ⊢ DD i j a d = Ex (fun ux uy => dc (↑i.2) (↑j.2) (eo e 0) (eo e 1) a d ux uy) (px i + px j) (py i + py j) -/ exact DD_eq H (r.o H).1 (r.o H).2 a d
lemma Ex_i (f X Y) : HasI (Ex f X Y) (∑ x ∈ range NQ, ∑ y ∈ range NQ, f x y) :=
  (HasI.sum (R2 NQ) fun u => (G2_i H (X + u.1) (Y + u.2)).mul (f u.1 u.2)).cg (fun _ => rfl) (by simp [sum_product])
lemma EE_i (i j) : HasI (EE i j) (Sb i j) := .sum _ fun u => ((G2_i H _ _).mul _).cg (fun _ => rfl) (mul_one _).symm

lemma DD_env (i j) {a} (ha : a ∈ range NM) (x) : ∑ d ∈ range NM, |DD i j a d x| ≤ EE i j x := by
  have k (i) : ∑ a ∈ range NM, (|chi i a 0 x| + |chi i a 1 x|) ≤ Ox (ev i.2) i x := by
    have b (f) : |Ox f i x| ≤ Ox (fun a b => |f a b|) i x := (abs_sum_le_sum_abs ..).trans_eq (by simp only [abs_mul, abs_of_nonneg (g2_nn ..), Ox])
    refine (sum_le_sum fun a _ => add_le_add (b _) (b _)).trans_eq ?_
    --> ⊢ ∑ i_1 ∈ range NM, (Ox (fun a b => |co (↑i.2) i_1 (↑0) a b|) i x + Ox (fun a b => |co (↑i.2) i_1 (↑1) a b|) i x) = Ox (ev ↑i.2) i x
    simp only [Ox, ev, sum_mul, ← sum_add_distrib]; rw [sum_comm]; /-> ⊢ ∑ y ∈ R2 NW, ∑ x_1 ∈ range NM, (|co (↑i.2) x_1 (↑0) y.1 y.2| * g2 (px i + ↑y.1) (py i + ↑y.2) x + |co (↑i.2) x_1 (↑1) y.1 y.2| * g2 (px i + ↑y.1) (py i + ↑y.2) x) = ∑ m ∈ R2 NW, ∑ x_1 ∈ range NM, ∑ i_1 ∈ range 2, |co (↑i.2) x_1 i_1 m.1 m.2| * g2 (px i + ↑m.1) (py i + ↑m.2) x -/ simp [sum_range_succ]
  have l := (single_le_sum (fun _ _ => by positivity) ha).trans (k i)
  --> l : |chi i a 0 x| + |chi i a 1 x| ≤ Ox (ev ↑i.2) i x
  refine le_trans ?_ ((mul_le_mul l (k j) (by positivity) (le_trans (by positivity) l)).trans_eq ?_)
  --> ⊢ ∑ d ∈ range NM, |DD i j a d x| ≤ (|chi i a 0 x| + |chi i a 1 x|) * ∑ a ∈ range NM, (|chi j a 0 x| + |chi j a 1 x|)
  · rw [mul_sum]; refine sum_le_sum fun d _ => (abs_sum_le_sum_abs ..).trans ?_
    --> d : ℕ;  x✝ : d ∈ range NM
    --> ⊢ ∑ i_1, |chi i a i_1 x * chi j d i_1 x| ≤ (|chi i a 0 x| + |chi i a 1 x|) * (|chi j d 0 x| + |chi j d 1 x|)
    simp only [Fin.sum_univ_two, abs_mul, mul_add]; /-> ⊢ |chi i a 0 x| * |chi j d 0 x| + |chi i a 1 x| * |chi j d 1 x| ≤ (|chi i a 0 x| + |chi i a 1 x|) * |chi j d 0 x| + (|chi i a 0 x| + |chi i a 1 x|) * |chi j d 1 x| -/ gcongr <;> simp
  --> ⊢ Ox (ev ↑i.2) i x * Ox (ev ↑j.2) j x = EE i j x
  · rw [Ox, Ox, sum_mul_sum, EE, sum_product (R2 NW)]; congr! 2
    --> x✝¹ : ℕ × ℕ;  a✝¹ : x✝¹ ∈ R2 NW;  x✝ : ℕ × ℕ;  a✝ : x✝ ∈ R2 NW
    --> ⊢ ev (↑i.2) x✝¹.1 x✝¹.2 * g2 (px i + ↑x✝¹.1) (py i + ↑x✝¹.2) x * (ev (↑j.2) x✝.1 x✝.2 * g2 (px j + ↑x✝.1) (py j + ↑x✝.2) x) = Eb i j (x✝¹, x✝).1 (x✝¹, x✝).2 * G2 (px i + ↑(x✝¹, x✝).1.1 + (px j + ↑(x✝¹, x✝).2.1)) (py i + ↑(x✝¹, x✝).1.2 + (py j + ↑(x✝¹, x✝).2.2)) x
    rw [mul_mul_mul_comm, g2_mul H, Eb]; /-> ⊢ ev (↑i.2) x✝¹.1 x✝¹.2 * ev (↑j.2) x✝.1 x✝.2 * (ov (px j + ↑x✝.1 - (px i + ↑x✝¹.1)) * ov (py j + ↑x✝.2 - (py i + ↑x✝¹.2)) * G2 (px i + ↑x✝¹.1 + (px j + ↑x✝.1)) (py i + ↑x✝¹.2 + (py j + ↑x✝.2)) x) = ev ↑i.2 (x✝¹, x✝).1.1 (x✝¹, x✝).1.2 * ev ↑j.2 (x✝¹, x✝).2.1 (x✝¹, x✝).2.2 * (ov (px j + ↑(x✝¹, x✝).2.1 - (px i + ↑(x✝¹, x✝).1.1)) * ov (py j + ↑(x✝¹, x✝).2.2 - (py i + ↑(x✝¹, x✝).1.2))) * … -/ ring
lemma DD_le (i j) {a d} (ha : a ∈ range NM) (hd : d ∈ range NM) (x) : |DD i j a d x| ≤ EE i j x :=
  le_trans (single_le_sum (f := fun d => |DD i j a d x|) (fun _ _ => abs_nonneg _) hd) (DD_env H i j ha x)
lemma chi_i (i j a d c) : Integrable fun x => chi i a c x * chi j d c x := by
  simp only [chi, Ox, sum_mul_sum, mul_mul_mul_comm _ (g2 _ _ _), g2_mul H]
  --> ⊢ Integrable (fun x => ∑ x_1 ∈ R2 NW, ∑ x_2 ∈ R2 NW, co (↑i.2) a (↑c) x_1.1 x_1.2 * co (↑j.2) d (↑c) x_2.1 x_2.2 * (ov (px j + ↑x_2.1 - (px i + ↑x_1.1)) * ov (py j + ↑x_2.2 - (py i + ↑x_1.2)) * G2 (px i + ↑x_1.1 + (px j + ↑x_2.1)) (py i + ↑x_1.2 + (py j + ↑x_2.2)) x)) volume
  exact (HasI.sum _ fun _ => HasI.sum _ fun _ => ((G2_i H ..).mul _).mul _).i
lemma DD_i (i j a d) : Integrable (DD i j a d) := integrable_finset_sum _ fun c _ => chi_i H i j a d c

lemma Sb_sum (i : Site) : ∃ B : Fin NS → ℝ, (∀ q, SB (fun z => Sb i (i.1 + z, q)) (B q)) ∧
    ∀ q, (B q - ∑ x ∈ R2 5, if nr i.2 q x.1 x.2 ≠ 0 then Sb i (nb i q x.1 x.2) else 0) = sfar i.2 q := by
  have k (x) (hx : x < 2) (q : Fin NS) (z : ℤ) (m : ℕ) (hm : m < NW) (l : ℕ) (hl : l < NW) : SB (fun n => ov (ps x q (z + n) + l - (ps x i.2 z + m))) (sth x (so i.2 q x 2 + l - m)) := by
    have L := Lpos H x
    --> L : 0 < LL x
    unfold sth; generalize hN : 300 = N
    --> N : ℕ;  hN : 300 = N  ⊢ SB … (thB (1 / 2) (↑(LL x)) (↑(so (↑i.2) (↑q) x 2 + l - m) - 100) N)
    refine SB.inj (thB_ok one_half_pos (Nat.cast_pos.2 L) ?_) id Function.injective_id fun n => ?_
    --> ⊢ |↑(so (↑i.2) (↑q) x 2 + l - m) - 100| ≤ ↑(LL x) * ↑N
    · subst hN
      --> ⊢ |↑(so (↑i.2) (↑q) x 2 + l - m) - 100| ≤ ↑(LL x) * ↑300
      have : so i.2 q x 2 + l - m ≤ 300 := by have := (H.g.2.2 x hx).2.2.2 q q.2; unfold so; /-> this : org (↑q) x + 2 * LL x + NW ≤ 100  ⊢ org (↑q) x + LL x * 2 + 100 - (org (↑i.2) x + 2 * LL x) + l - m ≤ 300 -/ omega
      generalize so i.2 q x 2 + l - m = s at *
      --> s : ℕ;  this : s ≤ 300  ⊢ |↑s - 100| ≤ ↑(LL x) * ↑300
      replace L : 1 ≤ LL x := L
      rify at this L; rw [abs_le]; push_cast; /-> this : ↑s ≤ 300;  L : 1 ≤ ↑(LL x)  ⊢ -(↑(LL x) * 300) ≤ ↑s - 100 ∧ ↑s - 100 ≤ ↑(LL x) * 300 -/ constructor <;> linarith [s.cast_nonneg (α := ℝ)]
    --> n : ℤ  ⊢ … = Real.exp (-(1 / 2) * (↑(so (↑i.2) (↑q) x 2 + l - m) - 100 + ↑(LL x) * ↑(id n)) ^ 2)
    · rw [sgs_eq (so_eq H hx i.2 q (z := z) (z' := z) (by omega)) hm]; refine congrArg ov ?_; simp [ps]; /-> ⊢ ↑(org (↑q) x) + ↑(LL x) * (↑z + ↑n) + ↑l - (↑(org (↑i.2) x) + ↑(LL x) * ↑z + ↑m) = ↑(org (↑q) x) + ↑(LL x) * ↑z + ↑l - (↑(org (↑i.2) x) + ↑(LL x) * ↑z + ↑m) + ↑(LL x) * ↑n -/ ring
  simp only [Sb, Eb]
  refine ⟨fun q => ∑ m ∈ R2 NW ×ˢ R2 NW, ev i.2 m.1.1 m.1.2 * ev q m.2.1 m.2.2 * (sth 0 (so i.2 q 0 2 + m.2.1 - m.1.1) * sth 1 (so i.2 q 1 2 + m.2.2 - m.1.2)), fun q => SB.sum (fun m hm => ?_) fun _ => mul_nonneg (ev_nn ..) (ev_nn ..), fun q => ?_⟩
  --> q : Fin NS;  m : (ℕ × ℕ) × ℕ × ℕ;  hm : m ∈ R2 NW ×ˢ R2 NW
  --> ⊢ SB (fun z => ov (px (i.1 + z, q) + ↑m.2.1 - (px i + ↑m.1.1)) * ov (py (i.1 + z, q) + ↑m.2.2 - (py i + ↑m.1.2))) (sth 0 (so (↑i.2) (↑q) 0 2 + m.2.1 - m.1.1) * sth 1 (so (↑i.2) (↑q) 1 2 + m.2.2 - m.1.2))
  · simp at hm
    --> hm : (m.1.1 < NW ∧ m.1.2 < NW) ∧ m.2.1 < NW ∧ m.2.2 < NW
    exact (k 0 (by omega) q i.1.1 _ hm.1.1 _ hm.2.1).mul (k 1 (by omega) q i.1.2 _ hm.1.2 _ hm.2.2) (fun _ => ov_nn _) fun _ => ov_nn _
  --> q : Fin NS  ⊢ (long)
  · refine (near_sub _ _ _ (nr i.2 q · · ≠ 0) (fun (m : (ℕ × ℕ) × ℕ × ℕ) x y => sgs (so i.2 q 0 x + m.2.1 - m.1.1) * sgs (so i.2 q 1 y + m.2.2 - m.1.2))
      (fun m x y => ov (px (nb i q x y) + m.2.1 - (px i + m.1.1)) * ov (py (nb i q x y) + m.2.2 - (py i + m.1.2))) fun m hm x y => ?_).trans (by simp only [sum_product, sfar])
    --> m : (ℕ × ℕ) × ℕ × ℕ;  hm : m ∈ R2 NW ×ˢ R2 NW;  x y : ℕ
    --> ⊢ sgs (so (↑i.2) (↑q) 0 x + m.2.1 - m.1.1) * sgs (so (↑i.2) (↑q) 1 y + m.2.2 - m.1.2) = ov (px (nb i q x y) + ↑m.2.1 - (px i + ↑m.1.1)) * ov (py (nb i q x y) + ↑m.2.2 - (py i + ↑m.1.2))
    simp at hm
    --> hm : (m.1.1 < NW ∧ m.1.2 < NW) ∧ m.2.1 < NW ∧ m.2.2 < NW
    exact congrArg₂ (fun a b => ov a * ov b) (sgs_eq (so_eq H (x := 0) (by omega) i.2 q (z := i.1.1) (d := x) rfl) hm.1.1 _) (sgs_eq (so_eq H (x := 1) (by omega) i.2 q (z := i.1.2) (d := y) rfl) hm.1.2 _)

lemma Sb_far {i j} (h : ¬Near i j) : Sb i j ≤ sfar i.2 j.2 := by
  obtain ⟨B, a, b⟩ := Sb_sum H i
  --> B : Fin NS → ℝ;  a : ∀ (q : Fin NS), SB (fun z => Sb i (i.1 + z, q)) (B q)
  --> b : ∀ (q : Fin NS), (B q - ∑ x ∈ R2 5, if nr (↑i.2) (↑q) x.1 x.2 ≠ 0 then Sb i (nb i q x.1 x.2) else 0) = sfar ↑i.2 ↑q
  have e (x y : ℕ) : (i.1 + ((x - 2, y - 2) : Z2), j.2) = nb i j.2 x y := by simp [Prod.ext_iff, nb, add_sub_assoc]
  have := a j.2 (insert (j.1 - i.1) (((R2 5).filter fun x => nr i.2 j.2 x.1 x.2 ≠ 0).image fun x => (x.1 - 2, x.2 - 2)))
  --> this : ∑ n ∈ insert (j.1 - i.1) (image (fun x => (↑x.1 - 2, ↑x.2 - 2)) ({x ∈ R2 5 | nr (↑i.2) (↑j.2) x.1 x.2 ≠ 0})), (fun z => Sb i (i.1 + z, j.2)) n ≤ B j.2
  rw [sum_insert, sum_image fun x _ y _ h => by simpa [Prod.ext_iff] using h, sum_filter] at this
  --> this : (Sb i (i.1 + (j.1 - i.1), j.2) + ∑ a ∈ R2 5, if nr (↑i.2) (↑j.2) a.1 a.2 ≠ 0 then Sb i (i.1 + (↑a.1 - 2, ↑a.2 - 2), j.2) else 0) ≤ B j.2
  · simp only [e, add_sub_cancel] at this; /-> this : (Sb i (j.1, j.2) + ∑ x ∈ R2 5, if nr (↑i.2) (↑j.2) x.1 x.2 ≠ 0 then Sb i (nb i j.2 x.1 x.2) else 0) ≤ B j.2 -/ linarith [b j.2]
  --> ⊢ j.1 - i.1 ∉ image (fun x => (↑x.1 - 2, ↑x.2 - 2)) ({x ∈ R2 5 | nr (↑i.2) (↑j.2) x.1 x.2 ≠ 0})
  intro m
  --> m : j.1 - i.1 ∈ image (fun x => (↑x.1 - 2, ↑x.2 - 2)) ({x ∈ R2 5 | nr (↑i.2) (↑j.2) x.1 x.2 ≠ 0})
  --> ⊢ False
  obtain ⟨x, hx, f⟩ := mem_image.1 m
  --> x : ℕ × ℕ;  hx : x ∈ {x ∈ R2 5 | nr (↑i.2) (↑j.2) x.1 x.2 ≠ 0};  f : (↑x.1 - 2, ↑x.2 - 2) = j.1 - i.1
  simp at hx
  --> hx : (x.1 < 5 ∧ x.2 < 5) ∧ ¬nr (↑i.2) (↑j.2) x.1 x.2 = 0
  exact h ⟨j.2, _, hx.1.1, _, hx.1.2, by rw [← e, f]; simp, hx.2⟩
lemma sfar_nn (i : Site) (q : Fin NS) : 0 ≤ sfar i.2 q :=
  (Sb_nn ..).trans (Sb_far H (j := ((i.1.1 + 9, 0), q)) fun ⟨_, _, _, _, _, e, _⟩ => by simp only [site_ext, nb] at e; /-> e : i.1.1 + 9 = i.1.1 + ↑w✝¹ - 2 ∧ 0 = i.1.2 + ↑w✝ - 2 ∧ ↑q = ↑w✝²  ⊢ False -/ omega)

lemma gram_row (i) {a} (ha : a ∈ range NM) : SB (fun j => ∑ d ∈ range NM, |∫ x, DD i j a d x|) 1 := fun T => by
  --> ⊢ ∑ n ∈ T, (fun j => ∑ d ∈ range NM, |∫ (x : Space), DD i j a d x|) n ≤ 1
  obtain ⟨B, b1, b2⟩ := Sb_sum H i
  --> B : Fin NS → ℝ;  b1 : ∀ (q : Fin NS), SB (fun z => Sb i (i.1 + z, q)) (B q)
  --> b2 : ∀ (q : Fin NS), (B q - ∑ x ∈ R2 5, if nr (↑i.2) (↑q) x.1 x.2 ≠ 0 then Sb i (nb i q x.1 x.2) else 0) = sfar ↑i.2 ↑q
  obtain ⟨F, f1, f2, f3⟩ := far_sum i _ (Sb_nn i) B b1 (fun q => snear i.2 a q) fun _ _ _ _ _ _ => by unfold snear; /-> x✝⁵ : Fin NS;  x✝³ : x✝⁴ < 5;  x✝¹ : x✝² < 5;  x✝ : nr (↑i.2) (↑x✝⁵) x✝⁴ x✝² ≠ 0  ⊢ 0 ≤ ∑ d ∈ range NM, if ↑i.2 = ↑x✝⁵ ∧ x✝⁴ = 2 ∧ x✝² = 2 then |s1 (↑i.2) a d| else max |s2 (ni (↑i.2) (↑x✝⁵) x✝⁴ x✝²) a d| |s2 (ni (↑i.2) (↑x✝⁵) x✝⁴ x✝²) d a| -/ positivity
  --> F : Site → ℝ
  --> f1 : SB F (∑ q, ((∑ x ∈ range 5, ∑ y ∈ range 5, if nr (↑i.2) (↑q) x y ≠ 0 then snear (↑i.2) a (↑q) x y else 0) + (B q - ∑ x ∈ R2 5, if nr (↑i.2) (↑q) x.1 x.2 ≠ 0 then Sb i (nb i q x.1 x.2) else 0)))
  --> f2 : ∀ (j : Site), ¬Near i j → F j = Sb i j
  --> f3 : ∀ (q : Fin NS), ∀ x < 5, ∀ y < 5, nr (↑i.2) (↑q) x y ≠ 0 → F (nb i q x y) = snear (↑i.2) a (↑q) x y
  have g := H.gram _ i.2.2 a (mem_range.1 ha)
  --> g : ∑ q ∈ range NS, ((∑ x ∈ range 5, ∑ y ∈ range 5, if nr (↑i.2) q x y ≠ 0 then snear (↑i.2) a q x y else 0) + sfar (↑i.2) q) ≤ 1
  rw [sum_range] at g; simp only [b2] at f1
  --> g : ∑ i_1, ((∑ x ∈ range 5, ∑ y ∈ range 5, if nr (↑i.2) (↑i_1) x y ≠ 0 then snear (↑i.2) a (↑i_1) x y else 0) + sfar ↑i.2 ↑i_1) ≤ 1
  --> f1 : SB F (∑ x, ((∑ x_1 ∈ range 5, ∑ y ∈ range 5, if nr (↑i.2) (↑x) x_1 y ≠ 0 then snear (↑i.2) a (↑x) x_1 y else 0) + sfar ↑i.2 ↑x))
  refine le_trans (sum_le_sum fun j _ => ?_) ((f1 T).trans g)
  --> j : Site;  x✝ : j ∈ T  ⊢ ∑ d ∈ range NM, |∫ (x : Space), DD i j a d x| ≤ F j
  by_cases h : Near i j
  --> h : Near i j
  · obtain ⟨q, x, hx, y, hy, rfl, h⟩ := h
    --> q : Fin NS;  x : ℕ;  hx : x < 5;  y : ℕ;  hy : y < 5;  h : nr (↑i.2) (↑q) x y ≠ 0
    --> x✝ : nb i q x y ∈ T  ⊢ ∑ d ∈ range NM, |∫ (x_1 : Space), DD i (nb i q x y) a d x_1| ≤ F (nb i q x y)
    rw [f3 q x hx y hy h]; refine sum_le_sum fun d _ => ?_
    --> d : ℕ;  x✝ : d ∈ range NM
    --> ⊢ … ≤ if ↑i.2 = ↑q ∧ x = 2 ∧ y = 2 then |s1 (↑i.2) a d| else max |s2 (ni (↑i.2) (↑q) x y) a d| |s2 (ni (↑i.2) (↑q) x y) d a|
    split_ifs with e
    --> e : ↑i.2 = ↑q ∧ x = 2 ∧ y = 2  ⊢ |∫ (x_1 : Space), DD i (nb i q x y) a d x_1| ≤ |s1 (↑i.2) a d|
    · rw [show nb i q x y = i by simp only [site_ext, nb]; omega, DD1 H, (Ex_i H ..).e, s1]
    --> e : ¬(↑i.2 = ↑q ∧ x = 2 ∧ y = 2)
    --> ⊢ |∫ (x_1 : Space), DD i (nb i q x y) a d x_1| ≤ max |s2 (ni (↑i.2) (↑q) x y) a d| |s2 (ni (↑i.2) (↑q) x y) d a|
    rcases near_rel H i q hx hy h e with r | r
    --> r : Rel2 (ni (↑i.2) (↑q) x y) i (nb i q x y)
    · rw [DD2 H r, (Ex_i H ..).e]; /-> ⊢ |∑ x_1 ∈ range NQ, ∑ y_1 ∈ range NQ, d2 (ni (↑i.2) (↑q) x y) a d x_1 y_1| ≤ … -/ exact le_max_left ..
    --> r : Rel2 (ni (↑i.2) (↑q) x y) (nb i q x y) i
    · rw [DD_symm, DD2 H r, (Ex_i H ..).e]; /-> ⊢ |∑ x_1 ∈ range NQ, ∑ y_1 ∈ range NQ, d2 (ni (↑i.2) (↑q) x y) d a x_1 y_1| ≤ … -/ exact le_max_right ..
  --> h : ¬Near i j
  · rw [f2 j h]
    --> ⊢ ∑ d ∈ range NM, |∫ (x : Space), DD i j a d x| ≤ Sb i j
    exact (sum_le_sum fun _ _ => abs_integral_le_integral_abs).trans ((HasI.sum _ fun d => (DD_i H i j a d).abs.hasI).le (EE_i H i j) (.of_forall (DD_env H i j ha)))

variable {v : ℝ → ℝ} {w : ℝ → ℝ → ℝ} (g : Good v w) {Λ : Finset Site}
include g
lemma JJ_err {e i j} (r : Rel2 e i j) (a c b d) : |BW w (d1 i.2 a c) (d1 j.2 b d) (px i + px i) (py i + py i) (px j + px j) (py j + py j) - JJ e a c b d|
    ≤ 1e-12 * (n1 (eP e) a c * n1 (eQ e) b d) ∨ c < a := by
  refine (le_or_gt a c).imp_left fun h => ?_
  --> h : a ≤ c
  --> ⊢ |BW w (d1 (↑i.2) a c) (d1 (↑j.2) b d) (px i + px i) (py i + py i) (px j + px j) (py j + py j) - JJ e a c b d| ≤ 1e-12 * (n1 (eP e) a c * n1 (eQ e) b d)
  simp only [JJ, pot, h, if_true, n1, ← sum_product' (range NQ), r.2.1, r.2.2.1, BW]
  rw [sum_comm]; simp only [sum_mul, mul_sum, ← sum_sub_distrib]
  refine (abs_sum_le_sum_abs ..).trans (sum_le_sum fun x _ => (abs_sum_le_sum_abs ..).trans (sum_le_sum fun u hu => ?_))
  --> x : ℕ × ℕ;  x✝ : x ∈ R2 NQ;  u : ℕ × ℕ;  hu : u ∈ R2 NQ
  --> ⊢ |d1 (↑i.2) a c u.1 u.2 * d1 (↑j.2) b d x.1 x.2 * w (px j + px j + ↑x.1 - (px i + px i + ↑u.1)) (py j + py j + ↑x.2 - (py i + py i + ↑u.2)) - d1 (↑i.2) a c u.1 u.2 * wt (2 * eo e 0 + x.1 - o0 0 + o0 0 - u.1) (2 * eo e 1 + x.2 - o0 1 + o0 1 - u.2) * d1 (↑j.2) b d x.1 x.2| ≤ 1e-12 * (|d1 (↑i.2) a c u.1 u.2| * |d1 (↑j.2) b d x.1 x.2|)
  simp at hu
  --> hu : u.1 < NQ ∧ u.2 < NQ
  rw [Nat.sub_add_cancel (le_add_right (H.eo e r.1 0 (by omega))), Nat.sub_add_cancel (le_add_right (H.eo e r.1 1 (by omega))),
    show ∀ x y, wt x y = wR (x - 200) (y - 200) from fun _ _ => rfl, wt_eq (r.o H).1 hu.1, wt_eq (r.o H).2 hu.2,
    mul_right_comm _ (wR _ _), ← mul_sub, abs_mul, abs_mul, mul_comm, abs_of_nonneg (sub_nonneg.2 (g.lo ..))]
  --> ⊢ (… - wR (px j + px j + ↑x.1 - (px i + px i + ↑u.1)) (py j + py j + ↑x.2 - (py i + py i + ↑u.2))) * … ≤ 1e-12 * (|d1 (↑i.2) a c u.1 u.2| * |d1 (↑j.2) b d x.1 x.2|)
  gcongr; /-> ⊢ … - … ≤ 1e-12 -/ exact sub_le_iff_le_add'.2 (g.hi ..)

lemma KK_err (i : Site) (e a c b d X Y) : |BW w (d2 e a d) (d2 e c b) X Y X Y - KK e a d c b| ≤ 2.000000000001 * (n2 e a d * n2 e c b) - 2 * (n2m e a d * n2m e c b) := by
  have p (x y) : pox e a d x y = ∑ u ∈ R2 NQ, if msk e 0 x = 0 ∨ msk e 1 y = 0 then 0 else if msk e 0 u.1 = 0 ∨ msk e 1 u.2 = 0 then 0 else d2 e a d u.1 u.2 * wt (2 * 100 + x - u.1) (2 * 100 + y - u.2) := by
    simp [pox, sum_product, ite_or]
  simp only [KK, p, n2, n2m, ← sum_product' (range NQ), BW]
  rw [sum_comm]; simp only [sum_mul, mul_sum, ← sum_sub_distrib]
  refine (abs_sum_le_sum_abs ..).trans (sum_le_sum fun x _ => (abs_sum_le_sum_abs ..).trans (sum_le_sum fun u hu => ?_))
  --> x : ℕ × ℕ;  x✝ : x ∈ R2 NQ;  u : ℕ × ℕ;  hu : u ∈ R2 NQ  ⊢ (long)
  simp at hu
  --> hu : u.1 < NQ ∧ u.2 < NQ  ⊢ (long)
  rw [show ∀ x y, wt x y = wR (x - 200) (y - 200) from fun _ _ => rfl, wt_eq (so_self H i 0) hu.1, wt_eq (so_self H i 0) hu.2]
  simp only [add_sub_add_left_eq_sub]
  generalize (x.1 - u.1 : ℝ) = s, (x.2 - u.2 : ℝ) = t, d2 e a d _ _ = A, d2 e c b _ _ = B
  --> s t A B : ℝ
  --> ⊢ |A * B * w s t - (if msk e 0 x.1 = 0 ∨ msk e 1 x.2 = 0 then 0 else if msk e 0 u.1 = 0 ∨ msk e 1 u.2 = 0 then 0 else A * wR s t) * B| ≤ 2.000000000001 * (|A| * |B|) - 2 * ((if msk e 0 u.1 = 0 ∨ msk e 1 u.2 = 0 then 0 else |A|) * if msk e 0 x.1 = 0 ∨ msk e 1 x.2 = 0 then 0 else |B|)
  have k : |A * B * w s t| ≤ 2.000000000001 * (|A| * |B|) := by
    rw [abs_mul, abs_mul, mul_comm, abs_of_nonneg (g.w0 ..)]; gcongr; /-> ⊢ w s t ≤ 2.000000000001 -/ linarith [g.two H s t]
  split_ifs
  --> h✝¹ : msk e 0 x.1 = 0 ∨ msk e 1 x.2 = 0;  h✝ : msk e 0 u.1 = 0 ∨ msk e 1 u.2 = 0
  --> ⊢ |A * B * w s t - 0 * B| ≤ 2.000000000001 * (|A| * |B|) - 2 * (0 * 0)
  iterate 3 simpa using k
  --> h✝¹ : ¬(msk e 0 x.1 = 0 ∨ msk e 1 x.2 = 0);  h✝ : ¬(msk e 0 u.1 = 0 ∨ msk e 1 u.2 = 0)
  --> ⊢ |A * B * w s t - A * wR s t * B| ≤ 2.000000000001 * (|A| * |B|) - 2 * (|A| * |B|)
  rw [mul_right_comm _ (wR _ _), ← mul_sub, abs_mul, abs_mul, abs_of_nonneg (sub_nonneg.2 (g.lo ..))]
  --> ⊢ |A| * |B| * (w s t - wR s t) ≤ 2.000000000001 * (|A| * |B|) - 2 * (|A| * |B|)
  linear_combination |A| * |B| * g.hi s t

lemma near_le {i j : Λ} (n : i ≠ j) (D : Deep Λ i) {e} (r : Rel2 e i j) : ∫ z : Space × Space, v (‖z.1 - z.2‖ ^ 2) * PP i j z ≤ enear e := by
  have m (a c) : DD i i a c = DD i i (min a c) (max a c) := by rcases le_total a c with h | h <;> simp [h, DD_symm i i c a]
  simp only [(rho_near H n D r).pp, fun a c => (m a c).trans (DD1 H ..), DD1 H j, DD2 H r, mul_sum, mul_left_comm (v _) (Complex.re _), mul_sub (v _)]
  --> ⊢ ∫ (z : Space × Space), ∑ x ∈ R2 NM, ∑ x_1 ∈ R2 NM, (cx (r2 e x.1 x.2 x_1.1 x_1.2)).re * (v (‖z.1 - z.2‖ ^ 2) * (Ex (d1 (↑(↑i).2) (min x.1 x.2) (max x.1 x.2)) (px ↑i + px ↑i) (py ↑i + py ↑i) z.1 * Ex (d1 (↑(↑j).2) x_1.1 x_1.2) (px ↑j + px ↑j) (py ↑j + py ↑j) z.2) - v (‖z.1 - z.2‖ ^ 2) * (Ex (d2 e x.1 x_1.2) (px ↑i + px ↑j) (py ↑i + py ↑j) z.1 * Ex (d2 e x.2 x_1.1) (px ↑i + px ↑j) (py ↑i + py ↑j) z.2)) ≤ enear e
  rw [(HasI.sum _ fun a => HasI.sum _ fun b => ((g.ex ..).sub (g.ex ..)).mul _).e]
  --> ⊢ ∑ i_1 ∈ R2 NM, ∑ i_2 ∈ R2 NM, (cx (r2 e i_1.1 i_1.2 i_2.1 i_2.2)).re * (BW w (d1 (↑(↑i).2) (min i_1.1 i_1.2) (max i_1.1 i_1.2)) (d1 (↑(↑j).2) i_2.1 i_2.2) (px ↑i + px ↑i) (py ↑i + py ↑i) (px ↑j + px ↑j) (py ↑j + py ↑j) - BW w (d2 e i_1.1 i_2.2) (d2 e i_1.2 i_2.1) (px ↑i + px ↑j) (py ↑i + py ↑j) (px ↑i + px ↑j) (py ↑i + py ↑j)) ≤ enear e
  simp only [sum_product, enear, cx]
  refine sum_le_sum fun a _ => sum_le_sum fun c _ => sum_le_sum fun b _ => sum_le_sum fun d _ => ?_
  --> a : ℕ;  x✝³ : a ∈ range NM;  c : ℕ;  x✝² : c ∈ range NM;  b : ℕ;  x✝¹ : b ∈ range NM;  d : ℕ
  --> x✝ : d ∈ range NM  ⊢ (long)
  rw [← sub_le_iff_le_add', ← mul_sub, sub_sub_sub_comm]
  refine (le_abs_self _).trans ?_
  rw [abs_mul]
  exact mul_le_mul_of_nonneg_left ((abs_sub _ _).trans (add_le_add ((JJ_err H g r ..).resolve_right (by omega)) (KK_err H g i ..))) (abs_nonneg _)

lemma PP_i (i j : Λ) : Integrable fun z : Space × Space => v (‖z.1 - z.2‖ ^ 2) * PP i j z := by
  have e (i j a d) : ∃ f p q : Fin 2 × (ℕ × ℕ) × ℕ × ℕ → ℝ, ∀ x, DD i j a d x = ∑ u ∈ univ ×ˢ R2 NW ×ˢ R2 NW, f u * G2 (p u) (q u) x := by
    simp only [DD, chi, Ox, sum_mul_sum, mul_mul_mul_comm _ (g2 _ _ _), g2_mul H]
    --> ⊢ ∃ f p q, ∀ (x : Space), ∑ c, ∑ x_1 ∈ R2 NW, ∑ x_2 ∈ R2 NW, co (↑i.2) a (↑c) x_1.1 x_1.2 * co (↑j.2) d (↑c) x_2.1 x_2.2 * (ov (px j + ↑x_2.1 - (px i + ↑x_1.1)) * ov (py j + ↑x_2.2 - (py i + ↑x_1.2)) * G2 (px i + ↑x_1.1 + (px j + ↑x_2.1)) (py i + ↑x_1.2 + (py j + ↑x_2.2)) x) = …
    simp only [← mul_assoc, ← sum_product']; /-> ⊢ ∃ f p q, ∀ (x : Space), ∑ x_1 ∈ univ ×ˢ R2 NW ×ˢ R2 NW, co (↑i.2) a (↑x_1.1) x_1.2.1.1 x_1.2.1.2 * co (↑j.2) d (↑x_1.1) x_1.2.2.1 x_1.2.2.2 * ov (px j + ↑x_1.2.2.1 - (px i + ↑x_1.2.1.1)) * ov (py j + ↑x_1.2.2.2 - (py i + ↑x_1.2.1.2)) * G2 (px i + ↑x_1.2.1.1 + (px j + ↑x_1.2.2.1)) (py i + ↑x_1.2.1.2 + (py j + ↑x_1.2.2.2)) x = … -/ exact ⟨_, _, _, fun _ => rfl⟩
  have k (a b c d : Λ × Fin NM) : Integrable fun z : Space × Space => (v (‖z.1 - z.2‖ ^ 2) : ℂ) * (ip (phi1 a) (phi1 b) z.1 * ip (phi1 c) (phi1 d) z.2) := by
    cases a; cases b; cases c; cases d
    --> snd✝³ snd✝² snd✝¹ snd✝ : Fin NM
    --> ⊢ Integrable (fun z => ↑(v (‖z.1 - z.2‖ ^ 2)) * (ip (phi1 (fst✝³, snd✝³)) (phi1 (fst✝², snd✝²)) z.1 * ip (phi1 (fst✝¹, snd✝¹)) (phi1 (fst✝, snd✝)) z.2)) volume
    simp only [ip_phi, sum_mul_sum, mul_mul_mul_comm _ (Complex.ofReal _)]
    --> ⊢ Integrable (fun z => ↑(v (‖z.1 - z.2‖ ^ 2)) * ∑ x ∈ R2 NM, ∑ x_1 ∈ R2 NM, (starRingEnd ℂ) (cx (un (↑(↑fst✝³).2) x.1 ↑snd✝³)) * cx (un (↑(↑fst✝²).2) x.2 ↑snd✝²) * ((starRingEnd ℂ) (cx (un (↑(↑fst✝¹).2) x_1.1 ↑snd✝¹)) * cx (un (↑(↑fst✝).2) x_1.2 ↑snd✝)) * (↑(DD (↑fst✝³) (↑fst✝²) x.1 x.2 z.1) * ↑(DD (↑fst✝¹) (↑fst✝) x_1.1 x_1.2 z.2))) volume
    simp only [mul_sum, mul_left_comm (v _ : ℂ), ← Complex.ofReal_mul]
    --> ⊢ Integrable (fun z => ∑ x ∈ R2 NM, ∑ x_1 ∈ R2 NM, … * ↑(v (‖z.1 - z.2‖ ^ 2) * (DD (↑fst✝³) (↑fst✝²) x.1 x.2 z.1 * DD (↑fst✝¹) (↑fst✝) x_1.1 x_1.2 z.2))) volume
    refine integrable_finset_sum _ fun a _ => integrable_finset_sum _ fun b _ => Integrable.const_mul (Integrable.ofReal ?_) _
    --> a : ℕ × ℕ;  x✝¹ : a ∈ R2 NM;  b : ℕ × ℕ;  x✝ : b ∈ R2 NM
    --> ⊢ Integrable (fun z => Real.mul✝ (v (‖z.1 - z.2‖ ^ 2)) (DD (↑fst✝³) (↑fst✝²) a.1 a.2 z.1 * DD (↑fst✝¹) (↑fst✝) b.1 b.2 z.2)) volume
    rename_i i _ j _ k _ l _ _ _
    --> k l : ↥Λ
    --> ⊢ Integrable (fun z => Real.mul✝ (v (‖z.1 - z.2‖ ^ 2)) (DD (↑i) (↑j) a.1 a.2 z.1 * DD (↑k) (↑l) b.1 b.2 z.2)) volume
    obtain ⟨_, _, _, x⟩ := e i j a.1 a.2; obtain ⟨_, _, _, y⟩ := e k l b.1 b.2
    --> w✝⁵ w✝⁴ w✝³ : Fin 2 × (ℕ × ℕ) × ℕ × ℕ → ℝ
    --> x : ∀ (x : Space), DD (↑i) (↑j) a.1 a.2 x = ∑ u ∈ univ ×ˢ R2 NW ×ˢ R2 NW, w✝⁵ u * G2 (w✝⁴ u) (w✝³ u) x
    --> w✝² w✝¹ w✝ : Fin 2 × (ℕ × ℕ) × ℕ × ℕ → ℝ
    --> y : ∀ (x : Space), DD (↑k) (↑l) b.1 b.2 x = ∑ u ∈ univ ×ˢ R2 NW ×ˢ R2 NW, w✝² u * G2 (w✝¹ u) (w✝ u) x
    simp only [x, y]; /-> ⊢ Integrable (fun z => Real.mul✝ (v (‖z.1 - z.2‖ ^ 2)) ((∑ u ∈ univ ×ˢ R2 NW ×ˢ R2 NW, w✝⁵ u * G2 (w✝⁴ u) (w✝³ u) z.1) * ∑ u ∈ univ ×ˢ R2 NW ×ˢ R2 NW, w✝² u * G2 (w✝¹ u) (w✝ u) z.2)) volume -/ exact (g.bil ..).i
  simp only [PP, ← Complex.re_ofReal_mul, P2, ← RR_mul, mul_sub]
  --> ⊢ Integrable (fun z => (RR (PsiL Λ) {i, j} fun s t => ↑(v (‖z.1 - z.2‖ ^ 2)) * (ip (phi1 (i, s i)) (phi1 (i, t i)) z.1 * ip (phi1 (j, s j)) (phi1 (j, t j)) z.2) - ↑(v (‖z.1 - z.2‖ ^ 2)) * (ip (phi1 (i, s i)) (phi1 (j, t j)) z.1 * ip (phi1 (j, s j)) (phi1 (i, t i)) z.2)).re) volume
  exact (HasI.sum _ fun s => HasI.sum _ fun t => ((k ..).hasI.sub (k ..).hasI).mul _).re.i

lemma far_le {i j : Λ} (n : i ≠ j) (D : Deep Λ i) (D' : Deep Λ j) (h : ¬Near i j) : ∫ z : Space × Space, v (‖z.1 - z.2‖ ^ 2) * PP i j z ≤
    BW w (den i.1.2) (den j.1.2) (px i + px i) (py i + py i) (px j + px j) (py j + py j) + 2 * NM ^ 4 * sfar i.1.2 j.1.2 * Sb i j := by
  have E : HasI (fun z : Space × Space => v (‖z.1 - z.2‖ ^ 2) * (EE i j z.1 * EE i j z.2)) _ := g.bil ..
  --> E : HasI (fun z => v (‖z.1 - z.2‖ ^ 2) * (EE (↑i) (↑j) z.1 * EE (↑i) (↑j) z.2)) (∑ u ∈ R2 NW ×ˢ R2 NW, ∑ t ∈ R2 NW ×ˢ R2 NW, Eb (↑i) (↑j) u.1 u.2 * Eb (↑i) (↑j) t.1 t.2 * w (px ↑i + ↑t.1.1 + (px ↑j + ↑t.2.1) - (px ↑i + ↑u.1.1 + (px ↑j + ↑u.2.1))) (py ↑i + ↑t.1.2 + (py ↑j + ↑t.2.2) - (py ↑i + ↑u.1.2 + (py ↑j + ↑u.2.2))))
  refine ((PP_i H g i j).hasI.le ((g.ex (den i.1.2) (den j.1.2) (px i + px i) (py i + py i) (px j + px j) (py j + py j)).add (E.mul (NM ^ 4))) (.of_forall fun z => ?_)).trans (add_le_add le_rfl ?_)
  swap
  --> ⊢ ↑NM ^ 4 * ∑ u ∈ R2 NW ×ˢ R2 NW, ∑ t ∈ R2 NW ×ˢ R2 NW, Eb (↑i) (↑j) u.1 u.2 * Eb (↑i) (↑j) t.1 t.2 * w (px ↑i + ↑t.1.1 + (px ↑j + ↑t.2.1) - (px ↑i + ↑u.1.1 + (px ↑j + ↑u.2.1))) (py ↑i + ↑t.1.2 + (py ↑j + ↑t.2.2) - (py ↑i + ↑u.1.2 + (py ↑j + ↑u.2.2))) ≤ …
  · grw [sum_le_sum fun a _ => sum_le_sum fun b _ => mul_le_mul_of_nonneg_left (g.two H ..) (show 0 ≤ Eb i j a.1 a.2 * Eb i j b.1 b.2 by unfold Eb ev ov; positivity)]
    --> ⊢ ↑NM ^ 4 * ∑ i_1 ∈ R2 NW ×ˢ R2 NW, ∑ i_2 ∈ R2 NW ×ˢ R2 NW, Eb (↑i) (↑j) i_1.1 i_1.2 * Eb (↑i) (↑j) i_2.1 i_2.2 * 2 ≤ …
    simp only [← sum_mul, ← mul_sum]; rw [← Sb]
    --> ⊢ ↑NM ^ 4 * (Sb ↑i ↑j * Sb ↑i ↑j * 2) ≤ 2 * ↑NM ^ 4 * sfar ↑(↑i).2 ↑(↑j).2 * Sb ↑i ↑j
    have := Sb_nn i j
    --> this : 0 ≤ Sb ↑i ↑j
    linear_combination 2 * (NM:ℝ) ^ 4 * Sb i j * Sb_far H h
  --> z : Space × Space
  --> ⊢ v (‖z.1 - z.2‖ ^ 2) * PP i j z ≤ v (‖z.1 - z.2‖ ^ 2) * (Ex (den ↑(↑i).2) (px ↑i + px ↑i) (py ↑i + py ↑i) z.1 * Ex (den ↑(↑j).2) (px ↑j + px ↑j) (py ↑j + py ↑j) z.2) + ↑NM ^ 4 * (v (‖z.1 - z.2‖ ^ 2) * (EE (↑i) (↑j) z.1 * EE (↑i) (↑j) z.2))
  have k {i : Λ} (D : Deep Λ i) (x) : ∃ r : ℝ, 0 ≤ r ∧ r ≤ Ex (den i.1.2) (px i + px i) (py i + py i) x ∧ ∑ a ∈ R2 NM, cx (r1 i.1.2 a.1 a.2) * DD i i a.1 a.2 x = r := by
    have p : 0 ≤ ∑ a ∈ R2 NM, cx (r1 i.1.2 a.1 a.2) * DD i i a.1 a.2 x := by
      rw [← rdm1 H D fun a c => DD i i a c x]; simp only [UT, cx_ku, ← ip_phi, ip, RR_sum]
      --> ⊢ 0 ≤ ∑ a, RR (PsiL Λ) {i} fun s t => (starRingEnd ℂ) (phi1 (i, s i) a x) * phi1 (i, t i) a x
      exact sum_nonneg fun _ _ => RR_nn ..
    refine ⟨_, p.1, ?_, Complex.ext rfl p.2.symm⟩
    --> ⊢ (∑ a ∈ R2 NM, …).re ≤ Ex (den ↑(↑i).2) (px ↑i + px ↑i) (py ↑i + py ↑i) x
    simp only [Complex.re_sum, Complex.re_mul_ofReal, DD1 H, Ex, mul_sum, ← mul_assoc]
    --> ⊢ ∑ x_1 ∈ R2 NM, ∑ x_2 ∈ R2 NQ, (cx (r1 (↑(↑i).2) x_1.1 x_1.2)).re * d1 (↑(↑i).2) x_1.1 x_1.2 x_2.1 x_2.2 * G2 (px ↑i + px ↑i + ↑x_2.1) (py ↑i + py ↑i + ↑x_2.2) x ≤ ∑ u ∈ R2 NQ, den (↑(↑i).2) u.1 u.2 * G2 (px ↑i + px ↑i + ↑u.1) (py ↑i + py ↑i + ↑u.2) x
    rw [sum_comm]; refine sum_le_sum fun u _ => ?_
    --> u : ℕ × ℕ;  x✝ : u ∈ R2 NQ
    --> ⊢ ∑ x_1 ∈ R2 NM, (cx (r1 (↑(↑i).2) x_1.1 x_1.2)).re * d1 (↑(↑i).2) x_1.1 x_1.2 u.1 u.2 * … ≤ den (↑(↑i).2) u.1 u.2 * G2 (px ↑i + px ↑i + ↑u.1) (py ↑i + py ↑i + ↑u.2) x
    rw [← sum_mul, sum_product]; /-> ⊢ (∑ x ∈ range NM, ∑ y ∈ range NM, (cx (r1 ↑(↑i).2 (x, y).1 (x, y).2)).re * d1 ↑(↑i).2 (x, y).1 (x, y).2 u.1 u.2) * … ≤ … -/ exact mul_le_mul_of_nonneg_right (le_max_left ..) (G2_nn ..)
  obtain ⟨r, r0, r1, e⟩ := k D z.1; obtain ⟨s, s0, s1, f⟩ := k D' z.2
  --> r : ℝ;  r0 : 0 ≤ r;  r1 : r ≤ Ex (den ↑(↑i).2) (px ↑i + px ↑i) (py ↑i + py ↑i) z.1
  --> e : ∑ a ∈ R2 NM, cx (Numerics.r1 (↑(↑i).2) a.1 a.2) * ↑(DD (↑i) (↑i) a.1 a.2 z.1) = ↑r;  s : ℝ
  --> s0 : 0 ≤ s;  s1 : s ≤ Ex (den ↑(↑j).2) (px ↑j + px ↑j) (py ↑j + py ↑j) z.2
  --> f : ∑ a ∈ R2 NM, cx (Numerics.r1 (↑(↑j).2) a.1 a.2) * ↑(DD (↑j) (↑j) a.1 a.2 z.2) = ↑s
  rw [mul_left_comm (_ ^ 4), ← mul_add]; refine mul_le_mul_of_nonneg_left ?_ (g.v0 _)
  --> ⊢ PP i j z ≤ … * … + ↑NM ^ 4 * …
  simp only [(rho_far H n D D' h).pp, sub_eq_add_neg, mul_add, sum_add_distrib]
  --> ⊢ ∑ x ∈ R2 NM, ∑ x_1 ∈ R2 NM, (cx (Numerics.r1 (↑(↑i).2) x.1 x.2) * cx (Numerics.r1 (↑(↑j).2) x_1.1 x_1.2)).re * (DD (↑i) (↑i) x.1 x.2 z.1 * DD (↑j) (↑j) x_1.1 x_1.2 z.2) + ∑ x ∈ R2 NM, ∑ x_1 ∈ R2 NM, (cx (Numerics.r1 (↑(↑i).2) x.1 x.2) * cx (Numerics.r1 (↑(↑j).2) x_1.1 x_1.2)).re * -(DD (↑i) (↑j) x.1 x_1.2 z.1 * DD (↑i) (↑j) x.2 x_1.1 z.2) ≤ …
  refine add_le_add (le_trans (le_of_eq ?_) (mul_le_mul r1 s1 s0 (r0.trans r1))) ?_
  --> ⊢ ∑ x ∈ R2 NM, ∑ x_1 ∈ R2 NM, (cx (Numerics.r1 (↑(↑i).2) x.1 x.2) * cx (Numerics.r1 (↑(↑j).2) x_1.1 x_1.2)).re * (DD (↑i) (↑i) x.1 x.2 z.1 * DD (↑j) (↑j) x_1.1 x_1.2 z.2) = r * s
  · rw [← Complex.ofReal_re (r * s), Complex.ofReal_mul, ← e, ← f, sum_mul_sum]
    --> ⊢ … = (∑ i_1 ∈ R2 NM, ∑ j_1 ∈ R2 NM, cx (Numerics.r1 (↑(↑i).2) i_1.1 i_1.2) * ↑(DD (↑i) (↑i) i_1.1 i_1.2 z.1) * (cx (Numerics.r1 (↑(↑j).2) j_1.1 j_1.2) * ↑(DD (↑j) (↑j) j_1.1 j_1.2 z.2))).re
    simp only [Complex.re_sum, mul_mul_mul_comm _ (Complex.ofReal _), ← Complex.ofReal_mul, Complex.re_mul_ofReal]
  --> ⊢ ∑ x ∈ R2 NM, ∑ x_1 ∈ R2 NM, (cx (Numerics.r1 (↑(↑i).2) x.1 x.2) * cx (Numerics.r1 (↑(↑j).2) x_1.1 x_1.2)).re * -(DD (↑i) (↑j) x.1 x_1.2 z.1 * DD (↑i) (↑j) x.2 x_1.1 z.2) ≤ ↑NM ^ 4 * (EE (↑i) (↑j) z.1 * EE (↑i) (↑j) z.2)
  refine (sum_le_sum fun a ha => sum_le_sum (g := fun _ => 1 * 1 * (EE i j z.1 * EE i j z.2)) fun b hb => ?_).trans_eq (by simp; /-> ⊢ ↑NM * ↑NM * (↑NM * ↑NM * …) = ↑NM ^ 4 * (EE (↑i) (↑j) z.1 * EE (↑i) (↑j) z.2) -/ ring)
  --> a : ℕ × ℕ;  ha : a ∈ R2 NM;  b : ℕ × ℕ;  hb : b ∈ R2 NM
  --> ⊢ (cx (Numerics.r1 (↑(↑i).2) a.1 a.2) * cx (Numerics.r1 (↑(↑j).2) b.1 b.2)).re * -(DD (↑i) (↑j) a.1 b.2 z.1 * DD (↑i) (↑j) a.2 b.1 z.2) ≤ 1 * 1 * …
  rw [mem_product] at ha hb
  --> ha : a.1 ∈ range NM ∧ a.2 ∈ range NM;  hb : b.1 ∈ range NM ∧ b.2 ∈ range NM
  --> ⊢ (fun x => (cx (Numerics.r1 (↑(↑i).2) a.1 a.2) * cx (Numerics.r1 (↑(↑j).2) x.1 x.2)).re * -(DD (↑i) (↑j) a.1 x.2 z.1 * DD (↑i) (↑j) a.2 x.1 z.2)) b ≤ …
  have o (p : Fin NS) {a : ℕ × ℕ} (h : a.1 ∈ range NM ∧ a.2 ∈ range NM) : ‖cx (Numerics.r1 p a.1 a.2)‖ ≤ 1 := (Complex.norm_le_abs_re_add_abs_im _).trans (H.r p p.2 _ (mem_range.1 h.1) _ (mem_range.1 h.2))
  have x := DD_le H i j ha.1 hb.2 z.1; have y := DD_le H i j ha.2 hb.1 z.2; have := (abs_nonneg _).trans x
  --> x : |DD (↑i) (↑j) a.1 b.2 z.1| ≤ EE (↑i) (↑j) z.1;  y : |DD (↑i) (↑j) a.2 b.1 z.2| ≤ EE (↑i) (↑j) z.2
  --> this : 0 ≤ EE (↑i) (↑j) z.1
  have := o i.1.2 ha; have := o j.1.2 hb
  --> this✝ : ‖cx (Numerics.r1 (↑(↑i).2) a.1 a.2)‖ ≤ 1;  this : ‖cx (Numerics.r1 (↑(↑j).2) b.1 b.2)‖ ≤ 1
  refine (le_abs_self _).trans ?_
  --> ⊢ |(fun x => (cx (Numerics.r1 (↑(↑i).2) a.1 a.2) * cx (Numerics.r1 (↑(↑j).2) x.1 x.2)).re * -(DD (↑i) (↑j) a.1 x.2 z.1 * DD (↑i) (↑j) a.2 x.1 z.2)) b| ≤ 1 * 1 * (EE (↑i) (↑j) z.1 * EE (↑i) (↑j) z.2)
  grw [abs_mul, abs_neg, abs_mul, Complex.abs_re_le_norm, norm_mul]; /-> ⊢ ‖cx (Numerics.r1 (↑(↑i).2) a.1 a.2)‖ * ‖cx (Numerics.r1 (↑(↑j).2) b.1 b.2)‖ * (|DD (↑i) (↑j) a.1 b.2 z.1| * |DD (↑i) (↑j) a.2 b.1 z.2|) ≤ … -/ gcongr

lemma BW_sum (i : Site) (f : (ℝ → ℝ → ℝ) → Site → ℝ) (hf : ∀ w j, f w j = BW w (den i.2) (den j.2) (px i + px i) (py i + py i) (px j + px j) (py j + py j)) (q : Fin NS) :
    ∃ B, SB (fun z => f w (i.1 + z, q)) B ∧ (B - ∑ x ∈ R2 5, if nr i.2 q x.1 x.2 ≠ 0 then f wR (nb i q x.1 x.2) else 0) = efar i.2 q := by
  have k (x) (hx : x < 2) (z m) (hm : m < NQ) (l : ℕ) : ∃ c : ℤ, ∀ n, ps x q (z + n) + ps x q (z + n) + l - (ps x i.2 z + ps x i.2 z + m) = ((2 * so i.2 q x 2 + l - m) % (2 * LL x) : ℕ) - 200 + 2 * LL x * (n + c : ℤ) := by
    have a := wt_eq (so_eq H hx i.2 q (z := z) (z' := z) (d := 2) (by omega)) hm l
    --> a : ↑(2 * so (↑i.2) (↑q) x 2 + l - m) - 200 = ps x (↑q) z + ps x (↑q) z + ↑l - (ps x (↑i.2) z + ps x (↑i.2) z + ↑m)
    generalize 2 * so i.2 q x 2 + l - m = s at *
    --> s : ℕ;  a : ↑s - 200 = ps x (↑q) z + ps x (↑q) z + ↑l - (ps x (↑i.2) z + ps x (↑i.2) z + ↑m)
    --> ⊢ ∃ c, ∀ (n : ℤ), … = ↑(s % (2 * LL x)) - 200 + 2 * ↑(LL x) * ↑(n + c)
    have b := Nat.mod_add_div s (2 * LL x)
    --> b : s % (2 * LL x) + 2 * LL x * (s / (2 * LL x)) = s
    generalize s % _ = r, s / _ = c at *
    --> r c : ℕ;  b : r + 2 * LL x * c = s  ⊢ ∃ c, ∀ (n : ℤ), … = ↑r - 200 + 2 * ↑(LL x) * ↑(n + c)
    refine ⟨c, fun n => ?_⟩
    --> n : ℤ  ⊢ … = ↑r - 200 + 2 * ↑(LL x) * ↑(n + ↑c)
    subst b; push_cast [ps] at a ⊢; /-> a : ↑r + 2 * ↑(LL x) * ↑c - 200 = ↑(org (↑q) x) + ↑(LL x) * ↑z + (↑(org (↑q) x) + ↑(LL x) * ↑z) + ↑l - (↑(org (↑i.2) x) + ↑(LL x) * ↑z + (↑(org (↑i.2) x) + ↑(LL x) * ↑z) + ↑m)  ⊢ ↑(org (↑q) x) + ↑(LL x) * (↑z + ↑n) + (↑(org (↑q) x) + ↑(LL x) * (↑z + ↑n)) + ↑l - (↑(org (↑i.2) x) + ↑(LL x) * ↑z + (↑(org (↑i.2) x) + ↑(LL x) * ↑z) + ↑m) = ↑r - 200 + 2 * ↑(LL x) * (↑n + ↑c) -/ linarith
  simp only [hf, BW, ← sum_product' (R2 NQ)]
  refine ⟨_, SB.sum (B := fun m => ws ((2 * so i.2 q 0 2 + m.2.1 - m.1.1) % (2 * LL 0)) ((2 * so i.2 q 1 2 + m.2.2 - m.1.2) % (2 * LL 1))) (fun m hm => ?_) fun _ => by unfold den; positivity, ?_⟩
  --> m : (ℕ × ℕ) × ℕ × ℕ;  hm : m ∈ R2 NQ ×ˢ R2 NQ
  --> ⊢ SB (fun z => w (px (i.1 + z, q) + px (i.1 + z, q) + ↑m.2.1 - (px i + px i + ↑m.1.1)) (py (i.1 + z, q) + py (i.1 + z, q) + ↑m.2.2 - (py i + py i + ↑m.1.2))) (ws ((2 * so (↑i.2) (↑q) 0 2 + m.2.1 - m.1.1) % (2 * LL 0)) ((2 * so (↑i.2) (↑q) 1 2 + m.2.2 - m.1.2) % (2 * LL 1)))
  · simp at hm
    --> hm : (m.1.1 < NQ ∧ m.1.2 < NQ) ∧ m.2.1 < NQ ∧ m.2.2 < NQ
    obtain ⟨a, ha⟩ := k 0 (by omega) i.1.1 _ hm.1.1 m.2.1; obtain ⟨b, hb⟩ := k 1 (by omega) i.1.2 _ hm.1.2 m.2.2
    --> a : ℤ
    --> ha : ∀ (n : ℤ), ps 0 (↑q) (i.1.1 + n) + ps 0 (↑q) (i.1.1 + n) + ↑m.2.1 - (ps 0 (↑i.2) i.1.1 + ps 0 (↑i.2) i.1.1 + ↑m.1.1) = ↑((2 * so (↑i.2) (↑q) 0 2 + m.2.1 - m.1.1) % (2 * LL 0)) - 200 + 2 * ↑(LL 0) * ↑(n + a)
    --> b : ℤ
    --> hb : ∀ (n : ℤ), ps 1 (↑q) (i.1.2 + n) + ps 1 (↑q) (i.1.2 + n) + ↑m.2.2 - (ps 1 (↑i.2) i.1.2 + ps 1 (↑i.2) i.1.2 + ↑m.1.2) = ↑((2 * so (↑i.2) (↑q) 1 2 + m.2.2 - m.1.2) % (2 * LL 1)) - 200 + 2 * ↑(LL 1) * ↑(n + b)
    have := Lpos H 0; have := Lpos H 1
    --> this✝ : 0 < LL 0;  this : 0 < LL 1
    exact (g.s _ (Nat.mod_lt _ (by omega)) _ (Nat.mod_lt _ (by omega))).inj (· + (a, b)) (add_left_injective _) fun z => congrArg₂ w (ha _) (hb _)
  · refine (near_sub _ _ _ (nr i.2 q · · ≠ 0) (fun (m : (ℕ × ℕ) × ℕ × ℕ) x y => wt (2 * so i.2 q 0 x + m.2.1 - m.1.1) (2 * so i.2 q 1 y + m.2.2 - m.1.2))
      (fun m x y => wR (px (nb i q x y) + px (nb i q x y) + m.2.1 - (px i + px i + m.1.1)) (py (nb i q x y) + py (nb i q x y) + m.2.2 - (py i + py i + m.1.2))) fun m hm x y => ?_).trans ?_
    --> m : (ℕ × ℕ) × ℕ × ℕ;  hm : m ∈ R2 NQ ×ˢ R2 NQ;  x y : ℕ
    --> ⊢ wt (2 * so (↑i.2) (↑q) 0 x + m.2.1 - m.1.1) (2 * so (↑i.2) (↑q) 1 y + m.2.2 - m.1.2) = wR (px (nb i q x y) + px (nb i q x y) + ↑m.2.1 - (px i + px i + ↑m.1.1)) (py (nb i q x y) + py (nb i q x y) + ↑m.2.2 - (py i + py i + ↑m.1.2))
    · simp at hm
      --> hm : (m.1.1 < NQ ∧ m.1.2 < NQ) ∧ m.2.1 < NQ ∧ m.2.2 < NQ
      exact congrArg₂ wR (wt_eq (so_eq H (by omega) _ _ rfl) hm.1.1 _) (wt_eq (so_eq H (by omega) _ _ rfl) hm.1.2 _)
    --> ⊢ ∑ a ∈ R2 NQ ×ˢ R2 NQ, den (↑i.2) a.1.1 a.1.2 * den (↑q) a.2.1 a.2.2 * (ws ((2 * so (↑i.2) (↑q) 0 2 + a.2.1 - a.1.1) % (2 * LL 0)) ((2 * so (↑i.2) (↑q) 1 2 + a.2.2 - a.1.2) % (2 * LL 1)) - ∑ x ∈ range 5, ∑ y ∈ range 5, if nr (↑i.2) (↑q) x y ≠ 0 then wt (2 * so (↑i.2) (↑q) 0 x + a.2.1 - a.1.1) (2 * so (↑i.2) (↑q) 1 y + a.2.2 - a.1.2) else 0) = efar ↑i.2 ↑q
    simp only [sum_product, efar]
    refine rcongr fun a ha => rcongr fun b hb => ?_
    --> a : ℕ;  ha : a < NQ;  b : ℕ;  hb : b < NQ  ⊢ (long)
    have e {a} (h : a < NQ) (s x) : s + (x + NQ - a) - NQ = s + x - a := by omega
    simp only [wf, e ha, e hb]

lemma pair_total (i : Λ) (D : Deep Λ i) (T : Finset Λ) (hT : ∀ j ∈ T, i ≠ j ∧ Deep Λ j) : ∑ j ∈ T, ∫ z : Space × Space, v (‖z.1 - z.2‖ ^ 2) * PP i j z ≤ epair i.1.2 := by
  obtain ⟨B, b1, b2⟩ := Sb_sum H i
  --> B : Fin NS → ℝ;  b1 : ∀ (q : Fin NS), SB (fun z => Sb ↑i ((↑i).1 + z, q)) (B q)
  --> b2 : ∀ (q : Fin NS), (B q - ∑ x ∈ R2 5, if nr (↑(↑i).2) (↑q) x.1 x.2 ≠ 0 then Sb (↑i) (nb (↑i) q x.1 x.2) else 0) = sfar ↑(↑i).2 ↑q
  let f (w) (j : Site) := BW w (den i.1.2) (den j.2) (px i + px i) (py i + py i) (px j + px j) (py j + py j)
  choose C c1 c2 using BW_sum H g i f fun _ _ => rfl
  --> C : Fin NS → ℝ;  c1 : ∀ (q : Fin NS), SB (fun z => f w ((↑i).1 + z, q)) (C q)
  --> c2 : ∀ (q : Fin NS), (C q - ∑ x ∈ R2 5, if nr (↑(↑i).2) (↑q) x.1 x.2 ≠ 0 then f wR (nb (↑i) q x.1 x.2) else 0) = efar ↑(↑i).2 ↑q
  have d0 (p a b q c d) : 0 ≤ den p a b * den q c d := by unfold den; /-> ⊢ 0 ≤ max (∑ a_1 ∈ range NM, ∑ c ∈ range NM, r1 p a_1 c 0 * d1 p a_1 c a b) 0 * max (∑ a ∈ range NM, ∑ c_1 ∈ range NM, r1 q a c_1 0 * d1 q a c_1 c d) 0 -/ positivity
  have s0 (q : Fin NS) : 0 ≤ 2 * NM ^ 4 * sfar i.1.2 q := by have := sfar_nn H i q; /-> this : 0 ≤ sfar ↑(↑i).2 ↑q -/ positivity
  obtain ⟨F, f1, f2, f3⟩ := far_sum i (fun j => f w j + 2 * NM ^ 4 * sfar i.1.2 j.2 * Sb i j)
    (fun j => add_nonneg (sum_nonneg fun _ _ => sum_nonneg fun _ _ => mul_nonneg (d0 ..) (g.w0 ..)) (mul_nonneg (s0 _) (Sb_nn ..)))
    (fun q => C q + 2 * NM ^ 4 * sfar i.1.2 q * B q) (fun q T => by
      --> hT : ∀ j ∈ T✝, i ≠ j ∧ Deep Λ ↑j;  q : Fin NS;  T : Finset Z2
      --> ⊢ ∑ n ∈ T, (fun z => f w ((↑i).1 + z, q) + 2 * ↑NM ^ 4 * sfar ↑(↑i).2 ↑((↑i).1 + z, q).2 * Sb ↑i ((↑i).1 + z, q)) n ≤ C q + 2 * ↑NM ^ 4 * sfar ↑(↑i).2 ↑q * B q
      dsimp only; rw [sum_add_distrib, ← mul_sum]; /-> ⊢ ∑ x ∈ T, f w ((↑i).1 + x, q) + 2 * ↑NM ^ 4 * sfar ↑(↑i).2 ↑q * ∑ i_1 ∈ T, Sb ↑i ((↑i).1 + i_1, q) ≤ … -/ exact add_le_add (c1 q T) (mul_le_mul_of_nonneg_left (b1 q T) (s0 q)))
    (fun q x y => if i.1.2.1 = q ∧ x = 2 ∧ y = 2 then 0 else enear (ni i.1.2 q x y)) fun q x hx y hy h => by
      --> q : Fin NS;  x : ℕ;  hx : x < 5;  y : ℕ;  hy : y < 5;  h : nr (↑(↑i).2) (↑q) x y ≠ 0
      --> ⊢ 0 ≤ if ↑(↑i).2 = ↑q ∧ x = 2 ∧ y = 2 then 0 else enear (ni (↑(↑i).2) (↑q) x y)
      split_ifs with e
      --> e : ↑(↑i).2 = ↑q ∧ x = 2 ∧ y = 2  ⊢ 0 ≤ 0
      · rfl
      --> e : ¬(↑(↑i).2 = ↑q ∧ x = 2 ∧ y = 2)  ⊢ 0 ≤ enear (ni (↑(↑i).2) (↑q) x y)
      · exact H.en.2 _ ((near_rel H i q hx hy h e).elim (·.1) (·.1))
  --> F : Site → ℝ
  --> f1 : SB F (∑ q, ((∑ x ∈ range 5, ∑ y ∈ range 5, if nr (↑(↑i).2) (↑q) x y ≠ 0 then if ↑(↑i).2 = ↑q ∧ x = 2 ∧ y = 2 then 0 else enear (ni (↑(↑i).2) (↑q) x y) else 0) + (C q + 2 * ↑NM ^ 4 * sfar ↑(↑i).2 ↑q * B q - ∑ x ∈ R2 5, if nr (↑(↑i).2) (↑q) x.1 x.2 ≠ 0 then f w (nb (↑i) q x.1 x.2) + 2 * ↑NM ^ 4 * sfar ↑(↑i).2 ↑(nb (↑i) q x.1 x.2).2 * Sb (↑i) (nb (↑i) q x.1 x.2) else 0)))
  --> f2 : ∀ (j : Site), ¬Near (↑i) j → F j = f w j + 2 * ↑NM ^ 4 * sfar ↑(↑i).2 ↑j.2 * Sb (↑i) j
  --> f3 : ∀ (q : Fin NS), ∀ x < 5, ∀ y < 5, nr (↑(↑i).2) (↑q) x y ≠ 0 → F (nb (↑i) q x y) = if ↑(↑i).2 = ↑q ∧ x = 2 ∧ y = 2 then 0 else enear (ni (↑(↑i).2) (↑q) x y)
  refine le_trans (sum_le_sum fun j hj => ?_) ((f1.inj _ Subtype.val_injective (fun _ => rfl) T).trans ?_)
  --> j : ↥Λ;  hj : j ∈ T  ⊢ ∫ (z : Space × Space), v (‖z.1 - z.2‖ ^ 2) * PP i j z ≤ F ↑j
  · obtain ⟨n, D'⟩ := hT j hj
    --> n : i ≠ j;  D' : Deep Λ ↑j
    by_cases h : Near i j
    swap; rw [f2 _ h]; /-> h : ¬Near ↑i ↑j  ⊢ ∫ (z : Space × Space), v (‖z.1 - z.2‖ ^ 2) * PP i j z ≤ f w ↑j + 2 * ↑NM ^ 4 * sfar ↑(↑i).2 ↑(↑j).2 * Sb ↑i ↑j -/ exact far_le H g n D D' h
    --> h : Near ↑i ↑j
    obtain ⟨q, x, hx, y, hy, e, h⟩ := h
    --> q : Fin NS;  x : ℕ;  hx : x < 5;  y : ℕ;  hy : y < 5;  e : ↑j = nb (↑i) q x y
    --> h : nr (↑(↑i).2) (↑q) x y ≠ 0
    have m : ¬(i.1.2.1 = q ∧ x = 2 ∧ y = 2) := fun m => n (Subtype.ext (by rw [e]; simp only [site_ext, nb]; /-> m : ↑(↑i).2 = ↑q ∧ x = 2 ∧ y = 2  ⊢ (↑i).1.1 = (↑i).1.1 + ↑x - 2 ∧ (↑i).1.2 = (↑i).1.2 + ↑y - 2 ∧ ↑(↑i).2 = ↑q -/ omega))
    rw [e, f3 q x hx y hy h, if_neg m]
    --> ⊢ ∫ (z : Space × Space), v (‖z.1 - z.2‖ ^ 2) * PP i j z ≤ enear (ni (↑(↑i).2) (↑q) x y)
    rcases e ▸ near_rel H i q hx hy h m with r | r
    --> r : Rel2 (ni (↑(↑i).2) (↑q) x y) ↑i ↑j
    · exact near_le H g n D r
    --> r : Rel2 (ni (↑(↑i).2) (↑q) x y) ↑j ↑i
    · refine le_trans (le_of_eq (Eq.trans ?_ (integral_prod_swap _))) (near_le H g n.symm D' r)
      --> ⊢ … = ∫ (z : Space × Space), v (‖z.swap.1 - z.swap.2‖ ^ 2) * PP j i z.swap ∂volume.prod volume
      simp only [PP, P2_symm _ _ i j, Prod.fst_swap, Prod.snd_swap, norm_sub_rev]; /-> ⊢ ∫ (z : Space × Space), v (‖z.1 - z.2‖ ^ 2) * (P2 (PsiL Λ) phi1 j i z.2 z.1).re = ∫ (z : Space × Space), v (‖z.1 - z.2‖ ^ 2) * (P2 (PsiL Λ) phi1 j i z.2 z.1).re ∂volume.prod volume -/ rfl
  --> ⊢ ∑ q, ((∑ x ∈ range 5, ∑ y ∈ range 5, if nr (↑(↑i).2) (↑q) x y ≠ 0 then if ↑(↑i).2 = ↑q ∧ x = 2 ∧ y = 2 then 0 else enear (ni (↑(↑i).2) (↑q) x y) else 0) + (C q + 2 * ↑NM ^ 4 * sfar ↑(↑i).2 ↑q * B q - ∑ x ∈ R2 5, if nr (↑(↑i).2) (↑q) x.1 x.2 ≠ 0 then f w (nb (↑i) q x.1 x.2) + 2 * ↑NM ^ 4 * sfar ↑(↑i).2 ↑(nb (↑i) q x.1 x.2).2 * Sb (↑i) (nb (↑i) q x.1 x.2) else 0)) ≤ epair ↑(↑i).2
  · rw [epair, sum_range (n := NS)]; refine sum_le_sum fun q _ => add_le_add le_rfl ?_
    --> q : Fin NS;  x✝ : q ∈ univ  ⊢ … ≤ efar ↑(↑i).2 ↑q + 2 * ↑NM ^ 4 * sfar ↑(↑i).2 ↑q * sfar ↑(↑i).2 ↑q
    have a := c2 q; have b := b2 q
    --> a : (C q - ∑ x ∈ R2 5, if nr (↑(↑i).2) (↑q) x.1 x.2 ≠ 0 then f wR (nb (↑i) q x.1 x.2) else 0) = efar ↑(↑i).2 ↑q
    --> b : (B q - ∑ x ∈ R2 5, if nr (↑(↑i).2) (↑q) x.1 x.2 ≠ 0 then Sb (↑i) (nb (↑i) q x.1 x.2) else 0) = sfar ↑(↑i).2 ↑q
    simp only [← sum_filter, sum_add_distrib, show ∀ x y, (nb i q x y).2 = q from fun _ _ => rfl, ← mul_sum] at a b ⊢
    --> a : C q - ∑ a ∈ R2 5 with nr (↑(↑i).2) (↑q) a.1 a.2 ≠ 0, f wR (nb (↑i) q a.1 a.2) = efar ↑(↑i).2 ↑q
    --> b : B q - ∑ a ∈ R2 5 with nr (↑(↑i).2) (↑q) a.1 a.2 ≠ 0, Sb (↑i) (nb (↑i) q a.1 a.2) = sfar ↑(↑i).2 ↑q
    --> ⊢ … - (∑ x ∈ R2 5 with nr (↑(↑i).2) (↑q) x.1 x.2 ≠ 0, f w (nb (↑i) q x.1 x.2) + 2 * ↑NM ^ 4 * sfar ↑(↑i).2 ↑q * ∑ i_1 ∈ R2 5 with nr (↑(↑i).2) (↑q) i_1.1 i_1.2 ≠ 0, Sb (↑i) (nb (↑i) q i_1.1 i_1.2)) ≤ …
    have l (j) : f wR j ≤ f w j := sum_le_sum fun _ _ => sum_le_sum fun _ _ => mul_le_mul_of_nonneg_left (g.lo ..) (d0 ..)
    linear_combination a + 2 * (NM:ℝ) ^ 4 * sfar i.1.2 q * b + sum_le_sum (s := {x ∈ R2 5 | nr i.1.2 q x.1 x.2 ≠ 0}) fun x _ => l (nb i q x.1 x.2)
end
end

/-! ## The upper energy bound -/
section
set_option maxHeartbeats 400000
noncomputable section
open MeasureTheory Finset Numerics ComplexConjugate ComplexOrder Filter Topology

abbrev Fam := Fin 2 → Space → ℝ
def hR (μ : ℝ) (f g : Fam) (x : Space) : ℝ := 1 / 2 * (∑ k, ∑ c, pd k f c x * pd k g c x) + (moire x - μ) * ∑ c, f c x * g c x
def hh2 (k : Fin 2) (a b : ℝ) (x : Space) := -2 / hh k * (x k / hh k - if k = 0 then a else b) * g2 a b x
lemma chi_d (i a c) : ContDiff ℝ (⊤ : ℕ∞) (chi i a c) := by unfold chi Ox g2 g1; /-> ⊢ ContDiff ℝ ↑⊤ fun x => ∑ m ∈ R2 NW, co (↑i.2) a (↑c) m.1 m.2 * (√(kap1 (hh 0)) * Real.exp (-(x.ofLp 0 / hh 0 - (px i + ↑m.1)) ^ 2) * (√(kap1 (hh 1)) * Real.exp (-(x.ofLp 1 / hh 1 - (py i + ↑m.2)) ^ 2))) -/ fun_prop
lemma chi_pd (k i a c x) : pd k (chi i a) c x = ∑ m ∈ R2 NW, co i.2 a c m.1 m.2 * hh2 k (px i + m.1) (py i + m.2) x := by
  have d (k : Fin 2) (h m) := (g1_d h m (x k)).comp_hasFDerivAt x (EuclideanSpace.proj (𝕜 := ℝ) k).hasFDerivAt
  --> d : ∀ (k : Fin 2) (h m : ℝ), HasFDerivAt (g1 h m ∘ ⇑(EuclideanSpace.proj k)) ((-2 / h * (x.ofLp k / h - m) * g1 h m (x.ofLp k)) • EuclideanSpace.proj k) x
  have : HasFDerivAt (chi i a c) _ x := HasFDerivAt.fun_sum (u := R2 NW) fun m _ => ((d 0 (hh 0) (px i + m.1)).fun_mul (d 1 (hh 1) (py i + m.2))).const_mul (co i.2 a c m.1 m.2)
  rw [pd, this.fderiv, ContinuousLinearMap.sum_apply]; refine sum_congr rfl fun m _ => congrArg (co i.2 a c m.1 m.2 * ·) ?_
  --> m : ℕ × ℕ;  x✝ : m ∈ R2 NW
  --> ⊢ ↑((g1 (hh 0) (px i + ↑m.1) ∘ ⇑(EuclideanSpace.proj 0)) x • (-2 / hh 1 * (x.ofLp 1 / hh 1 - (py i + ↑m.2)) * g1 (hh 1) (py i + ↑m.2) (x.ofLp 1)) • EuclideanSpace.proj 1 + (g1 (hh 1) (py i + ↑m.2) ∘ ⇑(EuclideanSpace.proj 1)) x • (-2 / hh 0 * (x.ofLp 0 / hh 0 - (px i + ↑m.1)) * g1 (hh 0) (px i + ↑m.1) (x.ofLp 0)) • EuclideanSpace.proj 0) (EuclideanSpace.single k 1) = hh2 k (px i + ↑m.1) (py i + ↑m.2) x
  fin_cases k <;> simp [hh2, g2] <;> ring
def RS (z : Z2) : Space := !₂[10.85 * (cn 0 * z.1), 5.425 * √3 * (cn 1 * z.2)]

lemma schur {α : Type} (s : Finset α) (G : α → α → ℂ) (h : ∀ a b, conj (G a b) = G b a) (r : ∀ a ∈ s, ∑ b ∈ s, ‖G a b‖ ≤ 1) (z : α → ℂ) :
    (∑ a ∈ s, ∑ b ∈ s, conj (z a) * z b * G a b).re ≤ ∑ a ∈ s, ‖z a‖ ^ 2 := by
  have k := sum_le_sum fun a ha => mul_le_of_le_one_right (sq_nonneg ‖z a‖) (r a ha)
  --> k : ∑ i ∈ s, ‖z i‖ ^ 2 * ∑ b ∈ s, ‖G i b‖ ≤ ∑ i ∈ s, ‖z i‖ ^ 2
  simp only [mul_sum] at k
  --> k : ∑ x ∈ s, ∑ i ∈ s, ‖z x‖ ^ 2 * ‖G x i‖ ≤ ∑ i ∈ s, ‖z i‖ ^ 2
  have l := k; rw [sum_comm] at l
  --> l : ∑ y ∈ s, ∑ x ∈ s, ‖z x‖ ^ 2 * ‖G x y‖ ≤ ∑ i ∈ s, ‖z i‖ ^ 2
  simp only [Complex.re_sum]
  --> ⊢ ∑ x ∈ s, ∑ i ∈ s, ((starRingEnd ℂ) (z x) * z i * G x i).re ≤ ∑ a ∈ s, ‖z a‖ ^ 2
  refine (sum_le_sum fun a _ => sum_le_sum (g := fun b => (‖z a‖ ^ 2 * ‖G a b‖ + ‖z b‖ ^ 2 * ‖G b a‖) / 2) fun b _ => (Complex.re_le_norm _).trans ?_).trans ?_
  --> a : α;  x✝¹ : a ∈ s;  b : α;  x✝ : b ∈ s
  --> ⊢ ‖(starRingEnd ℂ) (z a) * z b * G a b‖ ≤ (‖z a‖ ^ 2 * ‖G a b‖ + ‖z b‖ ^ 2 * ‖G b a‖) / 2
  · rw [← h a b]; simp only [norm_mul, Complex.norm_conj]; /-> ⊢ ‖z a‖ * ‖z b‖ * ‖G a b‖ ≤ (‖z a‖ ^ 2 * ‖G a b‖ + ‖z b‖ ^ 2 * ‖G a b‖) / 2 -/ linear_combination ‖G a b‖ / 2 * sq_nonneg (‖z a‖ - ‖z b‖)
  --> ⊢ ∑ i ∈ s, ∑ i_1 ∈ s, (‖z i‖ ^ 2 * ‖G i i_1‖ + ‖z i_1‖ ^ 2 * ‖G i_1 i‖) / 2 ≤ ∑ a ∈ s, ‖z a‖ ^ 2
  · simp only [← sum_div, sum_add_distrib]; /-> ⊢ (∑ x ∈ s, ∑ x_1 ∈ s, ‖z x‖ ^ 2 * ‖G x x_1‖ + ∑ x ∈ s, ∑ x_1 ∈ s, ‖z x_1‖ ^ 2 * ‖G x_1 x‖) / 2 ≤ ∑ a ∈ s, ‖z a‖ ^ 2 -/ linarith
lemma nsq_sum {α β : Type} (s : Finset α) (t : Finset β) (z : α → ℂ) (f : α → β → ℂ) :
    ((∑ c ∈ t, ‖∑ a ∈ s, z a * f a c‖ ^ 2 : ℝ) : ℂ) = ∑ a ∈ s, ∑ b ∈ s, conj (z a) * z b * ∑ c ∈ t, conj (f a c) * f b c := by
  push_cast [← Complex.conj_mul']; simp only [map_sum, sum_mul_sum, sum_comm (s := t) (t := s)]
  --> ⊢ ∑ x ∈ s, ∑ y ∈ s, ∑ x_1 ∈ t, (starRingEnd ℂ) (z x * f x x_1) * (z y * f y x_1) = …
  simp only [mul_sum, map_mul]; congr! 3; /-> x✝² : α;  a✝² : x✝² ∈ s;  x✝¹ : α;  a✝¹ : x✝¹ ∈ s;  x✝ : β;  a✝ : x✝ ∈ t  ⊢ (starRingEnd ℂ) (z x✝²) * (starRingEnd ℂ) (f x✝² x✝) * (z x✝¹ * f x✝¹ x✝) = (starRingEnd ℂ) (z x✝²) * z x✝¹ * ((starRingEnd ℂ) (f x✝² x✝) * f x✝¹ x✝) -/ ring

structure Cut (K : ℝ) (χ : Space → ℝ) : Prop where
  t : Test χ
  o : ∀ x, |χ x| ≤ 1
  k : ∀ x k, |fderiv ℝ χ x (EuclideanSpace.single k 1)| ≤ K
def cut (χ : Space → ℝ) (f : Fam) : Fam := fun c x => χ x * f c x
lemma cut_t {χ} (t : Test χ) (i a c) : Test (cut χ (chi i a) c) := ⟨t.d.mul (chi_d ..), t.s.mul_right⟩
lemma hR_int (μ) {f g : Fam} (a : ∀ c, Test (f c)) (b : ∀ c, Test (g c)) : Integrable (hR μ f g) := by
  refine Continuous.integrable_of_hasCompactSupport ?_ (.intro ((a 0).s.isCompact.union (a 1).s) fun x h => ?_)
  --> ⊢ Continuous (hR μ f g)
  · exact (continuous_const.mul (continuous_finset_sum _ fun k _ => continuous_finset_sum _ fun c _ => ((a c).dc _).mul ((b c).dc _))).add
      ((moire_cont.sub continuous_const).mul (continuous_finset_sum _ fun c _ => (a c).c.mul (b c).c))
  --> x : Space;  h : x ∉ tsupport (f 0) ∪ tsupport (f 1)  ⊢ hR μ f g x = 0
  · obtain ⟨p, q⟩ := not_or.1 h
    --> p : x ∉ tsupport (f 0);  q : x ∉ tsupport (f 1)
    simp [hR, pd, fderiv_of_notMem_tsupport ℝ p, fderiv_of_notMem_tsupport ℝ q, image_eq_zero_of_notMem_tsupport p, image_eq_zero_of_notMem_tsupport q]

lemma hR_bd (μ K) : ∃ C : ℝ, ∀ χ, Cut K χ → ∀ i a d x, |hR μ (cut χ (chi i a)) (cut χ (chi i d)) x - hR μ (chi i a) (chi i d) x| ≤ C * (hR (-1) (chi i a) (chi i a) x + hR (-1) (chi i d) (chi i d) x) := by
  refine ⟨2 * (2 + (0.24 + |μ|) * 2) * ((1 + K) ^ 2 + 1), fun χ h i a d x => ?_⟩
  --> χ : Space → ℝ;  h : Cut K χ;  i : Site;  a d : ℕ;  x : Space
  --> ⊢ … ≤ 2 * (2 + (0.24 + |μ|) * 2) * ((1 + K) ^ 2 + 1) * …
  let B (f : Fam) (r : ℝ) := ∀ c, |f c x| ≤ r ∧ ∀ k, |pd k f c x| ≤ r
  have b1 {f g r} (p : B f r) (q : B g r) : |hR μ f g x| ≤ (2 + (0.24 + |μ|) * 2) * r ^ 2 := by
    have r0 := (abs_nonneg _).trans (p 0).1
    --> r0 : 0 ≤ r
    have m {a b : ℝ} (p : |a| ≤ r) (q : |b| ≤ r) : |a * b| ≤ r * r := by rw [abs_mul]; /-> ⊢ |a| * |b| ≤ r * r -/ gcongr
    have s {f : Fin 2 → ℝ} {r} (p : ∀ c, |f c| ≤ r) : |∑ c, f c| ≤ 2 * r := by grw [Fin.sum_univ_two, abs_add_le, p, p, two_mul]
    grw [hR, abs_add_le, abs_mul, abs_mul, s fun k => s fun c => m ((p c).2 k) ((q c).2 k), s fun c => m (p c).1 (q c).1, abs_sub, moire_abs]
    --> ⊢ |1 / 2| * (2 * (2 * (r * r))) + (0.24 + |μ|) * (2 * (r * r)) ≤ (2 + (0.24 + |μ|) * 2) * r ^ 2
    norm_num; /-> ⊢ 1 / 2 * (2 * (2 * (r * r))) + (6 / 25 + |μ|) * (2 * (r * r)) ≤ (2 + (6 / 25 + |μ|) * 2) * r ^ 2 -/ linarith
  have b2 (f : Fam) (c k) : f c x ^ 2 + pd k f c x ^ 2 ≤ 2 * hR (-1) f f x := by
    have s (f : Fin 2 → ℝ) (c) : f c ^ 2 ≤ ∑ c, f c ^ 2 := single_le_sum (fun c _ => sq_nonneg (f c)) (mem_univ c)
    have := single_le_sum (f := fun k => ∑ c, pd k f c x ^ 2) (fun c _ => by positivity) (mem_univ k)
    --> this : ∑ c, pd k f c x ^ 2 ≤ ∑ x_1, ∑ c, pd x_1 f c x ^ 2
    simp only [hR, ← sq]
    --> ⊢ f c x ^ 2 + pd k f c x ^ 2 ≤ 2 * (1 / 2 * ∑ x_1, ∑ x_2, pd x_1 f x_2 x ^ 2 + (moire x - -1) * ∑ x_1, f x_1 x ^ 2)
    nlinarith [s (f · x) c, s (pd k f · x) c, sq_nonneg (f c x), (abs_le.1 (moire_abs x)).1]
  have b0 (f) : 0 ≤ 2 * hR (-1) f f x := le_trans (by positivity) (b2 f 0 0)
  obtain ⟨r, r0, e⟩ : ∃ r ≥ 0, r ^ 2 = 2 * hR (-1) (chi i a) (chi i a) x + 2 * hR (-1) (chi i d) (chi i d) x := ⟨_, Real.sqrt_nonneg _, Real.sq_sqrt (add_nonneg (b0 _) (b0 _))⟩
  have b3 (f) (l : 2 * hR (-1) f f x ≤ r ^ 2) : B f r := fun c => ⟨abs_le_of_sq_le_sq (by linarith [b2 f c 0, sq_nonneg (pd 0 f c x)]) r0, fun k => abs_le_of_sq_le_sq (by linarith [b2 f c k, sq_nonneg (f c x)]) r0⟩
  have K0 := (abs_nonneg _).trans (h.k x 0)
  --> K0 : 0 ≤ K
  have b4 {a} (p : B (chi i a) r) : B (cut χ (chi i a)) ((1 + K) * r) := fun c => ⟨by grw [cut, abs_mul, h.o, (p c).1]; gcongr; linarith, fun k => by
    --> e : r ^ 2 = 2 * hR (-1) (chi i a✝) (chi i a✝) x + 2 * hR (-1) (chi i d) (chi i d) x
    --> p : B (chi i a) r;  c k : Fin 2  ⊢ |pd k (cut χ (chi i a)) c x| ≤ (1 + K) * r
    have := (p c).2 k
    --> this : |pd k (chi i a) c x| ≤ r
    unfold pd at this; unfold pd cut; rw [fderiv_fun_mul (h.t.df x) ((chi_d ..).differentiable (by simp) x)]
    --> this : |(fderiv ℝ (chi i a c) x) (EuclideanSpace.single k 1)| ≤ r
    --> ⊢ |(χ x • fderiv ℝ (chi i a c) x + chi i a c x • fderiv ℝ χ x) (EuclideanSpace.single k 1)| ≤ (1 + K) * r
    simp only [ContinuousLinearMap.add_apply, ContinuousLinearMap.smul_apply, smul_eq_mul]
    --> ⊢ |χ x * (fderiv ℝ (chi i a c) x) (EuclideanSpace.single k 1) + chi i a c x * (fderiv ℝ χ x) (EuclideanSpace.single k 1)| ≤ (1 + K) * r
    grw [abs_add_le, abs_mul, abs_mul, h.o, h.k, this, (p c).1]; /-> ⊢ 1 * r + r * K ≤ (1 + K) * r -/ linarith⟩
  have p := b3 (chi i a) (by linarith [b0 (chi i d)]); have q := b3 (chi i d) (by linarith [b0 (chi i a)])
  --> p : B (chi i a) r;  q : B (chi i d) r
  refine (abs_sub _ _).trans ?_
  --> ⊢ |…| + |hR μ (chi i a) (chi i d) x| ≤ …
  linear_combination b1 p q + b1 (b4 p) (b4 q) + (2 + (0.24 + |μ|) * 2) * ((1 + K) ^ 2 + 1) * e

lemma ex_cut {δ : ℝ} (h : 0 < δ) : ∃ K, ∃ r > 0, ∀ n : ℕ, 0 < n → ∃ χ, Cut K χ ∧ (∀ x, χ x ≠ 0 → x ∈ _root_.box n) ∧
    ∀ a ∈ Set.Icc (δ * n) ((1 - δ) * n), ∀ b ∈ Set.Icc (δ * n) ((1 - δ) * n), ∀ x, ‖x - !₂[10.85 * a, 5.425 * √3 * b]‖ < r * n → χ x = 1 := by
  let F (p : ℝ × ℝ) : Space := !₂[10.85 * p.1, 5.425 * √3 * p.2]
  have c : IsCompact (F '' Set.Icc δ (1 - δ) ×ˢ Set.Icc δ (1 - δ)) := (isCompact_Icc.prod isCompact_Icc).image (by fun_prop)
  obtain ⟨r, r0, hr⟩ := c.exists_thickening_subset_open (t := (· 0) ⁻¹' Set.Ioo 0 10.85 ∩ (· 1) ⁻¹' Set.Ioo 0 (5.425 * √3))
    ((isOpen_Ioo.preimage (by fun_prop)).inter (isOpen_Ioo.preimage (by fun_prop))) (by
      --> ⊢ F '' Set.Icc δ (1 - δ) ×ˢ Set.Icc δ (1 - δ) ⊆ (fun x => x.ofLp 0) ⁻¹' Set.Ioo 0 10.85 ∩ (fun x => x.ofLp 1) ⁻¹' Set.Ioo 0 (5.425 * √3)
      rintro _ ⟨p, ⟨⟨_, _⟩, _, _⟩, rfl⟩; norm_num [F]; /-> p : ℝ × ℝ;  left✝¹ : δ ≤ p.1;  right✝¹ : p.1 ≤ 1 - δ;  left✝ : δ ≤ p.2;  right✝ : p.2 ≤ 1 - δ  ⊢ (0 < p.1 ∧ p.1 < 1) ∧ 0 < p.2 ∧ p.2 < 1 -/ and_intros <;> linarith)
  --> r : ℝ;  r0 : 0 < r
  --> hr : Metric.thickening r (F '' Set.Icc δ (1 - δ) ×ˢ Set.Icc δ (1 - δ)) ⊆ (fun x => x.ofLp 0) ⁻¹' Set.Ioo 0 10.85 ∩ (fun x => x.ofLp 1) ⁻¹' Set.Ioo 0 (5.425 * √3)
  obtain ⟨f, f1, f2, f3, f4⟩ := exists_contMDiff_support_eq_eq_one_iff (modelWithCornersSelf ℝ Space) (n := ⊤) Metric.isOpen_thickening Metric.isClosed_cthickening
    (Metric.cthickening_subset_thickening' r0 (half_lt_self r0) (F '' Set.Icc δ (1 - δ) ×ˢ Set.Icc δ (1 - δ)))
  --> f : Space → ℝ;  f1 : ContMDiff (modelWithCornersSelf ℝ Space) (modelWithCornersSelf ℝ ℝ) (↑⊤) f
  --> f2 : Set.range f ⊆ Set.Icc 0 1
  --> f3 : Function.support f = Metric.thickening r (F '' Set.Icc δ (1 - δ) ×ˢ Set.Icc δ (1 - δ))
  --> f4 : ∀ (x : Space), x ∈ Metric.cthickening (r / 2) (F '' Set.Icc δ (1 - δ) ×ˢ Set.Icc δ (1 - δ)) ↔ f x = 1
  replace f1 := contMDiff_iff_contDiff.1 f1
  --> f1 : ContDiff ℝ (↑⊤) f
  have t : Test f := ⟨f1, .of_support_subset_isCompact c.cthickening (f3.le.trans (Metric.thickening_subset_cthickening ..))⟩
  obtain ⟨K, hK⟩ := (t.s.fderiv ℝ).exists_bound_of_continuous (f1.continuous_fderiv (by simp))
  --> K : ℝ;  hK : ∀ (x : Space), ‖fderiv ℝ f x‖ ≤ K
  refine ⟨K, r / 2, half_pos r0, fun n n0 => ?_⟩
  --> n : ℕ;  n0 : 0 < n
  --> ⊢ ∃ χ, Cut K χ ∧ … ∧ ∀ a ∈ Set.Icc (δ * ↑n) ((1 - δ) * ↑n), ∀ b ∈ Set.Icc (δ * ↑n) ((1 - δ) * ↑n), ∀ (x : WithLp 2 (Fin 2 → ℝ)), ‖x - !₂[10.85 * a, 5.425 * √3 * b]‖ < r / 2 * ↑n → χ x = 1
  have n1 : (0:ℝ) < n := by positivity
  obtain ⟨t', d⟩ := t.aff ((n:ℝ)⁻¹ • LinearMap.id) (smul_right_injective Space (inv_pos.2 n1).ne') 0 ((n:ℝ)⁻¹ • ·) (by simp)
  --> t' : Test fun x => f ((↑n)⁻¹ • x)
  --> d : ∀ (x v : Space), (fderiv ℝ (fun x => f ((↑n)⁻¹ • x)) x) v = (fderiv ℝ f ((↑n)⁻¹ • x)) (((↑n)⁻¹ • LinearMap.id) v)
  refine ⟨_, ⟨t', fun x => (abs_of_nonneg (f2 ⟨_, rfl⟩).1).trans_le (f2 ⟨_, rfl⟩).2, fun x k => ?_⟩, fun x hx => ?_, fun a ha b hb x hx => (f4 _).1 ?_⟩
  --> x : Space;  k : Fin 2  ⊢ |(fderiv ℝ (fun x => f ((↑n)⁻¹ • x)) x) (EuclideanSpace.single k 1)| ≤ K
  · rw [d]; /-> ⊢ |(fderiv ℝ f ((↑n)⁻¹ • x)) (((↑n)⁻¹ • LinearMap.id) (EuclideanSpace.single k 1))| ≤ K -/ exact (ContinuousLinearMap.unit_le_opNorm _ _ (by simp [norm_smul, Nat.cast_inv_le_one])).trans (hK _)
  --> x : Space;  hx : f ((↑n)⁻¹ • x) ≠ 0  ⊢ x ∈ _root_.box n
  · have := hr (f3.le hx)
    --> this : (↑n)⁻¹ • x ∈ (fun x => x.ofLp 0) ⁻¹' Set.Ioo 0 10.85 ∩ (fun x => x.ofLp 1) ⁻¹' Set.Ioo 0 (5.425 * √3)
    simp [n0, inv_mul_lt_iff₀' n1] at this
    --> this : (0 < x.ofLp 0 ∧ x.ofLp 0 < 10.85 * ↑n) ∧ 0 < x.ofLp 1 ∧ x.ofLp 1 < 5.425 * √3 * ↑n
    exact ⟨⟨this.1.1.le, this.1.2.le⟩, this.2.1.le, this.2.2.le⟩
  --> a : ℝ;  ha : a ∈ Set.Icc (δ * ↑n) ((1 - δ) * ↑n);  b : ℝ;  hb : b ∈ Set.Icc (δ * ↑n) ((1 - δ) * ↑n)
  --> x : WithLp 2 (Fin 2 → ℝ);  hx : ‖x - !₂[10.85 * a, 5.425 * √3 * b]‖ < r / 2 * ↑n
  --> ⊢ (↑n)⁻¹ • x ∈ Metric.cthickening (r / 2) (F '' Set.Icc δ (1 - δ) ×ˢ Set.Icc δ (1 - δ))
  · refine Metric.mem_cthickening_of_dist_le _ ((n:ℝ)⁻¹ • !₂[10.85 * a, 5.425 * √3 * b]) _ _ ⟨(a / n, b / n), ?_, by ext i; fin_cases i <;> simp [F] <;> ring⟩ ?_
    --> ⊢ (a / ↑n, b / ↑n) ∈ Set.Icc δ (1 - δ) ×ˢ Set.Icc δ (1 - δ)
    · simp only [Set.mem_prod, Set.mem_Icc, le_div_iff₀ n1, div_le_iff₀ n1]; /-> ⊢ (δ * ↑n ≤ a ∧ a ≤ (1 - δ) * ↑n) ∧ δ * ↑n ≤ b ∧ b ≤ (1 - δ) * ↑n -/ exact ⟨ha, hb⟩
    --> ⊢ dist ((↑n)⁻¹ • x) ((↑n)⁻¹ • !₂[10.85 * a, 5.425 * √3 * b]) ≤ r / 2
    · rw [dist_smul₀, dist_eq_norm]; /-> ⊢ ‖(↑n)⁻¹‖ * ‖x - !₂[10.85 * a, 5.425 * √3 * b]‖ ≤ r / 2 -/ simpa [inv_mul_le_iff₀' n1] using hx.le

variable (H : Fa2)
include H
lemma hR_i (μ) (p : Fin NS) (a d) : HasI (hR μ (chi (0, p) a) (chi (0, p) d)) (hone p a d - μ * s1 p a d) := by
  let i : Site := (0, p)
  have K := HasI.sum (R2 NW) fun m => HasI.sum (R2 NW) fun l =>
    (((g1_kin (hpos H 0) (px i + m.1) (px i + l.1)).sp (g1_ov (hpos H 1) (py i + m.2) (py i + l.2))).add
    ((g1_ov (hpos H 0) (px i + m.1) (px i + l.1)).sp (g1_kin (hpos H 1) (py i + m.2) (py i + l.2)))).mul (co p a 0 m.1 m.2 * co p d 0 l.1 l.2 + co p a 1 m.1 m.2 * co p d 1 l.1 l.2)
  have V := HasI.sum (R2 NQ) fun u => (G2_v H (px i + px i + u.1) (py i + py i + u.2)).mul (d1 p a d u.1 u.2)
  --> V : HasI (fun x => ∑ i_1 ∈ R2 NQ, d1 (↑p) a d i_1.1 i_1.2 * (moire x * G2 (px i + px i + ↑i_1.1) (py i + py i + ↑i_1.2) x)) (∑ i_1 ∈ R2 NQ, d1 (↑p) a d i_1.1 i_1.2 * vsm (px i + px i + ↑i_1.1) (py i + py i + ↑i_1.2))
  refine (((K.mul (1 / 2)).add V).sub ((Ex_i H (d1 p a d) (px i + px i) (py i + py i)).mul μ)).cg (fun x => ?_) ?_
  --> x : Space  ⊢ (long)
  · rw [hR, ← DD, DD1 H, sub_mul, add_sub_assoc, add_sub_assoc', add_sub_assoc']; refine congrArg₂ (· - ·) (congrArg₂ (· + ·) (congrArg _ ?_) ?_) rfl
    · simp only [chi_pd, Fin.sum_univ_two, sum_mul_sum, ← sum_add_distrib]
      refine sum_congr rfl fun _ _ => sum_congr rfl fun _ _ => ?_
      --> x✝³ : ℕ × ℕ;  x✝² : x✝³ ∈ R2 NW;  x✝¹ : ℕ × ℕ;  x✝ : x✝¹ ∈ R2 NW  ⊢ (long)
      simp [hh2, g2, i]; ring
    --> ⊢ moire x * Ex (d1 (↑(0, p).2) a d) (px (0, p) + px (0, p)) (py (0, p) + py (0, p)) x = ∑ i_1 ∈ R2 NQ, d1 (↑p) a d i_1.1 i_1.2 * (moire x * G2 (px i + px i + ↑i_1.1) (py i + py i + ↑i_1.2) x)
    · rw [Ex, mul_sum]; /-> ⊢ ∑ i ∈ R2 NQ, moire x * (d1 (↑(0, p).2) a d i.1 i.2 * G2 (px (0, p) + px (0, p) + ↑i.1) (py (0, p) + py (0, p) + ↑i.2) x) = … -/ exact sum_congr rfl fun _ _ => mul_left_comm ..
  · simp only [hone, s1, sum_product, vtab, add_sub_add_left_eq_sub]; refine congrArg₂ (· - ·) (congrArg₂ (· + ·) ?_ ?_) rfl
    · refine congrArg _ (rcongr fun _ _ => rcongr fun _ _ => rcongr fun _ _ => rcongr fun _ _ => ?_); simp only [kn, ov]; /-> x✝⁶ : x✝⁷ < NW;  x✝⁴ : x✝⁵ < NW;  x✝² : x✝³ < NW;  x✝ : x✝¹ < NW  ⊢ (long) -/ ring
    --> ⊢ ∑ x ∈ range NQ, ∑ y ∈ range NQ, d1 (↑p) a d x y * vsm (↑(org (↑p) 0) + ↑(org (↑p) 0) + ↑x) (↑(org (↑p) 1) + ↑(org (↑p) 1) + ↑y) = ∑ x ∈ range NQ, ∑ x_1 ∈ range NQ, d1 (↑p) a d x x_1 * vsm (px i + px i + ↑x) (py i + py i + ↑x_1)
    · simp [px, py, ps, i]

lemma hR_sh (μ) (i : Site) (a d x) : hR μ (chi i a) (chi i d) x = hR μ (chi (0, i.2) a) (chi (0, i.2) d) (x - RS i.1) := by
  have e (a c) : chi i a c = fun x => chi (0, i.2) a c (x - RS i.1) := by
    ext x; refine sum_congr rfl fun m _ => ?_
    --> m : ℕ × ℕ;  x✝ : m ∈ R2 NW
    --> ⊢ co (↑i.2) a (↑c) m.1 m.2 * g2 (px i + ↑m.1) (py i + ↑m.2) x = co (↑(0, i.2).2) a (↑c) m.1 m.2 * g2 (px (0, i.2) + ↑m.1) (py (0, i.2) + ↑m.2) (x - RS i.1)
    have := (H.g.2.2 0 (by omega)).2.1; have := (H.g.2.2 1 (by omega)).2.1
    --> this✝ : 0 < gg 0;  this : 0 < gg 1
    unfold g2 g1; /-> ⊢ co (↑i.2) a (↑c) m.1 m.2 * (√(kap1 (hh 0)) * Real.exp (-(x.ofLp 0 / hh 0 - (px i + ↑m.1)) ^ 2) * (√(kap1 (hh 1)) * Real.exp (-(x.ofLp 1 / hh 1 - (py i + ↑m.2)) ^ 2))) = co (↑(0, i.2).2) a (↑c) m.1 m.2 * (√(kap1 (hh 0)) * Real.exp (-((x - RS i.1).ofLp 0 / hh 0 - (px (0, i.2) + ↑m.1)) ^ 2) * (√(kap1 (hh 1)) * Real.exp (-((x - RS i.1).ofLp 1 / hh 1 - (py (0, i.2) + ↑m.2)) ^ 2))) -/ congr 6 <;> simp [px, py, ps, RS, hh, LL] <;> field_simp <;> ring
  have v : moire (x - RS i.1) = moire x := by
    obtain ⟨τ, p, rfl, _⟩ := cover x
    --> τ : Tile;  p : ℝ × ℝ;  right✝ : Sq p  ⊢ moire ((Ch τ) p - RS i.1) = moire ((Ch τ) p)
    rw [moire_Ch, ← moire_Ch (τ.1 - (2 * i.1.2, cn 0 * i.1.1 - i.1.2), τ.2)]; congr 1
    --> ⊢ (Ch τ) p - RS i.1 = (Ch (τ.1 - (2 * i.1.2, ↑(cn 0) * i.1.1 - i.1.2), τ.2)) p
    ext k; /-> k : Fin 2  ⊢ ((Ch τ) p - RS i.1).ofLp k = ((Ch (τ.1 - (2 * i.1.2, ↑(cn 0) * i.1.1 - i.1.2), τ.2)) p).ofLp k -/ fin_cases k <;> simp [Ch_ap, emb0, emb1, ctr, RS, H.en.1] <;> ring
  simp only [hR, pd, e, v, fderiv_comp_sub]

lemma cut_one (μ K) (p : Fin NS) (a d) {ε : ℝ} (h : 0 < ε) : ∀ᶠ D : ℝ in atTop, ∀ χ, Cut K χ → ∀ z, (∀ x, ‖x - RS z‖ < D → χ x = 1) →
    r1 p a d 0 * ∫ x, hR μ (cut χ (chi (z, p) a)) (cut χ (chi (z, p) d)) x ≤ r1 p a d 0 * (hone p a d - μ * s1 p a d) + ε := by
  obtain ⟨C, hC⟩ := hR_bd μ K
  --> C : ℝ
  --> hC : ∀ (χ : Space → ℝ), Cut K χ → ∀ (i : Site) (a d : ℕ) (x : Space), |hR μ (cut χ (chi i a)) (cut χ (chi i d)) x - hR μ (chi i a) (chi i d) x| ≤ C * (hR (-1) (chi i a) (chi i a) x + hR (-1) (chi i d) (chi i d) x)
  let F (x) := |r1 p a d 0| * (C * (hR (-1) (chi (0, p) a) (chi (0, p) a) x + hR (-1) (chi (0, p) d) (chi (0, p) d) x))
  have I : Integrable F := ((((hR_i H ..).add (hR_i H ..)).mul C).mul _).i
  filter_upwards [((aecover_ball (x := 0) tendsto_id).integral_tendsto_of_countably_generated I).eventually_const_le (sub_lt_self _ h)] with D hD χ c z o
  --> D : ℝ;  hD : (∫ (x : Space), F x) - ε ≤ ∫ (x : Space) in Metric.ball 0 (id D), F x;  χ : Space → ℝ
  --> c : Cut K χ;  z : Z2;  o : ∀ (x : Space), ‖x - RS z‖ < D → χ x = 1
  have sh {f : Space → ℝ} {a} (k : HasI f a) (c) : ∫ x, f (x - c) = a := (integral_sub_right_eq_self f c).trans k.e
  have k := ((hR_i H μ p a d).mul (r1 p a d 0)).add (I.hasI.sub (I.indicator (measurableSet_ball (x := 0) (ε := D))).hasI)
  --> k : HasI (fun x => r1 (↑p) a d 0 * hR μ (chi (0, p) a) (chi (0, p) d) x + (F x - (Metric.ball 0 D).indicator F x)) (r1 (↑p) a d 0 * (hone (↑p) a d - μ * s1 (↑p) a d) + ((∫ (x : Space), F x) - ∫ (x : Space), (Metric.ball 0 D).indicator F x))
  refine (((hR_int μ (cut_t c.t _ _) (cut_t c.t _ _)).hasI.mul _).le ⟨k.i.comp_sub_right (RS z), sh k (RS z)⟩ (.of_forall fun x => ?_)).trans
    (by rw [integral_indicator measurableSet_ball]; simp only [id] at hD; /-> hD : (∫ (x : Space), F x) - ε ≤ ∫ (x : Space) in Metric.ball 0 D, F x  ⊢ … + ((∫ (x : Space), F x) - ∫ (x : Space) in Metric.ball 0 D, F x) ≤ r1 (↑p) a d 0 * (hone (↑p) a d - μ * s1 (↑p) a d) + ε -/ linarith)
  --> x : Space
  --> ⊢ r1 (↑p) a d 0 * … ≤ r1 (↑p) a d 0 * hR μ (chi (0, p) a) (chi (0, p) d) (x - RS z) + (F (x - RS z) - (Metric.ball 0 D).indicator F (x - RS z))
  simp only [← hR_sh H μ (z, p)]
  --> ⊢ … ≤ r1 (↑p) a d 0 * hR μ (chi (z, p) a) (chi (z, p) d) x + …
  by_cases l : ‖x - RS z‖ < D
  --> l : ‖x - RS z‖ < D
  · have e (a c) : cut χ (chi (z, p) a) c =ᶠ[𝓝 x] chi (z, p) a c := by
      filter_upwards [Metric.isOpen_ball.mem_nhds (mem_ball_iff_norm.2 l)] with y hy
      --> y : Space;  hy : y ∈ Metric.ball (RS z) D  ⊢ cut χ (chi (z, p) a) c y = chi (z, p) a c y
      simp [cut, o y (mem_ball_iff_norm.1 hy)]
    simp [l, hR, pd, (e _ _).fderiv_eq, (e _ _).eq_of_nhds]
  --> l : ¬‖x - RS z‖ < D
  · rw [Set.indicator_of_notMem (by simpa using l), sub_zero, ← sub_le_iff_le_add', ← mul_sub]
    --> ⊢ r1 (↑p) a d 0 * (… - …) ≤ F (x - RS z)
    refine (le_abs_self _).trans ?_
    --> ⊢ |…| ≤ F (x - RS z)
    grw [abs_mul, hC χ c]; simp only [F, ← hR_sh H _ (z, p)]; /-> ⊢ |r1 (↑p) a d 0| * (C * (hR (-1) (chi (z, p) a) (chi (z, p) a) x + hR (-1) (chi (z, p) d) (chi (z, p) d) x)) ≤ |r1 (↑p) a d 0| * (C * (hR (-1) (chi (z, p) a) (chi (z, p) a) x + hR (-1) (chi (z, p) d) (chi (z, p) d) x)) -/ rfl

omit H in
def phi2 {Λ : Finset Site} (χ : Space → ℝ) (A : Finset Λ) (a : Λ × Fin NM) (c : Fin 2) (x : Space) : ℂ := if a.1 ∈ A then χ x * phi1 a c x else 0
omit H in
lemma phi2_orb {Λ χ} (t : Test χ) (A a) : Orb (phi2 (Λ := Λ) χ A a) := fun c => by
  --> ⊢ ContDiff ℝ (↑⊤) (phi2 χ A a c) ∧ HasCompactSupport (phi2 χ A a c)
  unfold phi2; split_ifs
  --> h✝ : a.1 ∈ A
  --> ⊢ (ContDiff ℝ ↑⊤ fun x => ↑(χ x) * phi1 a c x) ∧ HasCompactSupport fun x => ↑(χ x) * phi1 a c x
  · exact ⟨(Complex.ofRealCLM.contDiff.comp t.d).mul (ContDiff.sum fun b _ => contDiff_const.mul (Complex.ofRealCLM.contDiff.comp (chi_d ..))), (t.s.comp_left Complex.ofReal_zero).mul_right⟩
  --> h✝ : a.1 ∉ A  ⊢ (ContDiff ℝ ↑⊤ fun x => 0) ∧ HasCompactSupport fun x => 0
  · exact ⟨contDiff_const, .zero⟩

lemma gram_le {Λ : Finset Site} {K χ} (c : Cut K χ) (A) (z : Λ × Fin NM → ℂ) : ∑ a, ∑ b, conj (z a) * ((∫ x, ip (phi2 χ A a) (phi2 χ A b) x) * z b) ≤ ∑ a, conj (z a) * z a := by
  let y (a : Λ × ℕ) : ℂ := ∑ s : Fin NM, z (a.1, s) * cx (un a.1.1.2 a.2 s)
  have I := HasI.sum univ fun a => HasI.sum univ fun b => (CC.ip (phi2_orb c.t A a).c (phi2_orb c.t A b).c).i.hasI.mul (conj (z a) * z b)
  --> I : HasI (fun x => ∑ i, ∑ i_1, (starRingEnd ℂ) (z i) * z i_1 * ip (phi2 χ A i) (phi2 χ A i_1) x) (∑ i, ∑ i_1, (starRingEnd ℂ) (z i) * z i_1 * ∫ (x : Space), ip (phi2 χ A i) (phi2 χ A i_1) x)
  replace I := I.cg (fun x => nsq_sum univ univ z fun a c => phi2 χ A a c x) rfl
  --> I : HasI (fun x => ↑(∑ c, ‖∑ a, z a * phi2 χ A a c x‖ ^ 2)) …
  have J := HasI.sum (A ×ˢ range NM) fun a => HasI.sum (A ×ˢ range NM) fun b => (DD_i H a.1 b.1 a.2 b.2).hasI.cx.mul (conj (y a) * y b)
  --> J : HasI (fun x => ∑ i ∈ A ×ˢ range NM, ∑ i_1 ∈ A ×ˢ range NM, (starRingEnd ℂ) (y i) * y i_1 * ↑(DD (↑i.1) (↑i_1.1) i.2 i_1.2 x)) (∑ i ∈ A ×ˢ range NM, ∑ i_1 ∈ A ×ˢ range NM, (starRingEnd ℂ) (y i) * y i_1 * ↑(∫ (x : Space), DD (↑i.1) (↑i_1.1) i.2 i_1.2 x))
  replace J := (J.cg (fun x => (nsq_sum (A ×ˢ range NM) univ y fun a c => chi a.1 a.2 c x).trans (by simp [DD])) rfl).re
  --> J : HasI (fun x => (↑(∑ c, ‖∑ a ∈ A ×ˢ range NM, y a * ↑(chi (↑a.1) a.2 c x)‖ ^ 2)).re) ….re
  simp only [mul_comm (integral _ _), ← mul_assoc, ← I.e, integral_complex_ofReal, Complex.conj_mul']
  --> ⊢ ↑(∫ (x : Space), ∑ c, ‖∑ a, z a * phi2 χ A a c x‖ ^ 2) ≤ ∑ x, ↑‖z x‖ ^ 2
  norm_cast
  --> ⊢ ∫ (x : Space), ∑ c, ‖∑ a, z a * phi2 χ A a c x‖ ^ 2 ≤ ∑ i, ‖z i‖ ^ 2
  refine (integral_mono_of_nonneg (.of_forall fun x => by positivity) J.i (.of_forall fun x => ?_)).trans (J.e.trans_le ((schur _ _ ?_ ?_ y).trans ?_))
  --> x : Space  ⊢ … ≤ (fun x => (↑(∑ c, ‖∑ a ∈ A ×ˢ range NM, y a * ↑(chi (↑a.1) a.2 c x)‖ ^ 2)).re) x
  · dsimp only [Complex.ofReal_re]
    --> ⊢ ∑ c, ‖∑ a, z a * phi2 χ A a c x‖ ^ 2 ≤ ∑ c, ‖∑ a ∈ A ×ˢ range NM, y a * ↑(chi (↑a.1) a.2 c x)‖ ^ 2
    refine sum_le_sum fun k _ => pow_le_pow_left₀ (norm_nonneg (E := ℂ) _) (le_trans (le_of_eq ?_) (mul_le_of_le_one_left (norm_nonneg (E := ℂ) _) (c.o x))) 2
    --> k : Fin 2;  x✝ : k ∈ univ
    --> ⊢ ‖∑ a, z a * phi2 χ A a k x‖ = |χ x| * ‖∑ a ∈ A ×ˢ range NM, y a * ↑(chi (↑a.1) a.2 k x)‖
    rw [← Real.norm_eq_abs, ← Complex.norm_real, ← norm_mul]; congr 1
    --> ⊢ ∑ a, z a * phi2 χ A a k x = ↑(χ x) * ∑ a ∈ A ×ˢ range NM, y a * ↑(chi (↑a.1) a.2 k x)
    simp only [Fintype.sum_prod_type, sum_product, phi2, mul_ite, mul_zero, sum_ite_irrel, sum_const_zero, Fintype.sum_ite_mem, phi1, y, mul_sum, sum_mul]
    --> ⊢ ∑ i ∈ A, ∑ x_1, ∑ x_2 ∈ range NM, z (i, x_1) * (↑(χ x) * (cx (un (↑(↑i).2) x_2 ↑x_1) * ↑(chi (↑i) x_2 k x))) = ∑ x_1 ∈ A, ∑ x_2 ∈ range NM, ∑ i, ↑(χ x) * (z (x_1, i) * cx (un (↑(↑x_1).2) x_2 ↑i) * ↑(chi (↑x_1) x_2 k x))
    congr! 1; rw [sum_comm]; congr! 2; /-> x✝² : ↥Λ;  a✝² : x✝² ∈ A;  x✝¹ : ℕ;  a✝¹ : x✝¹ ∈ range NM;  x✝ : Fin NM;  a✝ : x✝ ∈ univ  ⊢ z (x✝², x✝) * (↑(χ x) * (cx (un (↑(↑x✝²).2) x✝¹ ↑x✝) * ↑(chi (↑x✝²) x✝¹ k x))) = ↑(χ x) * (z (x✝², x✝) * cx (un (↑(↑x✝²).2) x✝¹ ↑x✝) * ↑(chi (↑x✝²) x✝¹ k x)) -/ ring
  --> ⊢ ∀ (a b : ↥Λ × ℕ), (starRingEnd ℂ) ↑(∫ (x : Space), DD (↑a.1) (↑b.1) a.2 b.2 x) = ↑(∫ (x : Space), DD (↑b.1) (↑a.1) b.2 a.2 x)
  · intro a b; /-> a b : ↥Λ × ℕ -/ rw [Complex.conj_ofReal, DD_symm]
  --> ⊢ ∀ a ∈ A ×ˢ range NM, ∑ b ∈ A ×ˢ range NM, ‖↑(∫ (x : Space), DD (↑a.1) (↑b.1) a.2 b.2 x)‖ ≤ 1
  · intro a ha; /-> a : ↥Λ × ℕ;  ha : a ∈ A ×ˢ range NM -/ simpa [sum_product] using (gram_row H a.1 (mem_product.1 ha).2).inj _ Subtype.val_injective (fun _ => rfl) A
  --> ⊢ ∑ a ∈ A ×ˢ range NM, ‖y a‖ ^ 2 ≤ ∑ i, ‖z i‖ ^ 2
  · rw [sum_product, Fintype.sum_prod_type]
    --> ⊢ ∑ x ∈ A, ∑ y_1 ∈ range NM, ‖y (x, y_1)‖ ^ 2 ≤ ∑ x, ∑ y, ‖z (x, y)‖ ^ 2
    refine (sum_le_univ_sum_of_nonneg fun _ => by positivity).trans (sum_le_sum fun i _ => ?_)
    --> i : ↥Λ;  x✝ : i ∈ univ  ⊢ ∑ y_1 ∈ range NM, ‖y (i, y_1)‖ ^ 2 ≤ ∑ y, ‖z (i, y)‖ ^ 2
    rw [← Complex.ofReal_re (∑ _ ∈ range _, _), nsq_sum univ (range NM) (fun s => z (i, s)) fun s a => cx (un i.1.2 a s)]
    --> ⊢ (∑ a, ∑ b, (starRingEnd ℂ) (z (i, a)) * z (i, b) * ∑ c ∈ range NM, (starRingEnd ℂ) (cx (un (↑(↑i).2) c ↑a)) * cx (un (↑(↑i).2) c ↑b)).re ≤ ∑ y, ‖z (i, y)‖ ^ 2
    refine schur univ (fun s t : Fin NM => ∑ a ∈ range NM, conj (cx (un i.1.2 a s)) * cx (un i.1.2 a t)) (by simp [mul_comm]) (fun s _ => le_trans ?_ (H.u _ i.1.2.2 s s.2)) _
    --> s : Fin NM;  x✝ : s ∈ univ
    --> ⊢ ∑ b, ‖∑ a ∈ range NM, (starRingEnd ℂ) (cx (un (↑(↑i).2) a ↑s)) * cx (un (↑(↑i).2) a ↑b)‖ ≤ ∑ t ∈ range NM, ∑ r ∈ range 2, |∑ a ∈ range NM, ku (↑(↑i).2) a a (↑s) t r|
    rw [sum_range]; refine sum_le_sum fun t _ => (Complex.norm_le_abs_re_add_abs_im _).trans_eq ?_
    --> t : Fin NM;  x✝ : t ∈ univ
    --> ⊢ |(∑ a ∈ range NM, … * cx (un (↑(↑i).2) a ↑t)).re| + |(∑ a ∈ range NM, (starRingEnd ℂ) (cx (un (↑(↑i).2) a ↑s)) * cx (un (↑(↑i).2) a ↑t)).im| = ∑ r ∈ range 2, |∑ a ∈ range NM, ku (↑(↑i).2) a a (↑s) (↑t) r|
    simp only [← cx_ku]; /-> ⊢ |(∑ x ∈ range NM, cx (ku (↑(↑i).2) x x ↑s ↑t)).re| + |(∑ x ∈ range NM, cx (ku (↑(↑i).2) x x ↑s ↑t)).im| = … -/ simp [cx, sum_range_succ]

lemma En1_eq {Λ : Finset Site} {χ} (t : Test χ) (μ) {A : Finset Λ} {i : Λ} (hi : i ∈ A) (D : Deep Λ i) :
    (En1 (PsiL Λ) μ (phi2 χ A) i).re = ∑ a ∈ R2 NM, r1 i.1.2 a.1 a.2 0 * ∫ x, hR μ (cut χ (chi i a.1)) (cut χ (chi i a.2)) x := by
  have e (s) : phi2 χ A (i, s) = fun c x => ∑ b ∈ range NM, cx (un i.1.2 b s) * cut χ (chi i b) c x := by
    ext; /-> x✝¹ : Fin 2;  x✝ : Space  ⊢ phi2 χ A (i, s) x✝¹ x✝ = ∑ b ∈ range NM, cx (un (↑(↑i).2) b ↑s) * ↑(cut χ (chi (↑i) b) x✝¹ x✝) -/ simp [phi2, hi, phi1, cut, mul_sum, mul_left_comm]
  have d (k s) : pd k (phi2 χ A (i, s)) = fun c x => ∑ b ∈ range NM, cx (un i.1.2 b s) * (pd k (cut χ (chi i b)) c x : ℝ) := by
    ext c x; rw [e, pd]
    --> c : Fin 2;  x : Space
    --> ⊢ (fderiv ℝ (fun x => ∑ b ∈ range NM, cx (un (↑(↑i).2) b ↑s) * ↑(cut χ (chi (↑i) b) c x)) x) (EuclideanSpace.single k 1) = …
    exact (DFunLike.congr_fun (HasFDerivAt.fun_sum (u := range NM) fun b _ => (Complex.ofRealCLM.hasFDerivAt.comp x ((cut_t t i b c).df x).hasFDerivAt).const_mul (cx (un i.1.2 b s))).fderiv _).trans (by simp [pd])
  refine Eq.trans (congrArg _ (Eq.trans (congrArg (RR _ _) ?_) (rdm1 H D fun a d => (∫ x, hR μ (cut χ (chi i a)) (cut χ (chi i d)) x : ℝ)))) (by simp [cx])
  --> ⊢ (fun s t => ∫ (x : Space), hC μ (phi2 χ A (i, s i)) (phi2 χ A (i, t i)) x) = fun s t => UT (↑(↑i).2) (fun a d => ↑(∫ (x : Space), hR μ (cut χ (chi (↑i) a)) (cut χ (chi (↑i) d)) x)) ↑(s i) ↑(t i)
  ext s u
  --> s u : ↥Λ → Fin NM
  --> ⊢ ∫ (x : Space), hC μ (phi2 χ A (i, s i)) (phi2 χ A (i, u i)) x = UT (↑(↑i).2) … ↑(s i) ↑(u i)
  refine ((HasI.sum (R2 NM) fun a => (hR_int μ (cut_t t i a.1) (cut_t t i a.2)).hasI.cx.mul (cx (ku i.1.2 a.1 a.2 (s i) (u i)))).cg (fun x => ?_) rfl).e
  --> x : Space
  --> ⊢ … = ∑ i_1 ∈ R2 NM, cx (ku (↑(↑i).2) i_1.1 i_1.2 ↑(s i) ↑(u i)) * ↑(hR μ (cut χ (chi (↑i) i_1.1)) (cut χ (chi (↑i) i_1.2)) x)
  simp only [hC, d]; simp only [e, ip_sum]
  --> ⊢ 1 / 2 * ∑ x_1, ∑ a ∈ R2 NM, (starRingEnd ℂ) (cx (un (↑(↑i).2) a.1 ↑(s i))) * cx (un (↑(↑i).2) a.2 ↑(u i)) * ↑(∑ c, pd x_1 (cut χ (chi (↑i) a.1)) c x * pd x_1 (cut χ (chi (↑i) a.2)) c x) + ↑(moire x - μ) * ∑ a ∈ R2 NM, (starRingEnd ℂ) (cx (un (↑(↑i).2) a.1 ↑(s i))) * cx (un (↑(↑i).2) a.2 ↑(u i)) * ↑(∑ c, cut χ (chi (↑i) a.1) c x * cut χ (chi (↑i) a.2) c x) = …
  simp only [Fin.sum_univ_two, mul_sum, ← sum_add_distrib, hR, cx_ku]
  congr! 1; push_cast; /-> x✝ : ℕ × ℕ;  a✝ : x✝ ∈ R2 NM  ⊢ (long) -/ ring

lemma En2_le {Λ : Finset Site} {K χ} (c : Cut K χ) {A : Finset Λ} {i : Λ} (hi : i ∈ A) (D : ∀ j ∈ (A : Finset Λ), Deep Λ j) :
    ∑ j ∈ A.erase i, (En2 (PsiL Λ) (phi2 χ A) i j).re ≤ epair i.1.2 := by
  refine pair_limit H (P := fun z => ∑ j ∈ A.erase i, PP i j z) (χ := χ) (fun z => ?_) (fun x => by simpa using c.o x) ?_ fun v w g =>
    ⟨_, pair_total H g i (D i hi) (A.erase i) fun j hj => ⟨(ne_of_mem_erase hj).symm, D j (mem_of_mem_erase hj)⟩, (HasI.sum _ fun j => (PP_i H g i j).hasI).cg (fun _ => mul_sum ..) rfl⟩
  --> z : Space × Space  ⊢ 0 ≤ ∑ j ∈ A.erase i, PP i j z + ∑ j ∈ A.erase i, PP i j z.swap
  · rw [← sum_add_distrib]; /-> ⊢ 0 ≤ ∑ x ∈ A.erase i, (PP i x z + PP i x z.swap) -/ exact sum_nonneg fun _ _ => P2_nn ..
  --> ⊢ HasI (fun z => pair ‖z.1 - z.2‖ * (χ z.1 ^ 2 * χ z.2 ^ 2 * ∑ j ∈ A.erase i, PP i j z)) (∑ j ∈ A.erase i, (En2 (PsiL Λ) (phi2 χ A) i j).re)
  refine (HasI.sum _ fun j => En2_i _ (phi2_orb c.t A) i j).cg (fun z => ?_) rfl
  --> z : Space × Space
  --> ⊢ … = ∑ i_1 ∈ A.erase i, pair ‖z.1 - z.2‖ * (P2 (PsiL Λ) (phi2 χ A) i i_1 z.1 z.2).re
  simp only [mul_sum]; refine sum_congr rfl fun j hj => congrArg _ ?_
  --> j : ↥Λ;  hj : j ∈ A.erase i
  --> ⊢ χ z.1 ^ 2 * χ z.2 ^ 2 * PP i j z = (P2 (PsiL Λ) (phi2 χ A) i j z.1 z.2).re
  rw [PP, ← Complex.re_ofReal_mul, P2, ← RR_mul, P2]; congr 2; ext
  --> x✝¹ x✝ : ↥Λ → Fin NM
  --> ⊢ ↑(χ z.1 ^ 2 * χ z.2 ^ 2) * (ip (phi1 (i, x✝¹ i)) (phi1 (i, x✝ i)) z.1 * ip (phi1 (j, x✝¹ j)) (phi1 (j, x✝ j)) z.2 - ip (phi1 (i, x✝¹ i)) (phi1 (j, x✝ j)) z.1 * ip (phi1 (j, x✝¹ j)) (phi1 (i, x✝ i)) z.2) = ip (phi2 χ A (i, x✝¹ i)) (phi2 χ A (i, x✝ i)) z.1 * ip (phi2 χ A (j, x✝¹ j)) (phi2 χ A (j, x✝ j)) z.2 - ip (phi2 χ A (i, x✝¹ i)) (phi2 χ A (j, x✝ j)) z.1 * ip (phi2 χ A (j, x✝¹ j)) (phi2 χ A (i, x✝ i)) z.2
  simp [ip, phi2, hi, mem_of_mem_erase hj]; ring

lemma finite_bd (μ K) {ε : ℝ} (h : 0 < ε) : ∀ᶠ D : ℝ in atTop, ∀ n Ω, LB n μ Ω → ∀ χ, Cut K χ → (∀ x, χ x ≠ 0 → x ∈ _root_.box n) →
    ∀ S : Finset Z2, (∀ z ∈ S, ∀ x, ‖x - RS z‖ < D → χ x = 1) → Ω ≤ #S * (cn 0 * cn 1 * (eup - μ * nup) + NS * NM ^ 2 * ε) := by
  filter_upwards [eventually_all.2 fun p => (R2 NM).eventually_all.2 fun a _ => cut_one H μ K p a.1 a.2 h] with D hD n Ω lb χ c hb S hS
  --> D : ℝ
  --> hD : ∀ (i : Fin NS), ∀ i_1 ∈ R2 NM, ∀ (χ : Space → ℝ), Cut K χ → ∀ (z : Z2), (∀ (x : Space), ‖x - RS z‖ < D → χ x = 1) → r1 (↑i) i_1.1 i_1.2 0 * ∫ (x : Space), hR μ (cut χ (chi (z, i) i_1.1)) (cut χ (chi (z, i) i_1.2)) x ≤ r1 (↑i) i_1.1 i_1.2 0 * (hone (↑i) i_1.1 i_1.2 - μ * s1 (↑i) i_1.1 i_1.2) + ε
  --> n : ℕ;  Ω : ℝ;  lb : LB n μ Ω;  χ : Space → ℝ;  c : Cut K χ
  --> hb : ∀ (x : Space), χ x ≠ 0 → x ∈ _root_.box n;  S : Finset Z2
  --> hS : ∀ z ∈ S, ∀ (x : Space), ‖x - RS z‖ < D → χ x = 1
  obtain ⟨Λ, hΛ⟩ : ∃ Λ, ∀ i : Site, i.1 ∈ S → Deep Λ i := ⟨(S.biUnion fun z => Icc (z.1 - 3) (z.1 + 3) ×ˢ Icc (z.2 - 3) (z.2 + 3)) ×ˢ univ,
    fun i hi k a b => mem_product.2 ⟨mem_biUnion.2 ⟨_, hi, by simp only [mem_product, mem_Icc]; omega⟩, mem_univ _⟩⟩
  let A := (S ×ˢ univ).subtype (· ∈ Λ)
  have mA (i) (h : i ∈ A) : i.1.1 ∈ S := by simpa [A] using h
  have dA (i) (h : i ∈ A) := hΛ _ (mA i h)
  --> dA : ∀ i ∈ A, Deep Λ ↑i
  refine (slater lb (PsiL Λ) (rdm0 H) (phi2_orb c.t A) (fun a k x h => hb x fun e => h (by simp [phi2, e])) (gram_le H c A)).trans ?_
  --> ⊢ ∑ i, (En1 (PsiL Λ) μ (phi2 χ A) i).re + ∑ i, ∑ j, (if i = j then 0 else 1 / 2) * (En2 (PsiL Λ) (phi2 χ A) i j).re ≤ …
  let E (p : Fin NS) := (∑ a ∈ R2 NM, (r1 p a.1 a.2 0 * (hone p a.1 a.2 - μ * s1 p a.1 a.2) + ε)) + 1 / 2 * epair p
  have z {i} (h : i ∉ A) (s c) : phi2 χ A (i, s) c = 0 := by ext; /-> x✝ : Space  ⊢ phi2 χ A (i, s) c x✝ = 0 x✝ -/ simp [phi2, h]
  rw [← sum_add_distrib, ← sum_subset (subset_univ A) fun i _ h => by simp [En1, En2, hC, ip, pd, z h, Jf, RR]]
  --> ⊢ ∑ x ∈ A, ((En1 (PsiL Λ) μ (phi2 χ A) x).re + ∑ j, (if x = j then 0 else 1 / 2) * (En2 (PsiL Λ) (phi2 χ A) x j).re) ≤ …
  refine (sum_le_sum (g := fun i : Λ => E i.1.2) fun i hi => add_le_add ?_ ?_).trans_eq ?_
  --> i : ↥Λ;  hi : i ∈ A
  --> ⊢ (En1 (PsiL Λ) μ (phi2 χ A) i).re ≤ ∑ a ∈ R2 NM, (r1 (↑(↑i).2) a.1 a.2 0 * (hone (↑(↑i).2) a.1 a.2 - μ * s1 (↑(↑i).2) a.1 a.2) + ε)
  · rw [En1_eq H c.t μ hi (dA i hi)]; /-> ⊢ ∑ a ∈ R2 NM, r1 (↑(↑i).2) a.1 a.2 0 * ∫ (x : Space), hR μ (cut χ (chi (↑i) a.1)) (cut χ (chi (↑i) a.2)) x ≤ … -/ exact sum_le_sum fun a ha => hD i.1.2 a ha χ c i.1.1 (hS _ (mA i hi))
  --> i : ↥Λ;  hi : i ∈ A
  --> ⊢ ∑ j, (if i = j then 0 else 1 / 2) * (En2 (PsiL Λ) (phi2 χ A) i j).re ≤ 1 / 2 * epair ↑(↑i).2
  · grw [← En2_le H c hi dA, mul_sum, ← Fintype.sum_ite_mem (A.erase i)]
    --> ⊢ … ≤ ∑ i_1, if i_1 ∈ A.erase i then 1 / 2 * (En2 (PsiL Λ) (phi2 χ A) i i_1).re else 0
    refine sum_le_sum fun j _ => ?_
    --> j : ↥Λ;  x✝ : j ∈ univ  ⊢ … ≤ if j ∈ A.erase i then 1 / 2 * (En2 (PsiL Λ) (phi2 χ A) i j).re else 0
    by_cases e : i = j
    --> e : i = j
    · simp [e]
    --> e : ¬i = j
    by_cases h : j ∈ A
    --> h : j ∈ A
    · simp [e, Ne.symm e, h]
    --> h : j ∉ A
    · simp [h, En2, ip, z h, Jf, RR]
  --> ⊢ ∑ i ∈ A, E (↑i).2 = ↑(#S) * (↑(cn 0) * ↑(cn 1) * (eup - μ * nup) + ↑NS * ↑NM ^ 2 * ε)
  · rw [sum_subtype_of_mem (fun i : Site => E i.2) fun i hi => hΛ i (mem_product.1 hi).1 i (by simp) (by simp), sum_product]
    --> ⊢ ∑ x ∈ S, ∑ y, E (x, y).2 = ↑(#S) * (↑(cn 0) * ↑(cn 1) * (eup - μ * nup) + ↑NS * ↑NM ^ 2 * ε)
    simp only [sum_const, nsmul_eq_mul]; congr 1
    --> ⊢ ∑ x, E x = ↑(cn 0) * ↑(cn 1) * (eup - μ * nup) + ↑NS * ↑NM ^ 2 * ε
    have := (H.g.2.2 0 (by omega)).1; have := (H.g.2.2 1 (by omega)).1
    --> this✝ : 0 < cn 0;  this : 0 < cn 1
    simp only [E, eup, nup, sum_range (n := NS), sum_product, sum_add_distrib, mul_sub, sum_sub_distrib, mul_left_comm _ μ, ← mul_sum, ← sum_div, sum_const, card_range, card_product, card_univ, Fintype.card_fin, nsmul_eq_mul]
    push_cast; field_simp; ring

lemma upper_main : Upper eup nup := by
  intro μ η hη
  --> μ η : ℝ;  hη : η > 0  ⊢ ∀ᶠ (n : ℕ) in atTop, ∀ (Ω : ℝ), LB n μ Ω → Ω ≤ (eup - μ * nup + η) * ↑n ^ 2
  have c0 := (H.g.2.2 0 (by omega)).1; have c1 := (H.g.2.2 1 (by omega)).1
  --> c0 : 0 < cn 0;  c1 : 0 < cn 1
  let E (δ : ℝ) := cn 0 * cn 1 * (eup - μ * nup) + NS * NM ^ 2 * δ
  have : Continuous fun δ : ℝ => (1 - 3 * δ) / cn 0 * ((1 - 3 * δ) / cn 1) * E δ := by fun_prop
  obtain ⟨δ, d0, hδ, d1⟩ := (((this.tendsto 0).eventually_lt_const (u := eup - μ * nup + η) (by simp only [E]; field_simp; linear_combination (cn 0 : ℝ) * cn 1 * hη)).and (eventually_lt_nhds (b := (1 / 3 : ℝ)) (by simp))).exists_gt
  --> δ : ℝ;  d0 : 0 < δ;  hδ : (1 - 3 * δ) / ↑(cn 0) * ((1 - 3 * δ) / ↑(cn 1)) * E δ < eup - μ * nup + η
  --> d1 : δ < 1 / 3
  have d2 : 0 < 1 - 3 * δ := by linarith
  obtain ⟨K, r, r0, hK⟩ := ex_cut d0
  --> K r : ℝ;  r0 : r > 0
  --> hK : ∀ (n : ℕ), 0 < n → ∃ χ, Cut K χ ∧ (∀ (x : Space), χ x ≠ 0 → x ∈ _root_.box n) ∧ ∀ a ∈ Set.Icc (δ * ↑n) ((1 - δ) * ↑n), ∀ b ∈ Set.Icc (δ * ↑n) ((1 - δ) * ↑n), ∀ (x : WithLp 2 (Fin 2 → ℝ)), ‖x - !₂[10.85 * a, 5.425 * √3 * b]‖ < r * ↑n → χ x = 1
  have N := tendsto_natCast_atTop_atTop (R := ℝ)
  --> N : Tendsto Nat.cast atTop atTop
  have T (x) := (tendsto_nat_floor_mul_div_atTop (a := (1 - 3 * δ) / cn x) (by positivity)).comp N
  --> T : ∀ (x : ℕ), Tendsto ((fun x_1 => ↑⌊(1 - 3 * δ) / ↑(cn x) * x_1⌋₊ / x_1) ∘ Nat.cast) atTop (𝓝 ((1 - 3 * δ) / ↑(cn x)))
  filter_upwards [(((T 0).mul (T 1)).mul_const (E δ)).eventually_le_const hδ, (N.const_mul_atTop r0).eventually (finite_bd H μ K d0), eventually_gt_atTop 0,
    (N.const_mul_atTop d0).eventually_ge_atTop (cn 0), (N.const_mul_atTop d0).eventually_ge_atTop (cn 1)] with n h1 h2 n0 l0 l1 Ω lb
  --> n : ℕ
  --> h1 : ((fun x => ↑⌊(1 - 3 * δ) / ↑(cn 0) * x⌋₊ / x) ∘ Nat.cast) n * ((fun x => ↑⌊(1 - 3 * δ) / ↑(cn 1) * x⌋₊ / x) ∘ Nat.cast) n * E δ ≤ eup - μ * nup + η
  --> h2 : ∀ (n_1 : ℕ) (Ω : ℝ), LB n_1 μ Ω → ∀ (χ : Space → ℝ), Cut K χ → (∀ (x : Space), χ x ≠ 0 → x ∈ _root_.box n_1) → ∀ (S : Finset Z2), (∀ z ∈ S, ∀ (x : Space), ‖x - RS z‖ < r * ↑n → χ x = 1) → Ω ≤ ↑(#S) * (↑(cn 0) * ↑(cn 1) * (eup - μ * nup) + ↑NS * ↑NM ^ 2 * δ)
  --> n0 : 0 < n;  l0 : ↑(cn 0) ≤ δ * ↑n;  l1 : ↑(cn 1) ≤ δ * ↑n;  Ω : ℝ;  lb : LB n μ Ω
  obtain ⟨χ, c, hb, o⟩ := hK n n0
  --> χ : Space → ℝ;  c : Cut K χ;  hb : ∀ (x : Space), χ x ≠ 0 → x ∈ _root_.box n
  --> o : ∀ a ∈ Set.Icc (δ * ↑n) ((1 - δ) * ↑n), ∀ b ∈ Set.Icc (δ * ↑n) ((1 - δ) * ↑n), ∀ (x : WithLp 2 (Fin 2 → ℝ)), ‖x - !₂[10.85 * a, 5.425 * √3 * b]‖ < r * ↑n → χ x = 1
  let I (x) : Finset ℤ := Ico ⌈δ * n / cn x⌉ (⌈δ * n / cn x⌉ + ⌊(1 - 3 * δ) / cn x * n⌋₊)
  have m {x z} (p : 0 < cn x) (l : cn x ≤ δ * n) (h : z ∈ I x) : (cn x * z : ℝ) ∈ Set.Icc (δ * n) ((1 - δ) * n) := by
    obtain ⟨a, b⟩ := mem_Ico.1 h
    --> a : ⌈δ * ↑n / ↑(cn x)⌉ ≤ z;  b : z < ⌈δ * ↑n / ↑(cn x)⌉ + ↑⌊(1 - 3 * δ) / ↑(cn x) * ↑n⌋₊
    rw [Int.ceil_le] at a; rify at b
    --> a : δ * ↑n / ↑(cn x) ≤ ↑z;  b : ↑z < ↑⌈δ * ↑n / ↑(cn x)⌉ + ↑⌊(1 - 3 * δ) / ↑(cn x) * ↑n⌋₊
    grw [Nat.floor_le (by positivity), (Int.ceil_lt_add_one _).le] at b
    --> b : ↑z < δ * ↑n / ↑(cn x) + 1 + (1 - 3 * δ) / ↑(cn x) * ↑n
    field_simp at a b; /-> a : δ * ↑n ≤ ↑(cn x) * ↑z;  b : ↑(cn x) * ↑z < δ * ↑n + ↑(cn x) + ↑n * (1 - δ * 3) -/ constructor <;> linarith
  refine (h2 n Ω lb χ c hb (I 0 ×ˢ I 1) fun z hz => o _ (m c0 l0 (mem_product.1 hz).1) _ (m c1 l1 (mem_product.1 hz).2)).trans (le_trans (le_of_eq ?_) (mul_le_mul_of_nonneg_right h1 (sq_nonneg _)))
  --> ⊢ ↑(#(I 0 ×ˢ I 1)) * (↑(cn 0) * ↑(cn 1) * (eup - μ * nup) + ↑NS * ↑NM ^ 2 * δ) = ((fun x => ↑⌊(1 - 3 * δ) / ↑(cn 0) * x⌋₊ / x) ∘ Nat.cast) n * ((fun x => ↑⌊(1 - 3 * δ) / ↑(cn 1) * x⌋₊ / x) ∘ Nat.cast) n * E δ * ↑n ^ 2
  simp [I, E]; /-> ⊢ ↑⌊(1 - 3 * δ) / ↑(cn 0) * ↑n⌋₊ * ↑⌊(1 - 3 * δ) / ↑(cn 1) * ↑n⌋₊ * … = ↑⌊(1 - 3 * δ) / ↑(cn 0) * ↑n⌋₊ / ↑n * (↑⌊(1 - 3 * δ) / ↑(cn 1) * ↑n⌋₊ / ↑n) * (↑(cn 0) * ↑(cn 1) * (eup - μ * nup) + ↑NS * ↑NM ^ 2 * δ) * ↑n ^ 2 -/ field_simp
end
end

open Numerics in
lemma finish (H1 : Fa1) (H2 : Fa2) {U δ : ℝ} (hU : 0 < U) (hδ : 0 < δ)
    (h : 1 < nup ∧ 0 < lam ∧ 0 ≤ scl ∧ scl ≤ 1 ∧ (eup - nup * elo) / (nup - 1) < U) : Claim (-δ) ∧ ¬Claim U := by
  obtain ⟨a, b, c, d, e⟩ := h
  --> a : 1 < nup;  b : 0 < lam;  c : 0 ≤ scl;  d : scl ≤ 1;  e : (eup - nup * elo) / (nup - 1) < U
  refine ⟨claim_neg (upper_main H2) a hδ, fun k => ?_⟩
  --> k : Claim U  ⊢ False
  have lo : Lower lam mlo clo := by rw [mlo, clo]; /-> ⊢ Lower lam (mu + lam / 2 * ∑ k ∈ Finset.range 561262, ck k * (2 * (Real.pi / ak k / (10.85 * (5.425 * √3))) - 1)) (g0 + sM 0 (top + 1) 0 0 0 0 + lam / 2 * ∑ k ∈ Finset.range 561262, ck k * (Real.pi / ak k / (10.85 * (5.425 * √3)))) -/ exact lower_main H1 _ rfl
  have l : scl * lam = 2 - 1 / nup := by rw [scl, div_mul_cancel₀ _ b.ne']
  have p : 0 < nup := by linarith
  have := gap_le (lo.scale c d) (upper_main H2) hU (by rw [l]; linarith [(div_lt_one p).2 a]) (by rw [l]; simpa using p) (by rw [l]; simp [p.ne']) k
  --> this : scl * mlo - (1 - scl) * 0.24 - scl * clo ≤ (2 - scl * lam) * (eup + U) - U
  rw [← elo, l, sub_sub_cancel] at this
  --> this : elo ≤ 1 / nup * (eup + U) - U
  rw [div_lt_iff₀ (sub_pos.2 a)] at e
  --> e : eup - nup * elo < U * (nup - 1)
  field_simp at this; /-> this : elo * nup ≤ eup + U - nup * U -/ linarith

theorem main : Facts → Claim (-0.000000000000000000000000000001) ∧ ¬Claim (0.3082289777) :=
  fun ⟨a0, a1, a2, a3, a4, a5, a6, a7, a8, a9, a10, a11, a12, b0, b1, b2, b3, b4, b5, b6, b7, b8, b9, b10, b11, b12, h, _⟩ =>
    finish ⟨a0, a1, a2, a3, a4, a5, a6, a7, a8, a9, a10, a11, a12⟩ ⟨b0, b1, b2, b3, b4, b5, b6, b7, b8, b9, b10, b11, b12⟩ (by norm_num) (by norm_num) h
```
